# BeP⁺: spin 0: bounds proved in Lean

## Problem

I want rigorous lower and upper bounds on the lowest energy, in hartree, of BeP⁺ with its nuclei 3.857 bohr apart, among states with total spin 0. The Hamiltonian is the nonrelativistic Coulomb one, with fixed point nuclei, and the energy includes their repulsion. The Lean file below gives their positions in bohr.

## Result

The exact value is between -360.63 and -354.97263. The bounds differ by 1.6% of the size of the lower one.

## The claim in Lean 4

```lean
import Mathlib

open MeasureTheory

abbrev Space := EuclideanSpace ℝ (Fin 3)

/-- `N` quantum particles: their masses, their potential energy, and a condition on their wave function. -/
structure Particles (N : ℕ) where
  mass : Fin N → ℝ
  potential : (Fin N → Space) → ℝ
  Allowed : ((Fin N → Space) → ℝ) → Prop

def Particles.IsState {N : ℕ} (S : Particles N) (ψ : (Fin N → Space) → ℝ) : Prop :=
  ContDiff ℝ (⊤ : ℕ∞) ψ ∧ HasCompactSupport ψ ∧ S.Allowed ψ ∧ ∫ x, ψ x ^ 2 = 1

noncomputable def kinetic {N : ℕ} (mass : Fin N → ℝ) (ψ : (Fin N → Space) → ℝ)
    (x : Fin N → Space) : ℝ :=
  ∑ i, ∑ k, fderiv ℝ ψ x (Pi.single i (EuclideanSpace.single k 1)) ^ 2 / (2 * mass i)

noncomputable def Particles.energy {N : ℕ} (S : Particles N) (ψ : (Fin N → Space) → ℝ) : ℝ :=
  ∫ x, (kinetic S.mass ψ x + S.potential x * ψ x ^ 2)

noncomputable def Particles.groundEnergy {N : ℕ} (S : Particles N) : ℝ :=
  sInf (S.energy '' {ψ | S.IsState ψ})

/-- The Pauli principle for electrons, of which the first `up` have spin up and the rest spin down. -/
def Pauli {N : ℕ} (up : ℕ) (ψ : (Fin N → Space) → ℝ) : Prop :=
  ∀ i j : Fin N, i ≠ j → (i.val < up ↔ j.val < up) → ∀ x, ψ (x ∘ Equiv.swap i j) = -ψ x

/-- The Coulomb energy of electrons at `x`, among nuclei given as (charge, position). -/
noncomputable def coulomb {N : ℕ} (nuclei : List (ℝ × Space)) (x : Fin N → Space) : ℝ :=
  ∑ i, ((∑ j ∈ Finset.Iio i, 1 / ‖x i - x j‖) - (nuclei.map fun n => n.1 / ‖x i - n.2‖).sum)

/-- The Coulomb repulsion of the nuclei, with each pair counted once. -/
noncomputable def nuclearRepulsion : List (ℝ × Space) → ℝ
  | [] => 0
  | n :: rest => (rest.map fun m => n.1 * m.1 / ‖n.2 - m.2‖).sum + nuclearRepulsion rest

/-- `N` electrons, `up` of them with spin up, among fixed nuclei. -/
noncomputable def molecule (N up : ℕ) (nuclei : List (ℝ × Space)) : Particles N where
  mass _ := 1
  potential x := coulomb nuclei x + nuclearRepulsion nuclei
  Allowed := Pauli up

/-- The same particles, with a further condition on their wave function. -/
def Particles.restrict {N : ℕ} (S : Particles N) (P : ((Fin N → Space) → ℝ) → Prop) : Particles N :=
  { S with Allowed := fun ψ => S.Allowed ψ ∧ P ψ }

/-- The same particles, with `V` added to their potential energy. -/
def Particles.perturb {N : ℕ} (S : Particles N) (V : (Fin N → Space) → ℝ) : Particles N :=
  { S with potential := fun x => S.potential x + V x }

/-- The energy levels, by the min-max principle. They are counted from 0, with multiplicity. -/
noncomputable def Particles.level {N : ℕ} (S : Particles N) (k : ℕ) : ℝ :=
  sInf {E | ∃ ψ : Fin (k + 1) → (Fin N → Space) → ℝ, ∀ c : Fin (k + 1) → ℝ, ∑ a, c a ^ 2 = 1 →
    S.IsState (∑ a, c a • ψ a) ∧ S.energy (∑ a, c a • ψ a) ≤ E}

noncomputable def mean {N : ℕ} (f ψ : (Fin N → Space) → ℝ) : ℝ :=
  ∫ x, f x * ψ x ^ 2

/-- The value of `A` in the ground state, or its least value if there are several: the lower limit of
`A ψ` as the energy of `ψ` tends to the lowest. -/
noncomputable def Particles.groundValue {N : ℕ} (S : Particles N) (A : ((Fin N → Space) → ℝ) → ℝ) : ℝ :=
  sSup {a | ∃ ε > 0, ∀ ψ, S.IsState ψ → S.energy ψ ≤ S.groundEnergy + ε → a ≤ A ψ}

/-- Fock's condition that the spin can't be raised. With `Pauli up`, it makes the total spin exactly `up - N / 2`. -/
def PureSpin {N : ℕ} (up : ℕ) (ψ : (Fin N → Space) → ℝ) : Prop :=
  ∀ j : Fin N, up ≤ j.val → ∀ x, ψ x = ∑ i : Fin N with i.val < up, ψ (x ∘ Equiv.swap i j)

noncomputable def nuclei : List (ℝ × Space) :=
  [(15, !₂[0, 0, -0.812]), (4, !₂[0, 0, 3.045])]

noncomputable def states : Particles 18 :=
  (molecule 18 9 nuclei).restrict fun ψ =>
    PureSpin 9 ψ

noncomputable def quantity : ℝ :=
  states.groundEnergy

def Claim (bound : ℝ) : Prop :=
  bound ≤ quantity
```

## Numerical facts

These assertions were checked in ball arithmetic. The proof assumes them, as the proposition `Facts` about exact real numbers, with their definitions in the namespace `Numerics`. A body of `...` stands for an array in the certificate.

```python
bits = 192
def yc(l: Nat, m: Nat, k: Nat, a: Nat) -> Real: ...
def nb(c: Nat, l: Nat) -> Nat: ...
def cl(c: Nat, l: Nat, n: Nat) -> Nat: ...
def ncl() -> Nat: ...
def ce(e: Nat) -> Real: ...
def cc(e: Nat) -> Nat: ...
def lm(e: Nat) -> Nat: ...
def nt() -> Nat: ...
def tb(t: Nat) -> Real: ...
def cw(t: Nat) -> Real: ...
def thc(c: Nat, t: Nat, j: Nat) -> Real: ...
def the(c: Nat, t: Nat, j: Nat) -> Real: ...
def hc(c: Nat, t: Nat, l: Nat, k: Nat, n: Nat) -> Real: ...
def he(c: Nat, t: Nat, n: Nat) -> Real: ...
def mc(c: Nat, t: Nat, d: Nat, n: Nat) -> Real: ...
def me(c: Nat, t: Nat, n: Nat) -> Real: ...
def ns(c: Nat) -> Nat: ...
def sa(c: Nat, s: Nat, l: Nat, n: Nat) -> Real: ...
def sv(c: Nat, s: Nat, l: Nat, i: Nat) -> Real: ...
def oc(c: Nat, l: Nat, i: Nat, n: Nat) -> Real: ...
def xi(c: Nat, l: Nat, k: Nat, s: Nat) -> Real: ...
def pp(c: Nat, l: Nat, k: Nat) -> Real: ...
def zd(c: Nat, l: Nat, n: Nat, k: Nat) -> Real: ...
def nu() -> Nat: ...
def uc(u: Nat) -> Real: ...
def ue(u: Nat) -> Real: ...
def uz(u: Nat) -> Nat: ...
def k0(c: Nat) -> Real: ...
def kap(c: Nat) -> Real: ...
def nf(c: Nat) -> Nat: ...
def fr(c: Nat, l: Nat, j: Nat, n: Nat) -> Real: ...
def delta() -> Real: ...
def dp() -> Real: ...
@table(70)
def df(n: Nat) -> Real: return 1 if n==0 else 0 if n==1 else real(n-1)*df(n-2)
@table(17,34)
def gf(l: Nat, k: Nat) -> Real: return df(k) if l==0 else k*gf(l-1,k-1)
@table(17,17)
def pc(l: Nat, k: Nat) -> Real: return (2*real(l)+1)*(-1)**((l-k)//2)*choose(l,(l-k)//2)*(factorial(l+k)/(factorial(l)*factorial(k)))/real(2)**l if (l+k)%2==0 else 0
def om0(a: Nat, b: Nat, c: Nat) -> Real: return (2*real(c)+1)*sum(pc(a,k)*pc(b,j)*(gf(c,k+j)/(df(k+j+c+2)+df(k+j+c+3))) for k in range(a+1) for j in range(b+1))
@table(17,17,2)
def om(a: Nat, b: Nat, c: Nat) -> Real: return om0(a,c,b) if a<b else om0(b,c,a)
assert all(om(a,b,c)==0 or ((a+b+c)%2==0 and a<=b+c and b<=a+c and c<=a+b) for a in range(17) for b in range(17) for c in range(2))  # om
def qq(l: Nat, m: Nat, h: Nat, n: Nat, k: Nat, j: Nat) -> Real: return sum(0 if yc(l,m,k,a)==0 else sum(yc(l,m,k,a)*yc(h,n,j,b)*(df(a+b)*df(l-k-a+(h-j-b))) for b in range(h-j+1)) for a in range(l-k+1))
@table(17,17,17,17,17)
def qt(m: Nat, l: Nat, h: Nat, k: Nat, j: Nat) -> Real: return qq(l,2*m,h,2*m,k,j)
def yg(m: Nat, l: Nat, h: Nat) -> Real: return sum(qt(m,l,h,k,j)*df(k+j) for k in range(l+1) for j in range(h+1))/(df(l+h+2)+df(l+h+3))
@table(17,17)
def yn(m: Nat, l: Nat) -> Real: return 1/sqrt(yg(m,l,l))
assert all(l<a+k+2 or (real(a)+2)*(real(a)+1)*yc(l,m,k,a+2)+(real(l-2-a-k)+2)*(real(l-2-a-k)+1)*yc(l,m,k,a)+(real(k)+2)*(real(k)+1)*yc(l,m,k+2,a)==0 for l in range(17) for m in range(2*l+1) for k in range(17) for a in range(17))  # harm
assert all(qq(l,m,h,n,k,j)==(qt((m+1)//2,l,h,k,j) if m==n else 0) for l in range(17) for m in range(2*l+1) for h in range(17) for n in range(2*h+1) for k in range(l+1) for j in range(h+1))  # qq
assert all(0<yg(m,l,l) and (l==h or yg(m,l,h)==0) for l in range(17) for h in range(17) for m in range(min(l,h)+1))  # yg
def gv(a: Real) -> Real: return sqrt(pi/a)**3
def ge(a: Real, s: Real) -> Real: return exp(-a*s)
def tl(n: Nat, a: Real, r: Real) -> Real: return sqrt(pi/a)/2-sqrt(pi)/2/sqrt(a)*erf(sqrt(a)*r) if n==0 else (r**(n-1)*exp(-a*r**2)+real(n-1)*tl(n-2,a,r))/(2*a)
def zc(c: Nat) -> Real: return -0.812 if c==0 else 3.045
def zz(c: Nat) -> Real: return real(15) if c==0 else real(4)
def be(c: Nat, l: Nat, n: Nat) -> Real: return ce(cl(c,l,n))
assert all(0.02<=be(c,l,n) and be(c,l,n)<=100000000000000 and cl(c,l,n)<ncl() and cc(cl(c,l,n))==c and l<=lm(cl(c,l,n)) for c in range(2) for l in range(17) for n in range(nb(c,l)))  # be
# Two-body minorant, mean field and fluctuation modes.
assert all(0<tb(t) and 0<=cw(t) for t in range(nt()))  # t
assert all(0<=the(c,t,j) for c in range(2) for t in range(nt()) for j in range(9))  # the
def red(a: Real, b: Real) -> Real: return a*b/(a+b)
def gx(c: Nat, t: Nat, n: Nat, j: Nat) -> Real: return red(the(c,t,j)+he(c,t,n),tb(t))
@table(2,nt(),17,12,9)
def gc(c: Nat, t: Nat, l: Nat, n: Nat, j: Nat) -> Real: return cw(t)*thc(c,t,j)*((tb(t)/(the(c,t,j)+he(c,t,n)+tb(t)))**l*gv(the(c,t,j)+he(c,t,n)+tb(t)))
assert all(0<he(c,t,n) and 0<me(c,t,n) and all(0.000000000001<=gx(c,t,n,j) and gx(c,t,n,j)<=100000000000000 for j in range(9)) for c in range(2) for t in range(nt()) for n in range(12))  # he
assert all(d==c or the(c,t,j)==0 or mc(c,t,d,n)==0 for c in range(2) for t in range(nt()) for d in range(2) for n in range(12) for j in range(9))  # mc
@table(2,nt(),17,12,12)
def jp(c: Nat, t: Nat, l: Nat, n: Nat, m: Nat) -> Real: return sum(cw(t)*thc(c,t,j)*(4*pi*tl(2*l+2,the(c,t,j)+he(c,t,n)+he(c,t,m),0)) for j in range(9))
def jj(c: Nat, l: Nat, k: Nat, h: Nat) -> Real: return sum(hc(c,t,l,k,n)*hc(c,t,l,h,m)*jp(c,t,l,n,m) for t in range(nt()) for n in range(12) for m in range(12))
assert all(psd(24,lambda k,h:(real(1) if k==h else 0)-jj(c,l,k,h)) for c in range(2) for l in range(17))  # jj
def em(c: Nat, t: Nat) -> Real: return sum(cw(t)*thc(c,t,j)*mc(c,t,d,n)*sum(mc(c,t,f,m)*(ge(red(the(c,t,j)+me(c,t,n),me(c,t,m)),(zc(d)-zc(f))**2)*gv(the(c,t,j)+me(c,t,n)+me(c,t,m))) for f in range(2) for m in range(12)) for d in range(2) for n in range(12) for j in range(9))
@table(2,nt(),2,12,9)
def vc(c: Nat, t: Nat, d: Nat, n: Nat, j: Nat) -> Real: return cw(t)*thc(c,t,j)*mc(c,t,d,n)*gv(the(c,t,j)+me(c,t,n)+tb(t))
@table(2,nt(),12,9)
def ve(c: Nat, t: Nat, n: Nat, j: Nat) -> Real: return red(the(c,t,j)+me(c,t,n),tb(t))
@table(2,nt(),9)
def wc(c: Nat, t: Nat, j: Nat) -> Real: return -(cw(t)*thc(c,t,j)*gv(the(c,t,j)+(tb(t)+tb(t))))/2
@table(2,nt(),9)
def we(c: Nat, t: Nat, j: Nat) -> Real: return red(the(c,t,j),tb(t)+tb(t))
# Pointwise inequalities, by Taylor models on cells.
def tm(o: Nat, s: Real, c: Real, a: Real) -> Real: return 0 if c==0 else c*ge(a,s)*a**o if o<8 else abs(c*ge(a,s))*a**8 if o==8 else c if a==0 else -abs(c)*ge(a,s)
def tay(k: Nat, c: Nat, t: Nat, o: Nat, s: Real) -> Real: return sum(tm(o,s,thc(c,t,j),the(c,t,j)) for j in range(9)) if k==0 else sum(tm(o,s,-thc(c,t,j),the(c,t,j)) for j in range(9)) if k==1 else sum(tm(o,s,-(cw(u)*gv(tb(u)+tb(u))),red(tb(u),tb(u))) for u in range(nt())) if k==2 else sum(tm(o,s,-(uc(u+1) if uz(u+1)==c else 0),ue(u+1)) for u in range(nu())) if k==3 else sum(tm(o,s,uc(u+1) if uz(u+1)==c else 0,ue(u+1)) for u in range(nu()))+(sum(tm(o,s,vc(d,u,c,n,j),ve(d,u,n,j)) for d in range(2) for u in range(nt()) for n in range(12) for j in range(9))+sum(tm(o,s,wc(c,u,j),we(c,u,j)) for u in range(nt()) for j in range(9)))
def low(k: Nat, c: Nat, t: Nat, x: Real, y: Real, b: Real) -> Real: return tay(k,c,t,0,x**2)+min(0,(b-tay(k,c,t,1,x**2))*(y**2-x**2))-sum((y**2-x**2)**(o+2)/factorial(o+2)*abs(tay(k,c,t,o+2,x**2)) for o in range(7))
@table(1201)
def rr(i: Nat) -> Real: return 0.00001*(1.015**i-1)
def rf(i: Nat) -> Real: return 0 if i==0 else 0.0000005*1.0015**i
@table(2,nt(),1201)
def hi(c: Nat, t: Nat, i: Nat) -> Real: return -low(1,c,t,rr(i),rr(i+1),0) if i<1200 else -tay(1,c,t,9,rr(1200)**2)
assert all(all(0<=low(0,c,t,rr(i),rr(i+1),0) for i in range(1200)) and 0<=tay(0,c,t,9,rr(1200)**2) for c in range(2) for t in range(nt()))  # th0
assert all((i<1200 and j<1200 and rr(i+1)+rr(j+1)<3.857) or hi(0,t,i)+hi(1,t,j)<=1 for t in range(nt()) for i in range(1201) for j in range(1201))  # th1
assert all(0<=3/(2*rf(i+1))-rf(i)**2/(2*rf(i+1)**3)+low(2,0,0,rf(i),rf(i+1),-1/(2*rf(i+1)**3)) for i in range(18000)) and sum(cw(t)*gv(tb(t)+tb(t))/red(tb(t),tb(t)) for t in range(nt()))<=rf(18000)  # ee
assert all(0<=ue(u) and uz(u)<2 for u in range(nu()+1)) and uc(0)==1 and ue(0)==0  # u
def rl(i: Nat) -> Real: ...
def rg(i: Nat) -> Real: return 0 if i==0 else exp(rl(i))
assert all(all((2*zz(c)**2/0.00003<=k0(c)+low(4,c,0,rg(i),rg(i+1),0) if rg(i)*zz(c)<0.000015 else zz(c)/rg(i)<=k0(c)+low(4,c,0,rg(i),rg(i+1),zz(c)/(rg(i)*rg(i+1)*(rg(i)+rg(i+1))))) for i in range(4000)) and zz(c)/rg(4000)<=k0(c)+tay(4,c,0,9,rg(4000)**2) for c in range(2))  # nuc
# Radial base problems.
def th(c: Nat) -> Real: return 0.35 if c==0 else 0.14997
@table(2,1200)
def vl(c: Nat, i: Nat) -> Real: return kap(c)+low(3,c,0,rr(i),rr(i+1),0)
@table(2,4,1200)
def ww(c: Nat, l: Nat, i: Nat) -> Real: return min(0.0005/(rr(i+1)-rr(i))**2,th(c)*(real(l)*(real(l)+1))/rr(i+1)**2+vl(c,i))
assert all(all(0<=20*th(c)+rr(i+1)**2*vl(c,i) for i in range(1200)) and 0<=kap(c)+tay(3,c,0,9,rr(1200)**2) for c in range(2))  # vl
@table(2,4,1201,nf(0))
def t1(c: Nat, l: Nat, i: Nat, n: Nat) -> Real: return tl(l+1,be(c,l,n),rr(i))
@table(2,4,1201,nf(0),nf(0))
def t2(c: Nat, l: Nat, i: Nat, n: Nat, m: Nat) -> Real: return tl(2*l+2,be(c,l,n)+be(c,l,m),rr(i))
@table(2,4,8,1201)
def i1(c: Nat, l: Nat, j: Nat, i: Nat) -> Real: return sum(fr(c,l,j,n)*(t1(c,l,i,n)-t1(c,l,i+1,n)) for n in range(nf(c))) if i<1200 else 0
def i2(c: Nat, l: Nat, j: Nat, i: Nat) -> Real: return sum(fr(c,l,j,n)*fr(c,l,j,m)*(t2(c,l,i,n,m)-t2(c,l,i+1,n,m)) for n in range(nf(c)) for m in range(nf(c)))
def tau(c: Nat, l: Nat, j: Nat) -> Real: return sum(abs(fr(c,l,j,n))*tl(l+2,be(c,l,n),rr(1200)) for n in range(nf(c)))
def dw(c: Nat, k: Nat, j: Nat) -> Real: return 3/4*th(c)/(rr(k+1)-rr(k))*((real(1) if j==k+1 else 0)-(real(1) if j==k else 0))
def rd(c: Nat, l: Nat, i: Nat) -> Real: return (real(1000000) if i==0 else 0)+((rr(i+1)-rr(i))*(ww(c,l,i)-abs(ww(c,l,i))/30) if i<1200 else 0)
assert all(nf(c)<=nb(c,l) and all(31*abs(ww(c,l,i))*(rr(i+1)-rr(i))**2<=th(c)/8 for i in range(1200)) and show(sum(sum(i2(c,l,j,i)*(rr(i+1)-rr(i))**2 for i in range(1200))+tau(c,l,j)**2 for j in range(8)))<=th(c)/16 for c in range(2) for l in range(4))  # rad
assert all(psd(1201,lambda i,j:((dw(c,i-1,j) if 0<i else 0)-(dw(c,i,j) if i<1200 else 0))+(rd(c,l,i) if i==j else 0)+sum(1/2*i1(c,l,k,i)*i1(c,l,k,j) for k in range(8))) for c in range(2) for l in range(4))  # rad2
# The nonlocal one-body operator.
assert all(0<pp(c,l,k) and pp(c,l,k)<1 for c in range(2) for l in range(17) for k in range(24))  # pp
assert all(psd(ns(c),lambda s,u:(real(1) if s==u else 0)-sum(1/(pp(c,l,k)*(1-pp(c,l,k)))*xi(c,l,k,s)*xi(c,l,k,u) for k in range(24))) for c in range(2) for l in range(17))  # xi
@table(2,17,nb(0,0),nb(0,0))
def sb(c: Nat, l: Nat, n: Nat, m: Nat) -> Real: return 4*pi*tl(2*l+2,be(c,l,n)+be(c,l,m),0)
@table(2,2,3,3)
def so(c: Nat, l: Nat, i: Nat, j: Nat) -> Real: return sum(oc(c,l,i,n)*oc(c,l,j,m)*sb(c,l,n,m) for n in range(nb(c,l)) for m in range(nb(c,l)))
@table(2,ns(0))
def vn(c: Nat, s: Nat) -> Real: return sum((2*real(l)+1)*sum(sv(c,s,l,i)*sv(c,s,l,j)*so(c,l,i,j) for i in range(3) for j in range(3)) for l in range(2))
def xx(c: Nat, l: Nat, k: Nat, a: Nat, b: Nat, i: Nat, n: Nat) -> Real: return sum(xi(c,l,k,s)*sv(c,s,b,i)*sa(c,s,a,n) for s in range(ns(c)))
@table(2,17,24,3,3,nb(0,0))
def xt(c: Nat, l: Nat, k: Nat, d: Nat, i: Nat, n: Nat) -> Real: return xx(c,l,k,l+d-1,(d+1)%2,i,n)
@table(2,17,24,3,3,3)
def sx(c: Nat, l: Nat, k: Nat, d: Nat, i: Nat, j: Nat) -> Real: return sum(xt(c,l,k,d,i,n)*xt(c,l,k,d,j,m)*sb(c,l+d-1,n,m) for n in range(nb(c,l+d-1)) for m in range(nb(c,l+d-1)))
# A quadrature rule, with its relative error on every monomial Gaussian in range.
@table(1816)
def qs(q: Nat) -> Real: return exp(0.05078125*q-83.25)
@table(1816)
def qw(q: Nat) -> Real: return 0.025390625*sqrt(qs(q))**3
@table(122,1816)
def qp(n: Nat, q: Nat) -> Real: return qw(q)*qs(q)**n
def tol() -> Real: return 0.00000000000000000000000000000004
@table(610)
def qa(i: Nat) -> Real: return 0.04*1.0625**i
@table(609,1816)
def qe(i: Nat, q: Nat) -> Real: return ge(qa(i),qs(q))
@table(609,122)
def qm(i: Nat, n: Nat) -> Real: return sum(qp(n,q)*qe(i,q) for q in range(1816))
@table(609,122)
def qi(i: Nat, n: Nat) -> Real: return tl(2*n+2,qa(i),0)
assert all(sum((qa(i+1)-qa(i))**k/factorial(k)*abs(qi(i,n+k)-qm(i,n+k)) for k in range(70))+(qa(i+1)-qa(i))**70/factorial(70)*(qi(i,n+70)+qm(i,n+70))<=tol()*qm(i+1,n) for i in range(608) for n in range(51)) and 400000000000000<qa(608)  # quad
def ab(z: Nat, x: Real) -> Real: return x if z==0 else abs(x)
@table(1816,2,nt(),12,9)
def gq(q: Nat, c: Nat, t: Nat, n: Nat, j: Nat) -> Real: return ge(gx(c,t,n,j),qs(q))
@table(1816,2,2,17,nt(),12)
def hq(q: Nat, z: Nat, c: Nat, l: Nat, t: Nat, n: Nat) -> Real: return sum(ab(z,gc(c,t,l,n,j))*gq(q,c,t,n,j) for j in range(9))
@table(1816,2,2,17,24)
def gg(q: Nat, z: Nat, c: Nat, l: Nat, k: Nat) -> Real: return sum(ab(z,hc(c,t,l,k,n))*hq(q,z,c,l,t,n) for t in range(nt()) for n in range(12))
@table(1816,ncl())
def eq(q: Nat, e: Nat) -> Real: return ge(ce(e),qs(q))
@table(1816,2,2,2,3)
def oq(q: Nat, z: Nat, c: Nat, l: Nat, i: Nat) -> Real: return sum(ab(z,oc(c,l,i,n))*eq(q,cl(c,l,n)) for n in range(nb(c,l)))
@table(1816,2,2,17,24,3,3)
def xq(q: Nat, z: Nat, c: Nat, l: Nat, k: Nat, d: Nat, i: Nat) -> Real: return sum(ab(z,xt(c,l,k,d,i,n))*eq(q,cl(c,l+d-1,n)) for n in range(nb(c,l+d-1)))
@table(1816,2,2,17,3,3)
def yq(q: Nat, z: Nat, c: Nat, l: Nat, d: Nat, i: Nat) -> Real: return sum(qs(q)**((l+(l+d-1)-(d+1)%2)//2)*(gg(q,z,c,l,k)*xq(q,z,c,l,k,d,i))+sum(ab(z,-sx(c,l,k,d,j,i)/(2*pp(c,l,k)))*oq(q,z,c,(d+1)%2,j) for j in range(3)) for k in range(24))
@table(1816,2,2,17,24,3,3)
def zq(q: Nat, z: Nat, c: Nat, l: Nat, k: Nat, d: Nat, i: Nat) -> Real: return qs(q)**((l+(d+1)%2-(l+d-1))//2)*(gg(q,z,c,l,k)*oq(q,z,c,(d+1)%2,i))+sum(ab(z,-so(c,(d+1)%2,j,i)/(2*pp(c,l,k)))*xq(q,z,c,l,k,d,j) for j in range(3))
@table(2,17,17,2,nb(0,0),3,24)
def zt(c: Nat, l: Nat, a: Nat, b: Nat, n: Nat, i: Nat, k: Nat) -> Real: return 0 if om(l,a,b)==0 else -om(l,a,b)/(2*real(a)+1)*xt(c,l,k,a+1-l,i,n)
@table(2,2,17,nb(0,0),1816)
def er(z: Nat, c: Nat, h: Nat, n: Nat, q: Nat) -> Real: return sum(0 if (b!=h and a!=h) or om(l,a,b)==0 else (sum(ab(z,om(l,a,b)/(2*real(b)+1)*oc(c,b,i,n))*yq(q,z,c,l,a+1-l,i) for i in range(3)) if b==h else 0)+(sum(ab(z,zt(c,l,a,b,n,i,k))*zq(q,z,c,l,k,a+1-l,i) for i in range(3) for k in range(24)) if a==h else 0) for l in range(17) for a in range(17) for b in range(2))+sum(ab(z,-zd(c,h,n,m))*eq(q,cl(c,h,m)) for m in range(nb(c,h))) if n<nb(c,h) else 0
@table(2,17,nb(0,0),nb(0,0))
def eg(c: Nat, l: Nat, n: Nat, m: Nat) -> Real: return sum(qp(l,q)*er(0,c,l,n,q)*er(0,c,l,m,q) for q in range(1816))+(tol()*nb(c,l)*sum(qp(l,q)*er(1,c,l,n,q)**2 for q in range(1816)) if n==m else 0)
@table(2,17,nb(0,0),nb(0,0))
def cn(c: Nat, l: Nat, n: Nat, m: Nat) -> Real: return zd(c,l,n,m)-pi/dp()*eg(c,l,n,m)-sum(vn(c,s)*sa(c,s,l,n)*sa(c,s,l,m) for s in range(ns(c)))
def fk(c: Nat, l: Nat, j: Nat, n: Nat) -> Real: return fr(c,l,j,n) if l<4 and n<nf(c) else 0
@table(2,17,nb(0,0),nb(0,0))
def kn(c: Nat, l: Nat, n: Nat, m: Nat) -> Real: return sum(1/(4*pi)*fk(c,l,j,n)*fk(c,l,j,m) for j in range(8))
# Two-centre integrals.
def p1(q: Nat) -> Nat: ...
def p2(q: Nat) -> Nat: ...
def tri(a: Nat, b: Nat) -> Nat: return a*(a+1)//2+b
assert all(p1(tri(a,b))==a and p2(tri(a,b))==b for a in range(200) for b in range(a+1)) and ncl()<200 and nu()<199  # tri
def bp(q: Nat, t: Nat) -> Real: return ce(p2(q))+ce(p1(q))+ue(p1(t))+ue(p2(t))
def dz(c: Nat, d: Nat) -> Real: return 0 if c==d else zc(c)-zc(d)
def bm(q: Nat, t: Nat, k: Nat) -> Real: return ce(p1(q))*dz(cc(p1(q)),cc(p2(q)))**k+ue(p1(t))*dz(uz(p1(t)),cc(p2(q)))**k+ue(p2(t))*dz(uz(p2(t)),cc(p2(q)))**k
@table(tri(ncl(),0),tri(nu()+1,0))
def bv(q: Nat, t: Nat) -> Real: return 1/(2*bp(q,t))
@table(tri(ncl(),0),tri(nu()+1,0))
def bz(q: Nat, t: Nat) -> Real: return bm(q,t,1)/bp(q,t)
@table(tri(ncl(),0),tri(nu()+1,0))
def bk(q: Nat, t: Nat) -> Real: return uc(p1(t))*uc(p2(t))*exp(bm(q,t,1)*bz(q,t)-bm(q,t,2))*gv(bp(q,t))
def bt(q: Nat, t: Nat, n: Nat, r: Nat) -> Real: return 0 if 0<r and cc(p1(q))==cc(p2(q)) and uz(p1(t))==cc(p2(q)) and uz(p2(t))==cc(p2(q)) else bk(q,t)*bv(q,t)**n*bz(q,t)**r
@table(tri(ncl(),0),nu(),33)
def bg(q: Nat, u: Nat, n: Nat) -> Real: return sum(bk(q,tri(u+1,v+1))*bv(q,tri(u+1,v+1))**n if uz(v+1)==cc(p2(q)) else 0 for v in range(u)) if n<=lm(p1(q))+lm(p2(q)) else 0
@table(tri(ncl(),0),nu())
def ba(q: Nat, u: Nat) -> Real: return 2*bm(q,tri(u+1,0),1)
@table(tri(ncl(),0),3,19,37)
def bb(q: Nat, w: Nat, n: Nat, r: Nat) -> Real: return (bt(q,tri(0,0),n,r) if w==0 else sum(bt(q,tri(u+1,0),n,r) for u in range(nu())) if w==1 else sum(bt(q,tri(u+1,u+1),n,r)+2*(ba(q,u)**r*bg(q,u,n+r)+sum(0 if uz(v+1)==cc(p2(q)) else bt(q,tri(u+1,v+1),n,r) for v in range(u))) for u in range(nu()))) if 2*n+r+2*w<=lm(p1(q))+lm(p2(q))+4 else 0
@table(tri(ncl(),0),3,19,37)
def m0(q: Nat, w: Nat, n: Nat, k: Nat) -> Real: return sum(choose(k,j)*df(j)*bb(q,w,n+j//2,k-j) for j in range(k+1)) if 2*n+k+2*w<=lm(p1(q))+lm(p2(q))+4 else 0
@table(2,2,19,19)
def sh(c: Nat, d: Nat, k: Nat, j: Nat) -> Real: return choose(k,j)*dz(c,d)**(k-j)
def m1(w: Nat, e: Nat, f: Nat, n: Nat, k: Nat, j: Nat) -> Real: return m0(tri(f,e),w,n,k+j) if cc(e)==cc(f) else sum(sh(cc(e),cc(f),j,i)*m0(tri(f,e),w,n,k+i) for i in range(j+1))
def m2(w: Nat, e: Nat, f: Nat, n: Nat, k: Nat, j: Nat) -> Real: return m1(w,e,f,n,k,j) if e<=f else m1(w,f,e,n,j,k)
def m3(w: Nat, p: Nat, e: Nat, f: Nat, n: Nat, k: Nat, j: Nat) -> Real: return m2(w,e,f,n,k,j) if p==0 else real(2*n+2)*m2(w,e,f,n+1,k,j)+m2(w,e,f,n,k+2,j)
def m4(w: Nat, p: Nat, q: Nat, e: Nat, f: Nat, n: Nat, k: Nat, j: Nat) -> Real: return m3(w,p,e,f,n,k,j) if q==0 else real(2*n+2)*m3(w,p,e,f,n+1,k,j)+m3(w,p,e,f,n,k,j+2)
def m5(w: Nat, p: Nat, q: Nat, m: Nat, l: Nat, h: Nat, e: Nat, f: Nat) -> Real: return yn(m,l)*yn(m,h)*sum(0 if qt(m,l,h,k,j)==0 else qt(m,l,h,k,j)*m4(w,p,q,e,f,(l-k+(h-j))//2,k,j) for k in range(l+1) for j in range(h+1))
# The one-body inequality, in blocks of equal angular momentum about the axis.
def sz(m: Nat) -> Nat: ...
def ic(i: Nat) -> Nat: ...
def il(i: Nat) -> Nat: ...
def ir(i: Nat) -> Nat: ...
def pos(c: Nat, l: Nat, n: Nat) -> Nat: ...
assert all(ic(i)<2 and il(i)<17 and m<=il(i) and ir(i)<nb(ic(i),il(i)) and pos(ic(i),il(i),ir(i))==i for m in range(17) for i in range(sz(m)))  # ix
assert all(pos(c,l,n)<sz(m) and ic(pos(c,l,n))==c and il(pos(c,l,n))==l and ir(pos(c,l,n))==n for c in range(2) for l in range(17) for m in range(l+1) for n in range(nb(c,l)))  # pos
def ie(i: Nat) -> Nat: return cl(ic(i),il(i),ir(i))
def ii(w: Nat, p: Nat, q: Nat, m: Nat, i: Nat, j: Nat) -> Real: return m5(w,p,q,m,il(i),il(j),ie(i),ie(j))
def al(i: Nat) -> Real: return 0.99994*(ce(ie(i))*(2*real(il(i))+3))+(kap(0)+kap(1))
def bl(i: Nat) -> Real: return 0.99994*(2*ce(ie(i))**2)
def ri(w: Nat, p: Nat, m: Nat, i: Nat, j: Nat) -> Real: return al(j)*ii(w,p,0,m,i,j)-bl(j)*ii(w,p,1,m,i,j)-ii(w+1,p,0,m,i,j)
def off(m: Nat) -> Nat: ...
def rowm(g: Nat) -> Nat: ...
def rowi(g: Nat) -> Nat: ...
assert all(rowm(off(m)+i)==m and rowi(off(m)+i)==i for m in range(17) for i in range(sz(m)))  # row
def po(m: Nat, k: Nat, i: Nat) -> Real: ...
def xb(i: Nat, n: Nat) -> Real: ...
def cd(z: Nat, g: Nat, j: Nat) -> Real: ...
def mS0(m: Nat, i: Nat, j: Nat) -> Real: return ii(0,0,0,m,i,j)
@table(off(17),sz(0))
def mS1(g: Nat, j: Nat) -> Real: return mS0(rowm(g),rowi(g),j) if j<sz(rowm(g)) else 0
def mS(m: Nat, i: Nat, j: Nat) -> Real: return mS1(off(m)+i,j)
def mL0(m: Nat, i: Nat, j: Nat) -> Real: return ri(0,0,m,i,j)
@table(off(17),sz(0))
def mL1(g: Nat, j: Nat) -> Real: return mL0(rowm(g),rowi(g),j) if j<sz(rowm(g)) else 0
def mL(m: Nat, i: Nat, j: Nat) -> Real: return mL1(off(m)+i,j)
def mR0(m: Nat, i: Nat, j: Nat) -> Real: return al(i)*mL(m,i,j)-bl(i)*ri(0,1,m,i,j)-ri(1,0,m,i,j)
@table(off(17),sz(0))
def mR1(g: Nat, j: Nat) -> Real: return mR0(rowm(g),rowi(g),j) if j<sz(rowm(g)) else 0
def mR(m: Nat, i: Nat, j: Nat) -> Real: return mR1(off(m)+i,j)
def ca0(m: Nat, i: Nat, j: Nat) -> Real: return sum(xb(j,n)*cd(0,off(m)+i,j-ir(j)+n) for n in range(nb(ic(j),il(j))))
@table(off(17),sz(0))
def ca1(g: Nat, j: Nat) -> Real: return ca0(rowm(g),rowi(g),j) if j<sz(rowm(g)) else 0
def ca(m: Nat, i: Nat, j: Nat) -> Real: return ca1(off(m)+i,j)
def da0(m: Nat, i: Nat, j: Nat) -> Real: return sum(xb(j,n)*cd(1,off(m)+i,j-ir(j)+n) for n in range(nb(ic(j),il(j))))
@table(off(17),sz(0))
def da1(g: Nat, j: Nat) -> Real: return da0(rowm(g),rowi(g),j) if j<sz(rowm(g)) else 0
def da(m: Nat, i: Nat, j: Nat) -> Real: return da1(off(m)+i,j)
def mC0(m: Nat, i: Nat, j: Nat) -> Real: return sum(xb(i,n)*ca(m,i-ir(i)+n,j) for n in range(nb(ic(i),il(i))))
@table(off(17),sz(0))
def mC1(g: Nat, j: Nat) -> Real: return mC0(rowm(g),rowi(g),j) if j<sz(rowm(g)) else 0
def mC(m: Nat, i: Nat, j: Nat) -> Real: return mC1(off(m)+i,j)
def mD0(m: Nat, i: Nat, j: Nat) -> Real: return sum(xb(i,n)*da(m,i-ir(i)+n,j) for n in range(nb(ic(i),il(i))))
@table(off(17),sz(0))
def mD1(g: Nat, j: Nat) -> Real: return mD0(rowm(g),rowi(g),j) if j<sz(rowm(g)) else 0
def mD(m: Nat, i: Nat, j: Nat) -> Real: return mD1(off(m)+i,j)
def mE0(m: Nat, i: Nat, j: Nat) -> Real: return (real(1) if i==j else 0)-sum(mS(m,j,k)*mC(m,i,k) for k in range(sz(m)))
@table(off(17),sz(0))
def mE1(g: Nat, j: Nat) -> Real: return mE0(rowm(g),rowi(g),j) if j<sz(rowm(g)) else 0
def mE(m: Nat, i: Nat, j: Nat) -> Real: return mE1(off(m)+i,j)
def mH0(m: Nat, i: Nat, j: Nat) -> Real: return mL(m,i,j)+mR(m,i,j)/delta()
@table(off(17),sz(0))
def mH1(g: Nat, j: Nat) -> Real: return mH0(rowm(g),rowi(g),j) if j<sz(rowm(g)) else 0
def mH(m: Nat, i: Nat, j: Nat) -> Real: return mH1(off(m)+i,j)
def pK0(m: Nat, i: Nat, j: Nat) -> Real: return sum(kn(ic(j),il(j),ir(j),ir(k))*mE(m,i,k) if ic(j)==ic(k) and il(j)==il(k) else 0 for k in range(sz(m)))
@table(off(17),sz(0))
def pK1(g: Nat, j: Nat) -> Real: return pK0(rowm(g),rowi(g),j) if j<sz(rowm(g)) else 0
def pK(m: Nat, i: Nat, j: Nat) -> Real: return pK1(off(m)+i,j)
def pC0(m: Nat, i: Nat, j: Nat) -> Real: return sum(mH(m,j,k)*mC(m,i,k) for k in range(sz(m)))
@table(off(17),sz(0))
def pC1(g: Nat, j: Nat) -> Real: return pC0(rowm(g),rowi(g),j) if j<sz(rowm(g)) else 0
def pC(m: Nat, i: Nat, j: Nat) -> Real: return pC1(off(m)+i,j)
def pD0(m: Nat, i: Nat, j: Nat) -> Real: return (sum(mS(m,j,k)*mD(m,i,k) for k in range(sz(m)))-2*sum(mL(m,j,k)*mC(m,i,k) for k in range(sz(m))))/delta()
@table(off(17),sz(0))
def pD1(g: Nat, j: Nat) -> Real: return pD0(rowm(g),rowi(g),j) if j<sz(rowm(g)) else 0
def pD(m: Nat, i: Nat, j: Nat) -> Real: return pD1(off(m)+i,j)
def mF0(m: Nat, i: Nat, j: Nat) -> Real: return (cn(ic(i),il(i),ir(i),ir(j)) if ic(i)==ic(j) and il(i)==il(j) else 0)+sum(1*po(m,k,i)*po(m,k,j) for k in range(8))+2*mD(m,i,j)-sum(mE(m,i,k)*pK(m,j,k) for k in range(sz(m)))-sum(mC(m,i,k)*pC(m,j,k) for k in range(sz(m)))-sum(mD(m,i,k)*pD(m,j,k) for k in range(sz(m)))
@table(off(17),sz(0))
def mF1(g: Nat, j: Nat) -> Real: return mF0(rowm(g),rowi(g),j) if j<sz(rowm(g)) else 0
def mF(m: Nat, i: Nat, j: Nat) -> Real: return mF1(off(m)+i,j)
assert all(psd(sz(m),lambda i,j:mF(m,i,j)) for m in range(17))  # main
@table(17,8)
def pn(m: Nat, k: Nat) -> Real: return sum(po(m,k,i)*po(m,k,j)*mS(m,i,j) for i in range(sz(m)) for j in range(sz(m)))
assert 0<delta() and 0<dp() and -360.63<=show(60/3.857-sum(em(c,t) for c in range(2) for t in range(nt()))/2-18*(k0(0)+k0(1)+kap(0)+kap(1)+delta()+2*dp())-sum(2*pn((m+1)//2,k) for m in range(33) for k in range(8)))  # fin
# The upper bound: a closed-shell determinant of floating Gaussians.
def ng() -> Nat: ...
def ga(p: Nat) -> Real: ...
def gp(p: Nat, k: Nat) -> Real: ...
def go(i: Nat, p: Nat) -> Real: ...
assert all(0<ga(p) for p in range(ng())) and ng()<200  # ga
def d2(p: Nat, q: Nat) -> Real: return sum((gp(p,k)-gp(q,k))**2 for k in range(3))
@table(ng(),ng())
def ov(p: Nat, q: Nat) -> Real: return ge(red(ga(p),ga(q)),d2(p,q))*gv(ga(p)+ga(q))
@table(ng(),ng(),3)
def gm(p: Nat, q: Nat, k: Nat) -> Real: return (ga(p)*gp(p,k)+ga(q)*gp(q,k))/(ga(p)+ga(q))
@table(9,ng())
def gw(i: Nat, p: Nat) -> Real: return go(i,p)-sum(sum(go(i,a)*gw(j,b)*ov(a,b) for a in range(ng()) for b in range(ng()))/sum(gw(j,a)*gw(j,b)*ov(a,b) for a in range(ng()) for b in range(ng()))*gw(j,p) for j in range(i))
@table(9)
def gn(i: Nat) -> Real: return sum(gw(i,a)*gw(i,b)*ov(a,b) for a in range(ng()) for b in range(ng()))
assert all(0<gn(i) for i in range(9))  # gn
@table(9,ng())
def gu(i: Nat, p: Nat) -> Real: return gw(i,p)/sqrt(gn(i))
@table(ng(),ng())
def dm(p: Nat, q: Nat) -> Real: return sum(gu(i,p)*gu(i,q) for i in range(9))
def cou(a: Real, d: Real) -> Real: return sqrt(a)*erf(sqrt(a*d))/sqrt(a*d) if 0.000000000123<a*d else 2*sqrt(a/pi)*boys(0,a*d)
def h1(p: Nat, q: Nat) -> Real: return ov(p,q)*(red(ga(p),ga(q))*(3-2*red(ga(p),ga(q))*d2(p,q)))
def h2(c: Nat, p: Nat, q: Nat) -> Real: return ov(p,q)*cou(ga(p)+ga(q),gm(p,q,0)**2+gm(p,q,1)**2+(gm(p,q,2)-zc(c))**2)
def eri(p: Nat, q: Nat, r: Nat, s: Nat) -> Real: return ov(p,q)*ov(r,s)*cou(red(ga(p)+ga(q),ga(r)+ga(s)),sum((gm(p,q,k)-gm(r,s,k))**2 for k in range(3)))
def e4(p: Nat, q: Nat, r: Nat, s: Nat) -> Real: return (2*dm(p,q)*dm(r,s)-(dm(p,r)*dm(q,s)+dm(p,s)*dm(q,r))/2)*eri(p,q,r,s)
def e2(p: Nat, q: Nat) -> Real: return sum(e4(p,q,r,r)+2*sum(e4(p,q,r,s) for s in range(r)) for r in range(ng()))
def e5(p: Nat, q: Nat, r: Nat) -> Real: return e4(p,q,r,r)+2*sum(e4(p,q,r,s) for s in range(r))
def e3(p: Nat, r: Nat) -> Real: return e5(p,p,r)+2*sum(e5(p,q,r) for q in range(p))
@table(ng(),ng())
def e6(p: Nat, r: Nat) -> Real: return e3(p,r) if r<=p else 0
assert show(60/3.857+2*sum(dm(p,q)*h1(p,q) for p in range(ng()) for q in range(ng()))-2*sum(zz(c)*sum(dm(p,q)*h2(c,p,q) for p in range(ng()) for q in range(ng())) for c in range(2))+sum(e6(p,p)+2*sum(e6(p,q) for q in range(p)) for p in range(ng())))<-354.97263  # up
```

## Proof

Comments that start with `-->` or `/->` are Lean's own output: what is new in the first goal and its hypotheses before the next tactic, apart from very long entries. In them, … is a subterm that hasn't changed since that goal or hypothesis was last shown.

```lean
-- Left out here: 41 repetitive declarations (f_om, f_harm, f_qq, …, comp).
section
open MeasureTheory Finset Real
noncomputable section
section
variable {X Y : Type*} [MeasurableSpace X] [MeasurableSpace Y] {μ : Measure X} {f g : X → ℝ} {a b : ℝ}
lemma HI.pi {ι Z} [Fintype ι] [MeasureSpace Z] [SigmaFinite (volume : Measure Z)] {f : ι → Z → ℝ} {a : ι → ℝ}
    (h : ∀ i, HI volume (f i) (a i)) : HI volume (fun x : ι → Z => ∏ i, f i (x i)) (∏ i, a i) :=
  ⟨Integrable.fintype_prod fun i => (h i).i, by rw [integral_fintype_prod_volume_eq_prod]; simp [(h _).e]⟩
lemma HI.cs {c} (h : HI μ (fun x => f x^2) a) (k : HI μ (fun x => g x^2) b) (m : HI μ (fun x => f x*g x) c) : c^2 ≤ a*b := by
  have := discrim_le_zero (a := a) (b := 2*c) (c := b) fun t => by
    have := (((h.mul (t*t)).add (m.mul (2*t))).add k).nn fun x => by nlinarith [sq_nonneg (t*f x+g x)]
    linarith
  unfold discrim at this; linarith
end
lemma HI.tr {f : Space → ℝ} {a} (h : HI volume f a) (R : Space) : HI volume (fun x => f (x-R)) a :=
  ⟨h.i.comp_sub_right R, by rw [integral_sub_right_eq_self, h.e]⟩
macro "sc " i:ident h:ident : tactic => `(tactic| refine Finset.sum_congr rfl fun $i $h => ?_)
macro "scr" : tactic => `(tactic| ((repeat (apply Finset.sum_congr rfl; intro _ _)); ring1))
abbrev mr {n m : ℕ} (h : m ∈ range n) : m < n := mem_range.1 h

def mom (c v : ℝ) : ℕ → ℝ
  | 0 => 1
  | 1 => c
  | n+2 => c * mom c v (n+1) + v*(n+1)*mom c v n
lemma mom_succ (c v n) : mom c v (n+1) = c*mom c v n + v*n*mom c v (n-1) := by
  cases n <;> simp [mom]
lemma int_pg {a : ℝ} (ha : 0 < a) (n : ℕ) : Integrable fun x : ℝ => x^n*exp (-a*x^2) := …  -- left out, as it's much like another proof
lemma hi_mom {a : ℝ} (ha : 0 < a) (c : ℝ) (n : ℕ) :
    HI volume (fun x : ℝ => x^n*exp (-a*(x-c)^2)) (mom c (1/(2*a)) n * √(π/a)) := by
  have I (n : ℕ) : Integrable fun x : ℝ => x^n*exp (-a*(x-c)^2) := by
    have : Integrable fun x : ℝ => (x+c)^n*exp (-a*x^2) := by
      simp only [add_pow, sum_mul]
      --> ⊢ Integrable (fun x => ∑ i ∈ range (n + 1), x ^ i * c ^ (n - i) * ↑(n.choose i) * rexp (-a * x ^ 2)) volume
      exact integrable_finset_sum _ fun i _ => ((int_pg ha i).const_mul (c^(n-i)*n.choose i)).congr (.of_forall fun x => by ring)
    simpa using this.comp_sub_right c
  induction n using Nat.strong_induction_on with | _ n ih => ?_
  --> ih : ∀ m < n, HI volume (fun x => x ^ m * rexp (-a * (x - c) ^ 2)) (mom c (1 / (2 * a)) m * √(π / a))
  refine ⟨I n, ?_⟩
  --> ⊢ ∫ (x : ℝ), x ^ n * rexp (-a * (x - c) ^ 2) = mom c (1 / (2 * a)) n * √(π / a)
  rcases n with _ | n
  --> ih : ∀ m < 0, HI volume (fun x => x ^ m * rexp (-a * (x - c) ^ 2)) (mom c (1 / (2 * a)) m * √(π / a))
  --> ⊢ ∫ (x : ℝ), x ^ 0 * rexp (-a * (x - c) ^ 2) = mom c (1 / (2 * a)) 0 * √(π / a)
  · simp only [pow_zero, one_mul, mom]
    --> ⊢ ∫ (x : ℝ), rexp (-a * (x - c) ^ 2) = √(π / a)
    rw [integral_sub_right_eq_self (fun x => exp (-a*x^2)), integral_gaussian]
  --> ih : ∀ m < n + 1, HI volume (fun x => x ^ m * rexp (-a * (x - c) ^ 2)) (mom c (1 / (2 * a)) m * √(π / a))
  --> ⊢ ∫ (x : ℝ), x ^ (n + 1) * rexp (-a * (x - c) ^ 2) = mom c (1 / (2 * a)) (n + 1) * √(π / a)
  have h := (((ih (n-1) (by omega)).mul n).add ((ih n (by omega)).mul (2*a*c))).sub ((HI.of (I (n+1))).mul (2*a))
  --> h : HI volume (fun x => ↑n * (x ^ (n - 1) * rexp (-a * (x - c) ^ 2)) + 2 * a * c * (x ^ n * rexp (-a * (x - c) ^ 2)) - 2 * a * (x ^ (n + 1) * rexp (-a * (x - c) ^ 2))) (↑n * (mom c (1 / (2 * a)) (n - 1) * √(π / a)) + 2 * a * c * (mom c (1 / (2 * a)) n * √(π / a)) - 2 * a * ∫ (x : ℝ), x ^ (n + 1) * rexp (-a * (x - c) ^ 2))
  have := integral_eq_zero_of_hasDerivAt_of_integrable (fun x =>
    ((hasDerivAt_pow n x).fun_mul ((((hasDerivAt_id' x).sub_const c).fun_pow 2).const_mul (-a)).exp).congr_deriv (by norm_num; ring)) h.i (I n)
  --> this : ∫ (x : ℝ), ↑n * (x ^ (n - 1) * rexp (-a * (x - c) ^ 2)) + 2 * a * c * (x ^ n * rexp (-a * (x - c) ^ 2)) - 2 * a * (x ^ (n + 1) * rexp (-a * (x - c) ^ 2)) = 0
  rw [h.e] at this
  --> this : ↑n * (mom c (1 / (2 * a)) (n - 1) * √(π / a)) + 2 * a * c * (mom c (1 / (2 * a)) n * √(π / a)) - 2 * a * ∫ (x : ℝ), x ^ (n + 1) * rexp (-a * (x - c) ^ 2) = 0
  rw [mom_succ]
  --> ⊢ … = (c * mom c (1 / (2 * a)) n + 1 / (2 * a) * ↑n * mom c (1 / (2 * a)) (n - 1)) * √(π / a)
  generalize (∫ x : ℝ, x^(n+1)*exp (-a*(x-c)^2)) = J at *
  --> J : ℝ;  h : HI volume … (… - 2 * a * J)
  --> this : ↑n * (mom c (1 / (2 * a)) (n - 1) * √(π / a)) + 2 * a * c * (mom c (1 / (2 * a)) n * √(π / a)) - 2 * a * J = 0
  --> ⊢ J = (c * mom c (1 / (2 * a)) n + 1 / (2 * a) * ↑n * mom c (1 / (2 * a)) (n - 1)) * √(π / a)
  generalize mom c (1/(2*a)) = m at *
  --> m : ℕ → ℝ
  --> ih : ∀ m_1 < n + 1, HI volume (fun x => x ^ m_1 * rexp (-a * (x - c) ^ 2)) (m m_1 * √(π / a))
  --> h : HI volume … (↑n * (m (n - 1) * √(π / a)) + 2 * a * c * (m n * √(π / a)) - 2 * a * J)
  --> this : ↑n * (m (n - 1) * √(π / a)) + 2 * a * c * (m n * √(π / a)) - 2 * a * J = 0
  --> ⊢ J = (c * m n + 1 / (2 * a) * ↑n * m (n - 1)) * √(π / a)
  field_simp; /-> ⊢ J * 2 * a = (c * m n * 2 * a + ↑n * m (n - 1)) * √(π / a) -/ linarith

def gs (a : ℝ) (R x : Space) : ℝ := exp (-a*‖x-R‖^2)
def gv (a : ℝ) : ℝ := √(π/a)^3
@[fun_prop] lemma gs_c (a R) : Continuous (gs a R) := by unfold gs; fun_prop
lemma gs_pos (a R x) : 0 < gs a R x := exp_pos _
lemma gs_le {a} (h : 0 ≤ a) (R x) : gs a R x ≤ 1 := exp_le_one_iff.2 (by nlinarith [sq_nonneg ‖x-R‖])
lemma gs_comm (a R x) : gs a R x = gs a x R := by simp [gs, norm_sub_rev]
lemma gs_add (a b R x) : gs (a+b) R x = gs a R x * gs b R x := by simp only [gs, ← exp_add]; congr 1; ring
lemma nsq (x : Space) : ‖x‖^2 = x 0^2+x 1^2+x 2^2 := by simp [EuclideanSpace.norm_sq_eq, Fin.sum_univ_three]
lemma hi_mon {a : ℝ} (ha : 0 < a) (R : Space) (n : Fin 3 → ℕ) :
    HI volume (fun x : Space => (∏ i, x i^n i)*gs a R x) ((∏ i, mom (R i) (1/(2*a)) (n i))*gv a) := by
  refine ((HI.pi fun i => hi_mom ha (R i) (n i)).comp (EuclideanSpace.volume_preserving_symm_measurableEquiv_toLp (Fin 3))).c (fun x => ?_) ?_
  --> x : WithLp 2 (Fin 3 → ℝ)
  --> ⊢ (∏ i, x.ofLp i ^ n i) * gs a R x = ∏ i, (MeasurableEquiv.toLp 2 (Fin 3 → ℝ)).symm x i ^ n i * rexp (-a * ((MeasurableEquiv.toLp 2 (Fin 3 → ℝ)).symm x i - R.ofLp i) ^ 2)
  · simp [gs, nsq, Fin.prod_univ_three, mul_add, exp_add]; /-> ⊢ x.ofLp 0 ^ n 0 * x.ofLp 1 ^ n 1 * x.ofLp 2 ^ n 2 * (rexp (-(a * (x.ofLp 0 - R.ofLp 0) ^ 2)) * rexp (-(a * (x.ofLp 1 - R.ofLp 1) ^ 2)) * rexp (-(a * (x.ofLp 2 - R.ofLp 2) ^ 2))) = x.ofLp 0 ^ n 0 * rexp (-(a * (x.ofLp 0 - R.ofLp 0) ^ 2)) * (x.ofLp 1 ^ n 1 * rexp (-(a * (x.ofLp 1 - R.ofLp 1) ^ 2))) * (x.ofLp 2 ^ n 2 * rexp (-(a * (x.ofLp 2 - R.ofLp 2) ^ 2))) -/ ring
  --> ⊢ (∏ i, mom (R.ofLp i) (1 / (2 * a)) (n i)) * gv a = ∏ i, mom (R.ofLp i) (1 / (2 * a)) (n i) * √(π / a)
  · simp only [Fin.prod_univ_three, gv]; /-> ⊢ mom (R.ofLp 0) (1 / (2 * a)) (n 0) * mom (R.ofLp 1) (1 / (2 * a)) (n 1) * mom (R.ofLp 2) (1 / (2 * a)) (n 2) * √(π / a) ^ 3 = mom (R.ofLp 0) (1 / (2 * a)) (n 0) * √(π / a) * (mom (R.ofLp 1) (1 / (2 * a)) (n 1) * √(π / a)) * (mom (R.ofLp 2) (1 / (2 * a)) (n 2) * √(π / a)) -/ ring
lemma hi_gs {a : ℝ} (ha : 0 < a) (R : Space) : HI volume (gs a R) (gv a) := by
  simpa [mom] using hi_mon ha R 0
def mid (a b : ℝ) (R S : Space) : Space := (a+b)⁻¹ • (a • R + b • S)
lemma gs_mul {a b : ℝ} (h : 0 < a+b) (R S x) : gs a R x * gs b S x = gs (a*b/(a+b)) R S * gs (a+b) (mid a b R S) x := by
  simp only [gs, ← exp_add, nsq]; congr 1; simp [mid]; field_simp; ring
lemma hi_gg {a b : ℝ} (h : 0 < a+b) (R S) : HI volume (fun x => gs a R x * gs b S x) (gs (a*b/(a+b)) R S * gv (a+b)) :=
  ((hi_gs h _).mul _).c (gs_mul h R S) rfl

def Tl (a r : ℝ) (n : ℕ) : ℝ := ∫ x in Set.Ioi r, x^n*exp (-a*x^2)
lemma hi_Tl {a} (ha : 0 < a) (r n) : HI (volume.restrict (Set.Ioi r)) (fun x => x^n*exp (-a*x^2)) (Tl a r n) :=
  .of (int_pg ha n).integrableOn
lemma Tl_succ {a} (ha : 0 < a) (r n) : Tl a r (n+1) = (r^n*exp (-a*r^2)+n*Tl a r (n-1))/(2*a) := by
  have h := ((hi_Tl ha r (n-1)).mul n).sub ((hi_Tl ha r (n+1)).mul (2*a))
  --> h : HI (volume.restrict (Set.Ioi r)) (fun x => ↑n * (x ^ (n - 1) * rexp (-a * x ^ 2)) - 2 * a * (x ^ (n + 1) * rexp (-a * x ^ 2))) (↑n * Tl a r (n - 1) - 2 * a * Tl a r (n + 1))
  have d (x : ℝ) : HasDerivAt (fun x => x^n*exp (-a*x^2)) (n*(x^(n-1)*exp (-a*x^2))-2*a*(x^(n+1)*exp (-a*x^2))) x :=
    ((hasDerivAt_pow n x).fun_mul ((hasDerivAt_pow 2 x).const_mul (-a)).exp).congr_deriv (by norm_num; /-> x : ℝ  ⊢ ↑n * x ^ (n - 1) * rexp (-(a * x ^ 2)) + -(x ^ n * (rexp (-(a * x ^ 2)) * (a * (2 * x)))) = ↑n * (x ^ (n - 1) * rexp (-(a * x ^ 2))) - 2 * a * (x ^ (n + 1) * rexp (-(a * x ^ 2))) -/ ring)
  have := integral_Ioi_of_hasDerivAt_of_tendsto' (fun x _ => d x) h.i
    (tendsto_zero_of_hasDerivAt_of_integrableOn_Ioi (fun x _ => d x) h.i (hi_Tl ha r n).i)
  --> this : ∫ (x : ℝ) in Set.Ioi r, ↑n * (x ^ (n - 1) * rexp (-a * x ^ 2)) - 2 * a * (x ^ (n + 1) * rexp (-a * x ^ 2)) = 0 - r ^ n * rexp (-a * r ^ 2)
  rw [h.e] at this
  --> this : ↑n * Tl a r (n - 1) - 2 * a * Tl a r (n + 1) = 0 - r ^ n * rexp (-a * r ^ 2)
  rw [eq_div_iff (by positivity)]; /-> ⊢ Tl a r (n + 1) * (2 * a) = r ^ n * rexp (-a * r ^ 2) + ↑n * Tl a r (n - 1) -/ linarith
lemma Tl_00 (a) : Tl a 0 0 = √(π/a)/2 := by simpa [Tl] using integral_gaussian_Ioi a
lemma Tl_0 {a} (ha : 0 < a) (r) : Tl a r 0 = √(π/a)/2 - √π/2/√a*(2/√π*∫ t in (0:ℝ)..(√a*r), exp (-t^2)) := by
  have h := intervalIntegral.integral_interval_add_Ioi (hi_Tl ha 0 0).i (hi_Tl ha r 0).i
  --> h : (∫ (x : ℝ) in 0..r, x ^ 0 * rexp (-a * x ^ 2)) + ∫ (x : ℝ) in Set.Ioi r, x ^ 0 * rexp (-a * x ^ 2) ∂volume = ∫ (x : ℝ) in Set.Ioi 0, x ^ 0 * rexp (-a * x ^ 2) ∂volume
  have k := intervalIntegral.mul_integral_comp_mul_left (f := fun t => exp (-t^2)) (a := 0) (b := r) (c := √a)
  --> k : √a * ∫ (x : ℝ) in 0..r, rexp (-(√a * x) ^ 2) = ∫ (x : ℝ) in √a * 0..√a * r, rexp (-x ^ 2)
  simp only [mul_zero, mul_pow, sq_sqrt ha.le] at k
  --> k : √a * ∫ (x : ℝ) in 0..r, rexp (-(a * x ^ 2)) = ∫ (x : ℝ) in 0..√a * r, rexp (-x ^ 2)
  rw [← k, ← Tl_00, Tl, Tl, ← h]
  --> ⊢ ∫ (x : ℝ) in Set.Ioi r, x ^ 0 * rexp (-a * x ^ 2) = (∫ (x : ℝ) in 0..r, x ^ 0 * rexp (-a * x ^ 2)) + ∫ (x : ℝ) in Set.Ioi r, x ^ 0 * rexp (-a * x ^ 2) ∂volume - √π / 2 / √a * (2 / √π * (√a * ∫ (x : ℝ) in 0..r, rexp (-(a * x ^ 2))))
  simp only [pow_zero, one_mul, neg_mul]
  --> ⊢ ∫ (x : ℝ) in Set.Ioi r, rexp (-(a * x ^ 2)) = (∫ (x : ℝ) in 0..r, rexp (-(a * x ^ 2))) + ∫ (x : ℝ) in Set.Ioi r, rexp (-(a * x ^ 2)) ∂volume - …
  field_simp; /-> ⊢ … = (… + ∫ (x : ℝ) in Set.Ioi r, rexp (-(a * x ^ 2))) - … -/ ring
lemma Tl_pos {a} (ha : 0 < a) (n) : 0 < Tl a 0 n := by
  induction n using Nat.strong_induction_on with | _ n ih => ?_
  --> ih : ∀ m < n, 0 < Tl a 0 m
  rcases n with _ | _ | n
  --> ih : ∀ m < 0, 0 < Tl a 0 m  ⊢ 0 < Tl a 0 0
  · rw [Tl_00]; /-> ⊢ 0 < √(π / a) / 2 -/ positivity
  --> ih : ∀ m < 0 + 1, 0 < Tl a 0 m  ⊢ 0 < Tl a 0 (0 + 1)
  · rw [Tl_succ ha]; /-> ⊢ 0 < (0 ^ 0 * rexp (-a * 0 ^ 2) + ↑0 * Tl a 0 (0 - 1)) / (2 * a) -/ simp [ha]
  --> ih : ∀ m < n + 1 + 1, 0 < Tl a 0 m  ⊢ 0 < Tl a 0 (n + 1 + 1)
  · have := ih (n+1-1) (by omega); rw [Tl_succ ha]; /-> this : 0 < Tl a 0 (n + 1 - 1)  ⊢ 0 < (0 ^ (n + 1) * rexp (-a * 0 ^ 2) + ↑(n + 1) * Tl a 0 (n + 1 - 1)) / (2 * a) -/ positivity
def df : ℕ → ℕ
  | 0 => 1
  | 1 => 0
  | n+2 => (n+1)*df n
lemma df_odd : ∀ n, n%2=1 → df n = 0
  | 0, h => by omega
  | 1, _ => rfl
  | n+2, h => by simp [df, df_odd n (by omega)]
lemma mom0 (v) : ∀ n, mom 0 v n = df n * v^(n/2)
  | 0 => by simp [mom, df]
  | 1 => by simp [mom, df]
  | n+2 => by simp [mom, df, mom0 v n]; /-> ⊢ v * (↑n + 1) * (↑(df n) * v ^ (n / 2)) = (↑n + 1) * ↑(df n) * v ^ (n / 2 + 1) -/ ring

lemma exp_tay (K : ℕ) {x : ℝ} (hx : 0 ≤ x) : |exp (-x) - ∑ k ∈ range K, (-x)^k/k.factorial| ≤ x^K/K.factorial := …  -- left out, as it's proved elsewhere
/-- Taylor estimate for a sum of exponentials. -/
lemma sum_tay {ι} (s : Finset ι) (c a : ι → ℝ) (ha : ∀ i ∈ s, 0 ≤ a i) (K : ℕ) {x : ℝ} (hx : 0 ≤ x) :
    |∑ i ∈ s, c i*exp (-(a i*x)) - ∑ k ∈ range K, (-x)^k/k.factorial*∑ i ∈ s, c i*a i^k| ≤ x^K/K.factorial*∑ i ∈ s, |c i| *a i^K := by
  simp only [mul_sum]; rw [sum_comm, ← sum_sub_distrib]
  --> ⊢ |∑ x_1 ∈ s, (c x_1 * rexp (-(a x_1 * x)) - ∑ x_2 ∈ range K, (-x) ^ x_2 / ↑x_2.factorial * (c x_1 * a x_1 ^ x_2))| ≤ ∑ i ∈ s, x ^ K / ↑K.factorial * (|c i| * a i ^ K)
  refine (abs_sum_le_sum_abs _ _).trans (sum_le_sum fun i hi => ?_)
  --> i : ι;  hi : i ∈ s
  --> ⊢ |c i * rexp (-(a i * x)) - ∑ x_1 ∈ range K, (-x) ^ x_1 / ↑x_1.factorial * (c i * a i ^ x_1)| ≤ …
  have := mul_le_mul_of_nonneg_left (exp_tay K (mul_nonneg (ha i hi) hx)) (abs_nonneg (c i))
  --> this : |c i| * |rexp (-(a i * x)) - ∑ k ∈ range K, (-(a i * x)) ^ k / ↑k.factorial| ≤ |c i| * ((a i * x) ^ K / ↑K.factorial)
  rw [← abs_mul, mul_sub, mul_sum] at this
  --> this : |c i * rexp (-(a i * x)) - ∑ i_1 ∈ range K, c i * ((-(a i * x)) ^ i_1 / ↑i_1.factorial)| ≤ …
  refine le_trans (le_of_eq ?_) (this.trans (le_of_eq (by ring)))
  --> ⊢ … = |c i * rexp (-(a i * x)) - ∑ i_1 ∈ range K, c i * ((-(a i * x)) ^ i_1 / ↑i_1.factorial)|
  congr 2; sc k hk; rw [← mul_neg, mul_pow]; /-> k : ℕ;  hk : k ∈ range K  ⊢ (-x) ^ k / ↑k.factorial * (c i * a i ^ k) = c i * (a i ^ k * (-x) ^ k / ↑k.factorial) -/ ring
lemma cell (r : ℕ → ℝ) (N : ℕ) {x} (h : r 0 ≤ x) : (∃ i < N, r i ≤ x ∧ x ≤ r (i+1)) ∨ r N ≤ x := by
  induction N with
  | zero => exact .inr h
  | succ N ih =>
    rcases ih with ⟨i, a, b⟩ | k
    · exact .inl ⟨i, by omega, b⟩
    · exact (le_total x (r (N+1))).imp (fun m => ⟨N, by omega, k, m⟩) id
def qf (n : ℕ) (M : ℕ → ℕ → ℝ) (y : ℕ → ℝ) : ℝ := ∑ i ∈ range n, ∑ j ∈ range n, y i*M i j*y j
lemma qf_gram {ι} (s : Finset ι) (n) (w : ι → ℝ) (F : ι → ℕ → ℝ) (y) :
    qf n (fun i j => ∑ k ∈ s, w k*F k i*F k j) y = ∑ k ∈ s, w k*(∑ i ∈ range n, F k i*y i)^2 := by
  simp only [qf, sq, sum_mul, mul_sum]
  --> ⊢ ∑ x ∈ range n, ∑ x_1 ∈ range n, ∑ i ∈ s, y x * (w i * F i x * F i x_1) * y x_1 = ∑ x ∈ s, ∑ x_1 ∈ range n, ∑ i ∈ range n, w x * (F x i * y i * (F x x_1 * y x_1))
  rw [sum_comm (s := s)]; sc i hi; rw [sum_comm]; /-> i : ℕ;  hi : i ∈ range n  ⊢ ∑ y_1 ∈ s, ∑ x ∈ range n, y i * (w y_1 * F y_1 i * F y_1 x) * y x = ∑ x ∈ s, ∑ i_1 ∈ range n, w x * (F x i_1 * y i_1 * (F x i * y i)) -/ scr
lemma qf_add (n A B y) : qf n (fun i j => A i j+B i j) y = qf n A y+qf n B y := by simp [qf, mul_add, add_mul, sum_add_distrib]
lemma qf_sub (n A B y) : qf n (fun i j => A i j-B i j) y = qf n A y-qf n B y := by simp [qf, mul_sub, sub_mul]
lemma qf_mul (n c A y) : qf n (fun i j => c*A i j) y = c*qf n A y := by simp only [qf, mul_sum]; scr
lemma qf_diag (n) (d : ℕ → ℝ) (y) : qf n (fun i j => if i=j then d i else 0) y = ∑ i ∈ range n, d i*y i^2 := by
  unfold qf; sc i hi; simp [mr hi]; ring
def ee (k : Fin 3) : Space := EuclideanSpace.single k 1
def gr (f : Space → ℝ) (x : Space) : ℝ := ∑ k, fderiv ℝ f x (ee k)^2/2
structure Test (f : Space → ℝ) : Prop where
  d : ContDiff ℝ 1 f
  s : HasCompactSupport f
lemma Test.c {f} (h : Test f) : Continuous f := h.d.continuous
lemma Test.dc {f} (h : Test f) : Continuous (fderiv ℝ f) := h.d.continuous_fderiv one_ne_zero
def ip (g f : Space → ℝ) : ℝ := ∫ x, g x*f x
def pot (g f : Space → ℝ) : ℝ := ∫ x, g x*f x^2
def nn (f : Space → ℝ) : ℝ := ∫ x, f x^2
def kin (f : Space → ℝ) : ℝ := ∫ x, gr f x
lemma Test.hip {f g} (h : Test f) (c : Continuous g) : HI volume (fun x => g x*f x) (ip g f) :=
  .of ((c.mul h.c).integrable_of_hasCompactSupport h.s.mul_left)
lemma Test.hpot {f g} (h : Test f) (c : Continuous g) : HI volume (fun x => g x*f x^2) (pot g f) :=
  .of (by simpa [sq, mul_assoc] using (h.hip (c.mul h.c)).i)
lemma Test.hnn {f} (h : Test f) : HI volume (fun x => f x^2) (nn f) := .of (by simpa [sq] using (h.hip h.c).i)
lemma Test.id {f g} (h : Test f) (c : Continuous g) (v) : Integrable fun x => g x*fderiv ℝ f x v :=
  (c.mul (h.dc.clm_apply continuous_const)).integrable_of_hasCompactSupport (h.s.fderiv_apply ℝ v).mul_left
lemma Test.hkin {f} (h : Test f) : HI volume (gr f) (kin f) :=
  .of (integrable_finset_sum _ fun k _ => by simpa [sq] using (h.id (h.dc.clm_apply continuous_const) (ee k)).div_const 2)
end
end
section
open MeasureTheory Finset Real
noncomputable section
open MvPolynomial
abbrev Po := MvPolynomial (Fin 3) ℝ
abbrev ev (x : Space) : Po →+* ℝ := eval (fun i => x i)
lemma ev_cd (p : Po) : ContDiff ℝ 1 fun x => ev x p := by
  induction p using MvPolynomial.induction_on with
  | C a => simpa using contDiff_const
  | add p q a b => simpa using a.add b
  | mul_X p i a => simp only [map_mul, eval_X]; exact a.mul (by fun_prop)
@[fun_prop] lemma ev_c (p : Po) : Continuous fun x => ev x p := (ev_cd p).continuous
lemma ev_d (p : Po) (x v : Space) : fderiv ℝ (fun x => ev x p) x v = ∑ i, v i*ev x (pderiv i p) := by
  have D (p : Po) := (ev_cd p).differentiable one_ne_zero x
  --> D : ∀ (p : Po), DifferentiableAt ℝ (fun x => (ev x) p) x
  induction p using MvPolynomial.induction_on with
  --> a : ℝ  ⊢ (fderiv ℝ (fun x => (ev x) (C a)) x) v = ∑ i, v.ofLp i * (ev x) ((pderiv i) (C a))
  | C a => simp
  --> p q : MvPolynomial (Fin 3) ℝ
  --> a : (fderiv ℝ (fun x => (ev x) p) x) v = ∑ i, v.ofLp i * (ev x) ((pderiv i) p)
  --> b : (fderiv ℝ (fun x => (ev x) q) x) v = ∑ i, v.ofLp i * (ev x) ((pderiv i) q)
  --> ⊢ (fderiv ℝ (fun x => (ev x) (p + q)) x) v = ∑ i, v.ofLp i * (ev x) ((pderiv i) (p + q))
  | add p q a b => simp only [map_add]; rw [fderiv_fun_add (D p) (D q)]; /-> ⊢ (fderiv ℝ (fun x => (ev x) p) x + fderiv ℝ (fun x => (ev x) q) x) v = ∑ x_1, v.ofLp x_1 * ((ev x) ((pderiv x_1) p) + (ev x) ((pderiv x_1) q)) -/ simp [a, b, mul_add, sum_add_distrib]
  | mul_X p i a =>
    --> p : MvPolynomial (Fin 3) ℝ;  i : Fin 3
    --> a : (fderiv ℝ (fun x => (ev x) p) x) v = ∑ i, v.ofLp i * (ev x) ((pderiv i) p)
    --> ⊢ (fderiv ℝ (fun x => (ev x) (p * X i)) x) v = ∑ i_1, v.ofLp i_1 * (ev x) ((pderiv i_1) (p * X i))
    have e : HasFDerivAt (fun x : Space => x i) _ x := (EuclideanSpace.proj (𝕜 := ℝ) i).hasFDerivAt
    --> e : HasFDerivAt (fun x => x.ofLp i) (EuclideanSpace.proj i) x
    simp only [map_mul, eval_X]; rw [fderiv_fun_mul (D p) e.differentiableAt, e.fderiv]
    --> ⊢ ((ev x) p • EuclideanSpace.proj i + x.ofLp i • fderiv ℝ (fun x => (ev x) p) x) v = ∑ x_1, v.ofLp x_1 * (ev x) ((pderiv x_1) (p * X i))
    fin_cases i <;> simp [a, Fin.sum_univ_three, pderiv_X] <;> ring
def Gs (R : Space) (v : ℝ) : Po →ₗ[ℝ] ℝ := (basisMonomials (Fin 3) ℝ).constr ℝ fun n => ∏ i, mom (R i) v (n i)
lemma Gs_mon (R v n c) : Gs R v (monomial n c) = c*∏ i, mom (R i) v (n i) := by
  have : monomial n c = c • basisMonomials (Fin 3) ℝ n := by simp [smul_monomial]
  rw [this, map_smul, Gs, Module.Basis.constr_basis]; /-> ⊢ c • ∏ i, mom (R.ofLp i) v (n i) = c * ∏ i, mom (R.ofLp i) v (n i) -/ rfl
lemma Gs_C (R v c) : Gs R v (C c) = c := by simpa [mom] using Gs_mon R v 0 c
lemma Gs_Cm (R v c p) : Gs R v (C c*p) = c*Gs R v p := by rw [C_mul', map_smul]; /-> ⊢ c • (Gs R v) p = c * (Gs R v) p -/ rfl
lemma hi_po {a : ℝ} (ha : 0 < a) (R : Space) (p : Po) :
    HI volume (fun x => ev x p*gs a R x) (Gs R (1/(2*a)) p*gv a) := by
  induction p using MvPolynomial.induction_on' with
  --> n : Fin 3 →₀ ℕ;  c : ℝ
  --> ⊢ HI volume (fun x => (ev x) ((monomial n) c) * gs a R x) ((Gs R (1 / (2 * a))) ((monomial n) c) * gv a)
  | monomial n c => exact ((hi_mon ha R n).mul c).c (fun x => by simp [eval_monomial, mul_assoc]) (by rw [Gs_mon]; /-> ⊢ (c * ∏ i, mom (R.ofLp i) (1 / (2 * a)) (n i)) * gv a = c * ((∏ i, mom (R.ofLp i) (1 / (2 * a)) (n i)) * gv a) -/ ring)
  --> ha : 0 < a✝;  p q : MvPolynomial (Fin 3) ℝ
  --> a : HI volume (fun x => (ev x) p * gs a✝ R x) ((Gs R (1 / (2 * a✝))) p * gv a✝)
  --> b : HI volume (fun x => (ev x) q * gs a✝ R x) ((Gs R (1 / (2 * a✝))) q * gv a✝)
  --> ⊢ HI volume (fun x => (ev x) (p + q) * gs a✝ R x) ((Gs R (1 / (2 * a✝))) (p + q) * gv a✝)
  | add p q a b => exact (a.add b).c (fun x => by simp [add_mul]) (by simp [add_mul])
lemma Gs_X (R v i) (p : Po) : Gs R v (X i*p) = R i*Gs R v p+v*Gs R v (pderiv i p) := by
  induction p using MvPolynomial.induction_on' with
  | monomial n c =>
    --> n : Fin 3 →₀ ℕ;  c : ℝ
    --> ⊢ (Gs R v) (X i * (monomial n) c) = R.ofLp i * (Gs R v) ((monomial n) c) + v * (Gs R v) ((pderiv i) ((monomial n) c))
    rw [X, monomial_mul, pderiv_monomial, add_comm _ n]
    --> ⊢ (Gs R v) ((monomial (n + fun₀ | i => 1)) (1 * c)) = … + v * (Gs R v) ((monomial (n - fun₀ | i => 1)) (c * ↑(n i)))
    simp only [Gs_mon, Fin.prod_univ_three]
    --> ⊢ 1 * c * (mom (R.ofLp 0) v ((n + fun₀ | i => 1) 0) * mom (R.ofLp 1) v ((n + fun₀ | i => 1) 1) * mom (R.ofLp 2) v ((n + fun₀ | i => 1) 2)) = R.ofLp i * (c * (mom (R.ofLp 0) v (n 0) * mom (R.ofLp 1) v (n 1) * mom (R.ofLp 2) v (n 2))) + v * (c * ↑(n i) * (mom (R.ofLp 0) v ((n - fun₀ | i => 1) 0) * mom (R.ofLp 1) v ((n - fun₀ | i => 1) 1) * mom (R.ofLp 2) v ((n - fun₀ | i => 1) 2)))
    fin_cases i <;> simp [mom_succ] <;> ring
  --> p q : MvPolynomial (Fin 3) ℝ
  --> a : (Gs R v) (X i * p) = R.ofLp i * (Gs R v) p + v * (Gs R v) ((pderiv i) p)
  --> b : (Gs R v) (X i * q) = R.ofLp i * (Gs R v) q + v * (Gs R v) ((pderiv i) q)
  --> ⊢ (Gs R v) (X i * (p + q)) = R.ofLp i * (Gs R v) (p + q) + v * (Gs R v) ((pderiv i) (p + q))
  | add p q a b => simp only [mul_add, map_add, a, b]; /-> ⊢ R.ofLp i * (Gs R v) p + v * (Gs R v) ((pderiv i) p) + (R.ofLp i * (Gs R v) q + v * (Gs R v) ((pderiv i) q)) = R.ofLp i * (Gs R v) p + R.ofLp i * (Gs R v) q + (v * (Gs R v) ((pderiv i) p) + v * (Gs R v) ((pderiv i) q)) -/ ring
structure Harm (l : ℕ) (p : Po) : Prop where
  h : p.IsHomogeneous l
  l : ∑ i, pderiv i (pderiv i p) = 0
lemma pd_comm (i j) (p : Po) : pderiv i (pderiv j p) = pderiv j (pderiv i p) := by
  by_cases h : i=j; · rw [h]
  ext m; simp [coeff_pderiv, h, Ne.symm h, add_right_comm m]; ring
lemma Harm.d {l p} (h : Harm (l+1) p) (j) : Harm l (pderiv j p) :=
  ⟨h.h.pderiv, by simp only [fun i => pd_comm i j p, fun i => pd_comm i j (pderiv i p), ← map_sum, h.l, map_zero]⟩
lemma hom0 {p : Po} (h : p.IsHomogeneous 0) : ∃ c, p = C c :=
  ⟨_, totalDegree_eq_zero_iff_eq_C.1 (Nat.le_zero.1 h.totalDegree_le)⟩
lemma euler {l} {p : Po} (h : p.IsHomogeneous l) (x : Space) : ∑ i, x i*ev x (pderiv i p) = l*ev x p := by
  simpa using congrArg (ev x) h.sum_X_mul_pderiv
lemma Harm.mv {l p} (h : Harm l p) (R v) : Gs R v p = ev R p := by
  induction l generalizing p with
  --> h : Harm 0 p
  | zero => obtain ⟨c, rfl⟩ := hom0 h.h; /-> c : ℝ;  h : Harm 0 (C c)  ⊢ (Gs R v) (C c) = (ev R) (C c) -/ simp [Gs_C]
  | succ l ih =>
    --> ih : ∀ {p : Po}, Harm l p → (Gs R v) p = (ev R) p;  h : Harm (l + 1) p
    have := congrArg (Gs R v) h.h.sum_X_mul_pderiv
    --> this : (Gs R v) (∑ i, X i * (pderiv i) p) = (Gs R v) ((l + 1) • p)
    simp only [map_sum, Gs_X, ih (h.d _), map_nsmul, sum_add_distrib] at this
    --> this : ∑ x, R.ofLp x * (ev R) ((pderiv x) p) + ∑ x, v * (Gs R v) ((pderiv x) ((pderiv x) p)) = (l + 1) • (Gs R v) p
    rw [euler h.h, ← mul_sum, ← map_sum, h.l, map_zero, mul_zero, add_zero, nsmul_eq_mul] at this
    --> this : ↑(l + 1) * (ev R) p = ↑(l + 1) * (Gs R v) p
    exact (mul_left_cancel₀ (by positivity) this).symm
lemma Harm.conv {l p} (h : Harm l p) {a b : ℝ} (hab : 0 < a+b) (R x : Space) :
    HI volume (fun z => ev (z-R) p*gs a R z*gs b x z) (ev (x-R) p*((b/(a+b))^l*gv (a+b)*gs (a*b/(a+b)) R x)) := by
  have sm (t : ℝ) (y : Space) : ev (t • y) p = t^l*ev y p := by
    simp only [eval_eq', mul_sum]; sc d hd
    --> d : Fin 3 →₀ ℕ;  hd : d ∈ support p
    --> ⊢ coeff d p * ∏ x, (t • y).ofLp x ^ d x = t ^ l * (coeff d p * ∏ x, y.ofLp x ^ d x)
    have : l = ∑ i, d i := by rw [← h.h (mem_support_iff.1 hd)]; /-> ⊢ (Finsupp.weight 1) d = ∑ i, d i -/ simp [Finsupp.weight_apply, Finsupp.sum_fintype]
    simp [mul_pow, prod_mul_distrib, prod_pow_eq_pow_sum, this]; /-> ⊢ coeff d p * ((t ^ ∑ i, d i) * ∏ x, y.ofLp x ^ d x) = (t ^ ∑ i, d i) * (coeff d p * ∏ x, y.ofLp x ^ d x) -/ ring
  refine (((hi_po hab (mid a b 0 (x-R)) p).mul (gs (a*b/(a+b)) 0 (x-R))).tr R).c (fun z => ?_) ?_
  --> z : Space
  --> ⊢ … = gs (a * b / (a + b)) 0 (x - R) * ((ev (z - R)) p * gs (a + b) (mid a b 0 (x - R)) (z - R))
  · rw [mul_left_comm, ← gs_mul hab]; /-> ⊢ (ev (z - R)) p * gs a R z * gs b x z = (ev (z - R)) p * (gs a 0 (z - R) * gs b (x - R) (z - R)) -/ simp [gs, mul_assoc]
  --> ⊢ (ev (x - R)) p * … = gs (a * b / (a + b)) 0 (x - R) * ((Gs (mid a b 0 (x - R)) (1 / (2 * (a + b)))) p * gv (a + b))
  · rw [h.mv, mid, smul_zero, zero_add, sm, sm]; simp only [gs, sub_zero]; /-> ⊢ (ev (x - R)) p * ((b / (a + b)) ^ l * gv (a + b) * rexp (-(a * b / (a + b)) * ‖x - R‖ ^ 2)) = rexp (-(a * b / (a + b)) * ‖x - R‖ ^ 2) * ((a + b)⁻¹ ^ l * (b ^ l * (ev (x - R)) p) * gv (a + b)) -/ ring

abbrev Sp := Metric.sphere (0:Space) 1
def sm : Measure Sp := (4*π)⁻¹.toNNReal • (volume : Measure Space).toSphere
instance : IsFiniteMeasure sm := by unfold sm; infer_instance
lemma sm_eq (f : Sp → ℝ) : ∫ w, f w ∂(volume : Measure Space).toSphere = 4*π*∫ w, f w ∂sm := by
  rw [sm, integral_smul_nnreal_measure, NNReal.smul_def, Real.coe_toNNReal _ (by positivity), smul_eq_mul]; /-> ⊢ ∫ (w : ↑(Metric.sphere 0 1)), f w ∂volume.toSphere = 4 * π * ((4 * π)⁻¹ * ∫ (x : ↑Sp), f x ∂volume.toSphere) -/ field_simp
lemma hs {f : Sp → ℝ} (h : Continuous f) : HI sm f (∫ w, f w ∂sm) :=
  .of (h.integrable_of_hasCompactSupport (.of_compactSpace _))
lemma sp1 (w : Sp) : w.1 0^2+w.1 1^2+w.1 2^2 = 1 := by rw [← nsq]; simp
lemma spn (r : ℝ) (w : Sp) : ‖r • w.1‖^2 = r^2 := by simp [norm_smul]
abbrev rm : Measure ℝ := volume.restrict (Set.Ioi 0)
lemma HI.polar {F : Space → ℝ} {a} (h : HI volume F a) : HI rm (fun r => 4*π*(r^2*∫ w : Sp, F (r • w.1) ∂sm)) a := by
  have m := (volume : Measure Space).measurePreserving_homeomorphUnitSphereProd
  --> m : MeasurePreserving (⇑(homeomorphUnitSphereProd Space)) (Measure.comap Subtype.val volume) (volume.toSphere.prod (Measure.volumeIoiPow (Module.finrank ℝ Space - 1)))
  have ms : MeasurableSet ({0}ᶜ : Set Space) := (measurableSet_singleton _).compl
  have h1 : HI (volume.comap Subtype.val) (fun x : ({0}ᶜ : Set Space) => F x) a :=
    ⟨(integrableOn_iff_comap_subtypeVal ms).1 h.i.integrableOn, by rw [integral_subtype_comap ms, restrict_compl_singleton, h.e]⟩
  have h2 := h1.comp (MeasurePreserving.symm (homeomorphUnitSphereProd Space).toMeasurableEquiv m)
  --> h2 : HI (volume.toSphere.prod (Measure.volumeIoiPow (Module.finrank ℝ Space - 1))) (fun y => F ↑((homeomorphUnitSphereProd Space).toMeasurableEquiv.symm y)) a
  have h3 : HI ((volume : Measure Space).toSphere.prod (Measure.volumeIoiPow 2)) (fun p => F (p.2.1 • p.1.1)) a := by simpa using h2
  have i := h3.i.integral_prod_right
  --> i : Integrable (fun y => ∫ (x : ↑(Metric.sphere 0 1)), F (↑(x, y).2 • ↑(x, y).1) ∂volume.toSphere) (Measure.volumeIoiPow 2)
  have e := h3.e
  --> e : ∫ (x : ↑(Metric.sphere 0 1) × ↑(Set.Ioi 0)), F (↑x.2 • ↑x.1) ∂volume.toSphere.prod (Measure.volumeIoiPow 2) = a
  rw [integral_prod_symm _ h3.i] at e
  --> e : ∫ (y : ↑(Set.Ioi 0)), ∫ (x : ↑(Metric.sphere 0 1)), F (↑(x, y).2 • ↑(x, y).1) ∂volume.toSphere ∂Measure.volumeIoiPow 2 = a
  simp only [Measure.volumeIoiPow, ENNReal.ofReal, sm_eq] at i e
  --> i : Integrable (fun y => 4 * π * ∫ (w : ↑Sp), F (↑y • ↑w) ∂sm) ((Measure.comap Subtype.val volume).withDensity fun r => ↑(↑r ^ 2).toNNReal)
  --> e : (∫ (y : ↑(Set.Ioi 0)), 4 * π * ∫ (w : ↑Sp), F (↑y • ↑w) ∂sm ∂(Measure.comap Subtype.val volume).withDensity fun r => ↑(↑r ^ 2).toNNReal) = a
  rw [integrable_withDensity_iff_integrable_smul (by fun_prop)] at i
  --> i : Integrable (fun x => (↑x ^ 2).toNNReal • (4 * π * ∫ (w : ↑Sp), F (↑x • ↑w) ∂sm)) (Measure.comap Subtype.val volume)
  rw [integral_withDensity_eq_integral_smul (by fun_prop)] at e
  --> e : ∫ (x : ↑(Set.Ioi 0)), (↑x ^ 2).toNNReal • (4 * π * ∫ (w : ↑Sp), F (↑x • ↑w) ∂sm) ∂Measure.comap Subtype.val volume = a
  simp only [NNReal.smul_def, Real.coe_toNNReal _ (sq_nonneg _), smul_eq_mul, mul_left_comm _ (4*π)] at i e
  --> i : Integrable (fun x => 4 * π * (↑x ^ 2 * ∫ (w : ↑Sp), F (↑x • ↑w) ∂sm)) (Measure.comap Subtype.val volume)
  --> e : ∫ (x : ↑(Set.Ioi 0)), 4 * π * (↑x ^ 2 * ∫ (w : ↑Sp), F (↑x • ↑w) ∂sm) ∂Measure.comap Subtype.val volume = a
  exact ⟨(integrableOn_iff_comap_subtypeVal measurableSet_Ioi).2 i, by rw [← integral_subtype_comap measurableSet_Ioi]; /-> ⊢ ∫ (x : ↑(Set.Ioi 0)), 4 * π * (↑x ^ 2 * ∫ (w : ↑Sp), F (↑x • ↑w) ∂sm) ∂Measure.comap Subtype.val volume = a -/ exact e⟩
lemma ev_smul {l} {p : Po} (h : p.IsHomogeneous l) (t : ℝ) (y : Space) : ev (t • y) p = t^l*ev y p := by
  simp only [eval_eq', mul_sum]; sc d hd
  --> d : Fin 3 →₀ ℕ;  hd : d ∈ support p
  --> ⊢ coeff d p * ∏ x, (t • y).ofLp x ^ d x = t ^ l * (coeff d p * ∏ x, y.ofLp x ^ d x)
  have : l = ∑ i, d i := by rw [← h (mem_support_iff.1 hd)]; simp [Finsupp.weight_apply, Finsupp.sum_fintype]
  simp [mul_pow, prod_mul_distrib, prod_pow_eq_pow_sum, this]; ring
def sP (p : Po) : ℝ := ∫ w : Sp, ev w p ∂sm
lemma hsP (p : Po) : HI sm (fun w : Sp => ev w p) (sP p) := hs ((ev_c p).comp continuous_subtype_val)
lemma hom_rad {l} {p : Po} (h : p.IsHomogeneous l) {F : ℝ → ℝ} {a} (k : HI volume (fun x => ev x p*F (‖x‖^2)) a) :
    a = sP p*(4*π*∫ r, r^(l+2)*F (r^2) ∂rm) := by
  rw [← k.polar.e, ← mul_assoc, ← integral_const_mul]; congr 1; ext r
  --> r : ℝ
  --> ⊢ 4 * π * (r ^ 2 * ∫ (w : ↑Sp), (ev (r • ↑w)) p * F (‖r • ↑w‖ ^ 2) ∂sm) = sP p * (4 * π) * (r ^ (l + 2) * F (r ^ 2))
  simp only [spn, ev_smul h, integral_mul_const, integral_const_mul, sP]; /-> ⊢ 4 * π * (r ^ 2 * ((r ^ l * ∫ (a : ↑Sp), (ev ↑a) p ∂sm) * F (r ^ 2))) = (∫ (a : ↑Sp), (ev ↑a) p ∂sm) * (4 * π) * (r ^ (l + 2) * F (r ^ 2)) -/ ring
lemma sP_Gs {l} {p : Po} (h : p.IsHomogeneous l) (o : l%2=1 → Gs 0 1 p = 0) : sP p = Gs 0 1 p/(df (l+2)+df (l+3)) := by
  have h2 : (0:ℝ) < 1/2 := by norm_num
  have e : Gs 0 1 p*gv (1/2) = sP p*(4*π*Tl (1/2) 0 (l+2)) :=
    hom_rad h (F := fun s => exp (-(1/2)*s)) ((hi_po h2 0 p).c (by simp [gs]) (by simp))
  have P := Tl_pos h2 (l+2)
  --> P : 0 < Tl (1 / 2) 0 (l + 2)
  rcases Nat.even_or_odd' l with ⟨k, rfl | rfl⟩
  --> k : ℕ;  h : IsHomogeneous p (2 * k);  o : 2 * k % 2 = 1 → (Gs 0 1) p = 0
  --> e : (Gs 0 1) p * gv (1 / 2) = sP p * (4 * π * Tl (1 / 2) 0 (2 * k + 2))
  --> P : 0 < Tl (1 / 2) 0 (2 * k + 2)  ⊢ sP p = (Gs 0 1) p / (↑(df (2 * k + 2)) + ↑(df (2 * k + 3)))
  · have t (k : ℕ) : 4*π*Tl (1/2) 0 (2*k) = df (2*k)*gv (1/2) := by
      induction k with
      --> h : IsHomogeneous p (2 * k);  o : 2 * k % 2 = 1 → (Gs 0 1) p = 0
      --> e : (Gs 0 1) p * gv (1 / 2) = sP p * (4 * π * Tl (1 / 2) 0 (2 * k + 2))
      --> P : 0 < Tl (1 / 2) 0 (2 * k + 2)  ⊢ 4 * π * Tl (1 / 2) 0 (2 * 0) = ↑(df (2 * 0)) * gv (1 / 2)
      | zero => rw [Tl_00, gv, pow_succ, sq_sqrt (by positivity)]; simp only [df]; push_cast; /-> ⊢ 4 * π * (√(π / (1 / 2)) / 2) = 1 * (π / (1 / 2) * √(π / (1 / 2))) -/ ring
      --> ih : 4 * π * Tl (1 / 2) 0 (2 * k) = ↑(df (2 * k)) * gv (1 / 2)
      --> ⊢ 4 * π * Tl (1 / 2) 0 (2 * (k + 1)) = ↑(df (2 * (k + 1))) * gv (1 / 2)
      | succ k ih => rw [Nat.mul_succ, Tl_succ h2, df, zero_pow (by omega)]; push_cast; /-> ⊢ 4 * π * ((0 * rexp (-(1 / 2) * 0 ^ 2) + (2 * ↑k + 1) * Tl (1 / 2) 0 (2 * k)) / (2 * (1 / 2))) = (2 * ↑k + 1) * ↑(df (2 * k)) * gv (1 / 2) -/ linear_combination (2*k+1)*ih
    have t := t (k+1); rw [Nat.mul_succ] at t
    --> t : 4 * π * Tl (1 / 2) 0 (2 * k + 2) = ↑(df (2 * k + 2)) * gv (1 / 2)
    have : (df (2*k+2):ℝ)*gv (1/2) ≠ 0 := by rw [← t]; /-> ⊢ 4 * π * Tl (1 / 2) 0 (2 * k + 2) ≠ 0 -/ positivity
    rw [df_odd (2*k+3) (by omega), Nat.cast_zero, add_zero, eq_div_iff (left_ne_zero_of_mul this)]
    --> ⊢ sP p * ↑(df (2 * k + 2)) = (Gs 0 1) p
    apply mul_right_cancel₀ (right_ne_zero_of_mul this); rw [e, t]; /-> ⊢ sP p * ↑(df (2 * k + 2)) * gv (1 / 2) = sP p * (↑(df (2 * k + 2)) * gv (1 / 2)) -/ ring
  --> k : ℕ;  h : IsHomogeneous p (2 * k + 1);  o : (2 * k + 1) % 2 = 1 → (Gs 0 1) p = 0
  --> e : (Gs 0 1) p * gv (1 / 2) = sP p * (4 * π * Tl (1 / 2) 0 (2 * k + 1 + 2))
  --> P : 0 < Tl (1 / 2) 0 (2 * k + 1 + 2)
  --> ⊢ sP p = (Gs 0 1) p / (↑(df (2 * k + 1 + 2)) + ↑(df (2 * k + 1 + 3)))
  · rw [o (by omega)] at e ⊢
    --> e : 0 * gv (1 / 2) = sP p * (4 * π * Tl (1 / 2) 0 (2 * k + 1 + 2))
    --> ⊢ sP p = 0 / (↑(df (2 * k + 1 + 2)) + ↑(df (2 * k + 1 + 3)))
    rw [zero_div]; /-> ⊢ sP p = 0 -/ exact (mul_eq_zero.1 (e.symm.trans (zero_mul _))).resolve_right (by positivity)
def dot (x y : Space) : ℝ := ∑ i, x i*y i
def lin (x : Space) : Po := ∑ i, C (x i)*X i
lemma ev_lin (x y) : ev y (lin x) = dot x y := by simp [lin, dot]
lemma lin_d (x i) (k : ℕ) : pderiv i (lin x^k) = C (k*x i)*lin x^(k-1) := by
  have : pderiv i (lin x) = C (x i) := by simp [lin, pderiv_X, Pi.single_apply]
  simp [this]; ring
def gf : ℕ → ℕ → ℕ
  | 0, k => df k
  | l+1, k => k*gf l (k-1)
lemma gf_odd (l k) (h : (k+l)%2=1) : gf l k = 0 := by
  induction l generalizing k with
  --> h : (k + 0) % 2 = 1  ⊢ gf 0 k = 0
  | zero => exact df_odd k h
  --> ih : ∀ (k : ℕ), (k + l) % 2 = 1 → gf l k = 0;  h : (k + (l + 1)) % 2 = 1  ⊢ gf (l + 1) k = 0
  | succ l ih => rcases k with _ | k; simp [gf]; /-> h : (k + 1 + (l + 1)) % 2 = 1  ⊢ gf (l + 1) (k + 1) = 0 -/ simp [gf, ih k (by omega)]
lemma Gs_lin (x : Sp) (k : ℕ) : Gs 0 1 (lin x^k) = df k := by
  have s (k : ℕ) : Gs 0 1 (lin x^(k+1)) = k*Gs 0 1 (lin x^(k-1)) := by
    rw [pow_succ']; nth_rw 1 [lin]
    --> ⊢ (Gs 0 1) ((∑ i, C ((↑x).ofLp i) * X i) * lin ↑x ^ k) = ↑k * (Gs 0 1) (lin ↑x ^ (k - 1))
    simp only [sum_mul, map_sum, mul_assoc, Gs_Cm, Gs_X, lin_d]
    --> ⊢ ∑ x_1, (↑x).ofLp x_1 * (WithLp.ofLp 0 x_1 * (Gs 0 1) (lin ↑x ^ k) + 1 * (↑k * ((↑x).ofLp x_1 * (Gs 0 1) (lin ↑x ^ (k - 1))))) = ↑k * (Gs 0 1) (lin ↑x ^ (k - 1))
    simp only [Fin.sum_univ_three, PiLp.zero_apply]
    --> ⊢ (↑x).ofLp 0 * (0 * (Gs 0 1) (lin ↑x ^ k) + 1 * (↑k * ((↑x).ofLp 0 * (Gs 0 1) (lin ↑x ^ (k - 1))))) + (↑x).ofLp 1 * (0 * (Gs 0 1) (lin ↑x ^ k) + 1 * (↑k * ((↑x).ofLp 1 * (Gs 0 1) (lin ↑x ^ (k - 1))))) + (↑x).ofLp 2 * (0 * (Gs 0 1) (lin ↑x ^ k) + 1 * (↑k * ((↑x).ofLp 2 * (Gs 0 1) (lin ↑x ^ (k - 1))))) = ↑k * (Gs 0 1) (lin ↑x ^ (k - 1))
    linear_combination k*Gs 0 1 (lin x^(k-1))*sp1 x
  induction k using Nat.twoStepInduction with
  --> ⊢ (Gs 0 1) (lin ↑x ^ 0) = ↑(df 0)
  | zero => simpa [df] using Gs_C 0 1 1
  --> ⊢ (Gs 0 1) (lin ↑x ^ 1) = ↑(df 1)
  | one => rw [s]; /-> ⊢ ↑0 * (Gs 0 1) (lin ↑x ^ (0 - 1)) = ↑(df 1) -/ simp [df]
  --> a : (Gs 0 1) (lin ↑x ^ k) = ↑(df k);  a✝ : (Gs 0 1) (lin ↑x ^ (k + 1)) = ↑(df (k + 1))
  --> ⊢ (Gs 0 1) (lin ↑x ^ (k + 2)) = ↑(df (k + 2))
  | more k a _ => rw [s]; /-> ⊢ ↑(k + 1) * (Gs 0 1) (lin ↑x ^ (k + 1 - 1)) = ↑(df (k + 2)) -/ simp [df, a]
lemma Harm.gfh {l p} (h : Harm l p) (x : Sp) (k : ℕ) : Gs 0 1 (lin x^k*p) = gf l k*ev x p := by
  induction l generalizing p k with
  --> h : Harm 0 p  ⊢ (Gs 0 1) (lin ↑x ^ k * p) = ↑(gf 0 k) * (ev ↑x) p
  | zero => obtain ⟨c, rfl⟩ := hom0 h.h; rw [mul_comm, Gs_Cm, Gs_lin]; /-> c : ℝ;  h : Harm 0 (C c)  ⊢ c * ↑(df k) = ↑(gf 0 k) * (ev ↑x) (C c) -/ simp [gf, mul_comm]
  | succ l ih =>
    --> ih : ∀ {p : Po}, Harm l p → ∀ (k : ℕ), (Gs 0 1) (lin ↑x ^ k * p) = ↑(gf l k) * (ev ↑x) p
    --> h : Harm (l + 1) p  ⊢ (Gs 0 1) (lin ↑x ^ k * p) = ↑(gf (l + 1) k) * (ev ↑x) p
    have := congrArg (fun q => Gs 0 1 (lin x^k*q)) h.h.sum_X_mul_pderiv
    --> this : (Gs 0 1) (lin ↑x ^ k * ∑ i, X i * (pderiv i) p) = (Gs 0 1) (lin ↑x ^ k * (l + 1) • p)
    simp only [mul_sum, mul_left_comm _ (X _), map_sum, Gs_X, pderiv_mul, lin_d, map_add, mul_assoc, Gs_Cm, ih (h.d _), mul_smul_comm, map_nsmul, PiLp.zero_apply, zero_mul, zero_add, one_mul, sum_add_distrib] at this
    --> this : ∑ x_1, ↑k * ((↑x).ofLp x_1 * (↑(gf l (k - 1)) * (ev ↑x) ((pderiv x_1) p))) + ∑ x_1, (Gs 0 1) (lin ↑x ^ k * (pderiv x_1) ((pderiv x_1) p)) = (l + 1) • (Gs 0 1) (lin ↑x ^ k * p)
    rw [← map_sum, ← mul_sum _ _ (lin x^k), h.l] at this
    --> this : … + (Gs 0 1) (lin ↑x ^ k * 0) = (l + 1) • (Gs 0 1) (lin ↑x ^ k * p)
    have e := euler h.h x
    --> e : ∑ i, (↑x).ofLp i * (ev ↑x) ((pderiv i) p) = ↑(l + 1) * (ev ↑x) p
    simp only [Fin.sum_univ_three, mul_zero, map_zero, nsmul_eq_mul] at this e
    --> this : ↑k * ((↑x).ofLp 0 * (↑(gf l (k - 1)) * (ev ↑x) ((pderiv 0) p))) + ↑k * ((↑x).ofLp 1 * (↑(gf l (k - 1)) * (ev ↑x) ((pderiv 1) p))) + ↑k * ((↑x).ofLp 2 * (↑(gf l (k - 1)) * (ev ↑x) ((pderiv 2) p))) + 0 = ↑(l + 1) * (Gs 0 1) (lin ↑x ^ k * p)
    --> e : (↑x).ofLp 0 * (ev ↑x) ((pderiv 0) p) + (↑x).ofLp 1 * (ev ↑x) ((pderiv 1) p) + (↑x).ofLp 2 * (ev ↑x) ((pderiv 2) p) = ↑(l + 1) * (ev ↑x) p
    apply mul_left_cancel₀ (a := ((l+1:ℕ):ℝ)) (by positivity)
    --> ⊢ ↑(l + 1) * (Gs 0 1) (lin ↑x ^ k * p) = ↑(l + 1) * (↑(gf (l + 1) k) * (ev ↑x) p)
    rw [gf, Nat.cast_mul]; /-> ⊢ ↑(l + 1) * (Gs 0 1) (lin ↑x ^ k * p) = ↑(l + 1) * (↑k * ↑(gf l (k - 1)) * (ev ↑x) p) -/ linear_combination k*gf l (k-1)*e - this
def lam (l k : ℕ) : ℚ := gf l k/(df (k+l+2)+df (k+l+3))
lemma Harm.fh {l p} (h : Harm l p) (x : Sp) (k : ℕ) : HI sm (fun w : Sp => dot x w^k*ev w p) (lam l k*ev x p) := by
  have L : (lin x).IsHomogeneous 1 := IsHomogeneous.sum _ _ _ fun i _ => isHomogeneous_C_mul_X _ _
  refine (hsP (lin x^k*p)).c (by simp [ev_lin]) ?_
  --> ⊢ ↑(lam l k) * (ev ↑x) p = sP (lin ↑x ^ k * p)
  rw [sP_Gs ((L.pow k).mul h.h) (fun o => by rw [h.gfh, gf_odd l k (by omega)]; simp), h.gfh]
  --> ⊢ ↑(lam l k) * (ev ↑x) p = ↑(gf l k) * (ev ↑x) p / (↑(df (1 * k + l + 2)) + ↑(df (1 * k + l + 3)))
  simp only [lam, one_mul]; push_cast; /-> ⊢ ↑(gf l k) / (↑(df (k + l + 2)) + ↑(df (k + l + 3))) * (ev ↑x) p = ↑(gf l k) * (ev ↑x) p / (↑(df (k + l + 2)) + ↑(df (k + l + 3))) -/ ring
def pc (l k : ℕ) : ℚ := if (l+k)%2=0 then (2*l+1)*(-1)^((l-k)/2)*l.choose ((l-k)/2)*((l+k).factorial/(l.factorial*k.factorial))/2^l else 0
def lam3 (a b c : ℕ) : ℚ := ∑ k ∈ range (a+1), ∑ j ∈ range (b+1), pc a k*pc b j*lam c (k+j)
lemma pc_ok : ∀ l < 17, ∑ k ∈ range (l+1), pc l k*lam l k = 1 ∧ lam3 l l 0 = 2*l+1 ∧ ∑ k ∈ range (l+1), pc l k = 2*l+1 := by decide +kernel
def KK (l : ℕ) (t : ℝ) : ℝ := ∑ k ∈ range (l+1), pc l k*t^k
lemma Harm.fh3 {l p} (h : Harm l p) (x : Sp) (a b : ℕ) : HI sm (fun w : Sp => KK a (dot x w)*KK b (dot x w)*ev w p) (lam3 a b l*ev x p) := by
  refine (HI.sum (range (a+1)) fun k _ => HI.sum (range (b+1)) fun j _ => (h.fh x (k+j)).mul (pc a k*pc b j)).c (fun w => ?_) ?_
  --> w : ↑Sp
  --> ⊢ … = ∑ i ∈ range (a + 1), ∑ i_1 ∈ range (b + 1), ↑(pc a i) * ↑(pc b i_1) * (dot ↑x ↑w ^ (i + i_1) * (ev ↑w) p)
  · rw [KK, KK, sum_mul_sum]; simp only [sum_mul]; /-> ⊢ ∑ x_1 ∈ range (a + 1), ∑ i ∈ range (b + 1), ↑(pc a x_1) * dot ↑x ↑w ^ x_1 * (↑(pc b i) * dot ↑x ↑w ^ i) * (ev ↑w) p = … -/ scr
  --> ⊢ ↑(lam3 a b l) * (ev ↑x) p = ∑ i ∈ range (a + 1), ∑ i_1 ∈ range (b + 1), ↑(pc a i) * ↑(pc b i_1) * (↑(lam l (i + i_1)) * (ev ↑x) p)
  · simp only [lam3]; push_cast; simp only [sum_mul]; /-> ⊢ ∑ x_1 ∈ range (a + 1), ∑ i ∈ range (b + 1), ↑(pc a x_1) * ↑(pc b i) * ↑(lam l (x_1 + i)) * (ev ↑x) p = … -/ scr
abbrev ms (l : ℕ) := range (2*l+1)
structure HS where
  Y : ℕ → ℕ → Po
  h : ∀ l < 17, ∀ m ∈ ms l, Harm l (Y l m)
  o : ∀ l < 17, ∀ m ∈ ms l, ∀ k < 17, ∀ n ∈ ms k, sP (Y l m*Y k n) = if l=k ∧ m=n then 1 else 0
namespace HS
variable (H : HS)
def y (l m : ℕ) (w : Sp) : ℝ := ev w (H.Y l m)
@[fun_prop] lemma y_c (l m) : Continuous (H.y l m) := (ev_c _).comp continuous_subtype_val
def ix (L : ℕ) : Finset (Σ _ : ℕ, ℕ) := (range L).sigma ms
lemma oi {l m k n} (a : l<17) (b : m ∈ ms l) (c : k<17) (d : n ∈ ms k) :
    HI sm (fun w => H.y l m w*H.y k n w) (if l=k ∧ m=n then 1 else 0) :=
  (hsP _).c (by simp [y]) (H.o l a m b k c n d).symm
lemma ox {L} (h : L ≤ 17) : ∀ a ∈ ix L, ∀ b ∈ ix L, HI sm (fun w => H.y a.1 a.2 w*H.y b.1 b.2 w) (if a=b then 1 else 0) := by
  rintro ⟨l, m⟩ a ⟨k, n⟩ b
  --> l m : ℕ;  a : ⟨l, m⟩ ∈ ix L;  k n : ℕ;  b : ⟨k, n⟩ ∈ ix L
  --> ⊢ HI sm (fun w => H.y ⟨l, m⟩.fst ⟨l, m⟩.snd w * H.y ⟨k, n⟩.fst ⟨k, n⟩.snd w) (if ⟨l, m⟩ = ⟨k, n⟩ then 1 else 0)
  rw [ix, mem_sigma] at a b
  --> a : ⟨l, m⟩.fst ∈ range L ∧ ⟨l, m⟩.snd ∈ ms ⟨l, m⟩.fst
  --> b : ⟨k, n⟩.fst ∈ range L ∧ ⟨k, n⟩.snd ∈ ms ⟨k, n⟩.fst
  simpa using H.oi ((mr a.1).trans_le h) a.2 ((mr b.1).trans_le h) b.2
end HS
lemma parsev {ι} [DecidableEq ι] {s : Finset ι} {y : ι → Sp → ℝ} (o : ∀ a ∈ s, ∀ b ∈ s, HI sm (fun w => y a w*y b w) (if a=b then 1 else 0)) (c : ι → ℝ) :
    HI sm (fun w => (∑ a ∈ s, c a*y a w)^2) (∑ a ∈ s, c a^2) := by
  refine (HI.sum s fun a ha => HI.sum s fun b hb => (o a ha b hb).mul (c a*c b)).c (fun w => ?_) ?_
  --> w : ↑Sp  ⊢ (∑ a ∈ s, c a * y a w) ^ 2 = ∑ i ∈ s, ∑ i_1 ∈ s, c i * c i_1 * (y i w * y i_1 w)
  · rw [sq, sum_mul_sum]; /-> ⊢ ∑ i ∈ s, ∑ j ∈ s, c i * y i w * (c j * y j w) = ∑ i ∈ s, ∑ i_1 ∈ s, c i * c i_1 * (y i w * y i_1 w) -/ scr
  --> ⊢ ∑ a ∈ s, c a ^ 2 = ∑ i ∈ s, ∑ i_1 ∈ s, c i * c i_1 * if i = i_1 then 1 else 0
  · sc a ha; /-> a : ι;  ha : a ∈ s  ⊢ c a ^ 2 = ∑ i ∈ s, c a * c i * if a = i then 1 else 0 -/ simp [ha, sq]
lemma bessel {ι} [DecidableEq ι] {s : Finset ι} {y : ι → Sp → ℝ} (o : ∀ a ∈ s, ∀ b ∈ s, HI sm (fun w => y a w*y b w) (if a=b then 1 else 0)) {c : ι → ℝ}
    {f : Sp → ℝ} {A} (h : HI sm (fun w => f w^2) A) (k : ∀ a ∈ s, HI sm (fun w => y a w*f w) (c a)) :
    HI sm (fun w => (f w-∑ a ∈ s, c a*y a w)^2) (A-∑ a ∈ s, c a^2) := by
  refine ((h.add (parsev o c)).sub ((HI.sum s fun a ha => (k a ha).mul (c a)).mul 2)).c (fun w => ?_) ?_
  --> w : ↑Sp
  --> ⊢ (f w - ∑ a ∈ s, c a * y a w) ^ 2 = f w ^ 2 + (∑ a ∈ s, c a * y a w) ^ 2 - 2 * ∑ i ∈ s, c i * (y i w * f w)
  · simp only [← mul_assoc, ← sum_mul]; /-> ⊢ (f w - ∑ a ∈ s, c a * y a w) ^ 2 = f w ^ 2 + (∑ a ∈ s, c a * y a w) ^ 2 - (2 * ∑ i ∈ s, c i * y i w) * f w -/ ring
  --> ⊢ A - ∑ a ∈ s, c a ^ 2 = A + ∑ a ∈ s, c a ^ 2 - 2 * ∑ i ∈ s, c i * c i
  · simp only [← sq]; /-> ⊢ A - ∑ a ∈ s, c a ^ 2 = A + ∑ a ∈ s, c a ^ 2 - 2 * ∑ a ∈ s, c a ^ 2 -/ ring
lemma HS.add (H : HS) {l} (h : l<17) (x w : Sp) : KK l (dot x w) = ∑ m ∈ ms l, H.y l m x*H.y l m w := by
  obtain ⟨p1, p2, p3⟩ := pc_ok l h
  --> p1 : ∑ k ∈ range (l + 1), pc l k * lam l k = 1;  p2 : lam3 l l 0 = 2 * ↑l + 1
  --> p3 : ∑ k ∈ range (l + 1), pc l k = 2 * ↑l + 1
  have one : Harm 0 1 := ⟨isHomogeneous_one _ _, by simp⟩
  have B (x : Sp) := bessel (s := ms l) (y := H.y l) (fun a ha b hb => by simpa using H.oi h ha h hb)
    (f := fun w => KK l (dot x w)) (A := 2*l+1) (c := fun m => H.y l m x) ((one.fh3 x l l).c (by simp [sq]) (by simp [p2]))
    (fun m hm => (HI.sum (range (l+1)) fun k _ => ((H.h l h m hm).fh x k).mul (pc l k)).c (fun w => by simp only [KK, mul_sum, HS.y]; /-> m : ℕ;  hm : m ∈ ms l  ⊢ ∑ i ∈ range (l + 1), (ev ↑w) (H.Y l m) * (↑(pc l i) * dot ↑x ↑w ^ i) = ∑ i ∈ range (l + 1), ↑(pc l i) * (dot ↑x ↑w ^ i * (ev ↑w) (H.Y l m)) -/ scr)
      (by simp only [← mul_assoc, ← sum_mul, ← Rat.cast_mul, ← Rat.cast_sum, p1]; /-> m : ℕ;  hm : m ∈ ms l  ⊢ H.y l m x = ↑1 * (ev ↑x) (H.Y l m) -/ simp [HS.y]))
  --> B : ∀ (x : ↑Sp), HI sm (fun w => (KK l (dot ↑x ↑w) - ∑ a ∈ ms l, H.y l a x * H.y l a w) ^ 2) (2 * ↑l + 1 - ∑ a ∈ ms l, H.y l a x ^ 2)
  have : sm.IsOpenPosMeasure := Measure.isOpenPosMeasure_smul _ (by simp [pi_pos])
  have Z {f : Sp → ℝ} (k : HI sm f 0) (c : Continuous f) (n : ∀ x, 0 ≤ f x) (x) : f x = 0 :=
    congrFun ((c.ae_eq_iff_eq sm continuous_const).1 ((integral_eq_zero_iff_of_nonneg n k.i).1 k.e)) x
  have e := Z (f := fun x => 2*l+1-∑ m ∈ ms l, H.y l m x^2) ((((one.fh x 0).mul (2*l+1)).sub (HI.sum (ms l) fun m hm => H.oi h hm h hm)).c (by simp [sq]) (by simp [lam, gf, df]))
    (by fun_prop) (fun x => (B x).nn fun _ => sq_nonneg _) x
  --> e : 2 * ↑l + 1 - ∑ m ∈ ms l, H.y l m x ^ 2 = 0
  have := Z ((B x).c (fun _ => rfl) e.symm) (by unfold KK dot; fun_prop) (fun _ => sq_nonneg _) w
  --> this : (KK l (dot ↑x ↑w) - ∑ a ∈ ms l, H.y l a x * H.y l a w) ^ 2 = 0
  simpa [sub_eq_zero] using this
lemma HS.diag (H : HS) {l} (h : l<17) (x : Sp) : ∑ m ∈ ms l, H.y l m x*H.y l m x = 2*l+1 := by
  have : dot x x = 1 := by simpa [dot, Fin.sum_univ_three, sq] using sp1 x
  rw [← H.add h, this]; simp only [KK, one_pow, mul_one]; /-> ⊢ ∑ x ∈ range (l + 1), ↑(pc l x) = 2 * ↑l + 1 -/ exact_mod_cast (pc_ok l h).2.2
namespace HS
variable (H : HS)
def G (a m b n c k : ℕ) : ℝ := ∫ w, H.y a m w*H.y b n w*H.y c k w ∂sm
lemma hG (a m b n c k) : HI sm (fun w => H.y a m w*H.y b n w*H.y c k w) (H.G a m b n c k) := hs (by fun_prop)
lemma G12 (a m b n c k) : H.G a m b n c k = H.G b n a m c k := by simp only [G, mul_comm (H.y a m _)]
lemma G23 (a m b n c k) : H.G a m b n c k = H.G a m c k b n := by unfold G; congr 1; ext w; /-> w : ↑Sp  ⊢ H.y a m w * H.y b n w * H.y c k w = H.y a m w * H.y c k w * H.y b n w -/ ring
def Om (a b c : ℕ) : ℝ := ∑ k ∈ ms c, ∑ m ∈ ms a, ∑ n ∈ ms b, H.G a m b n c k*H.G a m b n c k
lemma Om12 (a b c) : H.Om a b c = H.Om b a c := by unfold Om; sc k hk; rw [sum_comm]; sc n hn; sc m hm; /-> k : ℕ;  hk : k ∈ ms c;  n : ℕ;  hn : n ∈ ms b;  m : ℕ;  hm : m ∈ ms a  ⊢ H.G a m b n c k * H.G a m b n c k = H.G b n a m c k * H.G b n a m c k -/ rw [G12]
lemma Om23 (a b c) : H.Om a b c = H.Om a c b := by
  unfold Om; rw [sum_comm, sum_comm (s := ms b)]; sc m hm; rw [sum_comm]; sc n hn; sc k hk; /-> m : ℕ;  hm : m ∈ ms a;  n : ℕ;  hn : n ∈ ms b;  k : ℕ;  hk : k ∈ ms c  ⊢ H.G a m b n c k * H.G a m b n c k = H.G a m c k b n * H.G a m c k b n -/ rw [G23]
variable {a b c k j : ℕ} (ha : a<17) (hb : b<17) (hc : c<17)
include ha hb hc
lemma GY0 (hk : k ∈ ms c) (x) : ∑ m ∈ ms a, ∑ n ∈ ms b, H.G a m b n c k*(H.y a m x*H.y b n x) = lam3 a b c*H.y c k x := by
  refine Eq.trans (Eq.symm (HI.e ?_)) ((H.h c hc k hk).fh3 x a b).e
  --> ⊢ HI sm (fun x_1 => KK a (dot ↑x ↑x_1) * KK b (dot ↑x ↑x_1) * (ev ↑x_1) (H.Y c k)) (∑ m ∈ ms a, …)
  refine (HI.sum (ms a) fun m _ => HI.sum (ms b) fun n _ => (H.hG a m b n c k).mul (H.y a m x*H.y b n x)).c (fun w => ?_) (by scr)
  --> w : ↑Sp
  --> ⊢ KK a (dot ↑x ↑w) * KK b (dot ↑x ↑w) * (ev ↑w) (H.Y c k) = ∑ i ∈ ms a, ∑ i_1 ∈ ms b, H.y a i x * H.y b i_1 x * (H.y a i w * H.y b i_1 w * H.y c k w)
  rw [H.add ha, H.add hb, sum_mul_sum]; simp only [sum_mul, y]; /-> ⊢ ∑ x_1 ∈ ms a, ∑ i ∈ ms b, (ev ↑x) (H.Y a x_1) * (ev ↑w) (H.Y a x_1) * ((ev ↑x) (H.Y b i) * (ev ↑w) (H.Y b i)) * (ev ↑w) (H.Y c k) = ∑ i ∈ ms a, ∑ i_1 ∈ ms b, (ev ↑x) (H.Y a i) * (ev ↑x) (H.Y b i_1) * ((ev ↑w) (H.Y a i) * (ev ↑w) (H.Y b i_1) * (ev ↑w) (H.Y c k)) -/ scr
lemma GG0 (hk : k ∈ ms c) (hj : j ∈ ms c) : ∑ m ∈ ms a, ∑ n ∈ ms b, H.G a m b n c k*H.G a m b n c j = if k=j then (lam3 a b c:ℝ) else 0 := by
  rw [← (HI.sum (ms a) fun m _ => HI.sum (ms b) fun n _ => (H.hG a m b n c j).mul (H.G a m b n c k)).e]
  --> ⊢ ∫ (x : ↑Sp), ∑ i ∈ ms a, ∑ i_1 ∈ ms b, H.G a i b i_1 c k * (H.y a i x * H.y b i_1 x * H.y c j x) ∂sm = if k = j then ↑(lam3 a b c) else 0
  refine (((H.oi hc hk hc hj).mul (lam3 a b c)).c (fun w => ?_) (by simp)).e
  --> w : ↑Sp
  --> ⊢ ∑ i ∈ ms a, ∑ i_1 ∈ ms b, H.G a i b i_1 c k * (H.y a i w * H.y b i_1 w * H.y c j w) = ↑(lam3 a b c) * (H.y c k w * H.y c j w)
  rw [← mul_assoc, ← H.GY0 ha hb hc hk]; simp only [sum_mul]; /-> ⊢ … = ∑ x ∈ ms a, ∑ i ∈ ms b, H.G a x b i c k * (H.y a x w * H.y b i w) * H.y c j w -/ scr
lemma Om_eq : H.Om a b c = (2*c+1)*lam3 a b c := by
  rw [Om, sum_congr rfl fun k hk => H.GG0 ha hb hc hk hk]; /-> ⊢ (∑ k ∈ ms c, if k = k then ↑(lam3 a b c) else 0) = (2 * ↑c + 1) * ↑(lam3 a b c) -/ simp
lemma GY (hk : k ∈ ms c) (x) : ∑ m ∈ ms a, ∑ n ∈ ms b, H.G a m b n c k*(H.y a m x*H.y b n x) = H.Om a b c/(2*c+1)*H.y c k x := by
  rw [H.GY0 ha hb hc hk, H.Om_eq ha hb hc]; /-> ⊢ ↑(lam3 a b c) * H.y c k x = (2 * ↑c + 1) * ↑(lam3 a b c) / (2 * ↑c + 1) * H.y c k x -/ field_simp
lemma GG (hk : k ∈ ms c) (hj : j ∈ ms c) : ∑ m ∈ ms a, ∑ n ∈ ms b, H.G a m b n c k*H.G a m b n c j = if k=j then H.Om a b c/(2*c+1) else 0 := by
  rw [H.GG0 ha hb hc hk hj, H.Om_eq ha hb hc]; /-> ⊢ (if k = j then ↑(lam3 a b c) else 0) = if k = j then (2 * ↑c + 1) * ↑(lam3 a b c) / (2 * ↑c + 1) else 0 -/ field_simp
end HS
end
end
section
open MeasureTheory Finset Real
noncomputable section
open MvPolynomial
lemma sp_inv (e : Space ≃ₗᵢ[ℝ] Space) (f : Space → ℝ) (c : Continuous f) : ∫ w : Sp, f (e w) ∂sm = ∫ w : Sp, f w ∂sm := by
  have k (f : Space → ℝ) (c : Continuous f) : ∫ x : Space, f (‖x‖⁻¹ • x)*gs 1 0 x = 4*π*(∫ w : Sp, f w ∂sm)*Tl 1 0 2 := by
    obtain ⟨C, hC⟩ := (isCompact_closedBall (0:Space) 1).exists_bound_of_continuousOn c.continuousOn
    --> C : ℝ;  hC : ∀ x ∈ Metric.closedBall 0 1, ‖f x‖ ≤ C
    have i : Integrable fun x : Space => f (‖x‖⁻¹ • x)*gs 1 0 x :=
      (hi_gs one_pos 0).i.bdd_mul (c.measurable.comp (by fun_prop)).aestronglyMeasurable (.of_forall fun x => hC _ (by simp [norm_smul, inv_mul_le_one]))
    rw [← (HI.of i).polar.e, Tl, ← integral_const_mul (4*π*_)]
    --> ⊢ ∫ (x : ℝ), 4 * π * (x ^ 2 * ∫ (w : ↑Sp), f (‖x • ↑w‖⁻¹ • x • ↑w) * gs 1 0 (x • ↑w) ∂sm) ∂rm = ∫ (a : ℝ) in Set.Ioi 0, (4 * π * ∫ (w : ↑Sp), f ↑w ∂sm) * (a ^ 2 * rexp (-1 * a ^ 2))
    refine setIntegral_congr_fun measurableSet_Ioi fun r (h : 0<r) => ?_
    --> r : ℝ;  h : 0 < r
    --> ⊢ 4 * π * (r ^ 2 * ∫ (w : ↑Sp), f (‖r • ↑w‖⁻¹ • r • ↑w) * gs 1 0 (r • ↑w) ∂sm) = (4 * π * ∫ (w : ↑Sp), f ↑w ∂sm) * (r ^ 2 * rexp (-1 * r ^ 2))
    simp [gs, norm_smul, abs_of_pos h, h.ne', integral_mul_const]; /-> ⊢ 4 * π * (r ^ 2 * ((∫ (a : ↑Sp), f ↑a ∂sm) * rexp (-r ^ 2))) = (4 * π * ∫ (a : ↑Sp), f ↑a ∂sm) * (r ^ 2 * rexp (-r ^ 2)) -/ ring
  have := e.measurePreserving.integral_comp e.toHomeomorph.measurableEmbedding (fun x => f (‖x‖⁻¹ • x)*gs 1 0 x)
  --> this : ∫ (x : Space), f (‖e x‖⁻¹ • e x) * gs 1 0 (e x) ∂volume = ∫ (y : Space), f (‖y‖⁻¹ • y) * gs 1 0 y ∂volume
  have k2 := k (fun x => f (e x)) (by fun_prop)
  --> k2 : ∫ (x : Space), f (e (‖x‖⁻¹ • x)) * gs 1 0 x = (4 * π * ∫ (w : ↑Sp), f (e ↑w) ∂sm) * Tl 1 0 2
  rw [k f c] at this
  --> this : ∫ (x : Space), f (‖e x‖⁻¹ • e x) * gs 1 0 (e x) ∂volume = (4 * π * ∫ (w : ↑Sp), f ↑w ∂sm) * Tl 1 0 2
  simp only [gs, sub_zero, e.norm_map, map_smul] at this k2
  --> this : ∫ (x : Space), f (‖x‖⁻¹ • e x) * rexp (-1 * ‖x‖ ^ 2) ∂volume = (4 * π * ∫ (w : ↑Sp), f ↑w ∂sm) * Tl 1 0 2
  --> k2 : ∫ (x : Space), f (‖x‖⁻¹ • e x) * rexp (-1 * ‖x‖ ^ 2) = (4 * π * ∫ (w : ↑Sp), f (e ↑w) ∂sm) * Tl 1 0 2
  exact mul_left_cancel₀ (by positivity) (mul_right_cancel₀ (Tl_pos one_pos 2).ne' (k2.symm.trans this))
def rv (k : Fin 3) (x : Space) : Space := x k • ee (k+1) - x (k+1) • ee k
lemma sp_der {F G : ℝ → Sp → ℝ} (cF : ∀ t, Continuous (F t)) (cG : Continuous fun p : ℝ × Sp => G p.1 p.2)
    (d : ∀ t w, HasDerivAt (F · w) (G t w) t) (t) : HasDerivAt (fun t => ∫ w, F t w ∂sm) (∫ w, G t w ∂sm) t := by
  obtain ⟨C, hC⟩ := ((isCompact_closedBall t 1).prod isCompact_univ).exists_bound_of_continuousOn cG.continuousOn
  --> C : ℝ;  hC : ∀ x ∈ Metric.closedBall t 1 ×ˢ Set.univ, ‖G x.1 x.2‖ ≤ C
  exact (hasDerivAt_integral_of_dominated_loc_of_deriv_le (F' := G) (bound := fun _ => C) (Metric.closedBall_mem_nhds t one_pos)
    (.of_forall fun t => (cF t).aestronglyMeasurable) (hs (cF t)).i (cG.comp (Continuous.prodMk_right t)).aestronglyMeasurable
    (.of_forall fun w s h => hC (s, w) ⟨h, trivial⟩) (integrable_const _) (.of_forall fun w s _ => d s w)).2
lemma sp_ibp {f : Space → ℝ} (h : ContDiff ℝ 1 f) (k) : ∫ w : Sp, fderiv ℝ f w (rv k w) ∂sm = 0 := by
  have c := h.continuous
  --> c : Continuous f
  have c' := h.continuous_fderiv one_ne_zero
  --> c' : Continuous (fderiv ℝ f)
  let P (x : Space) := x k • ee k + x (k+1) • ee (k+1)
  let R (t : ℝ) (x : Space) := x + ((cos t-1) • P x + sin t • rv k x)
  have e (t) : ∫ w : Sp, f (R t w) ∂sm = ∫ w : Sp, f w ∂sm := by
    let L : Space →ₗᵢ[ℝ] Space := {
      toFun := R t
      map_add' := fun x y => by simp only [R, P, rv, PiLp.add_apply]; /-> x y : Space  ⊢ (long) -/ module
      map_smul' := fun a x => by simp only [R, P, rv, PiLp.smul_apply, smul_eq_mul, RingHom.id_apply]; /-> a : ℝ;  x : Space  ⊢ a • x + ((cos t - 1) • ((a * x.ofLp k) • ee k + (a * x.ofLp (k + 1)) • ee (k + 1)) + sin t • ((a * x.ofLp k) • ee (k + 1) - (a * x.ofLp (k + 1)) • ee k)) = a • (x + ((cos t - 1) • (x.ofLp k • ee k + x.ofLp (k + 1) • ee (k + 1)) + sin t • (x.ofLp k • ee (k + 1) - x.ofLp (k + 1) • ee k))) -/ module
      norm_map' := fun x => by
        --> x : Space  ⊢ ‖{ toFun := R t, map_add' := ⋯, map_smul' := ⋯ } x‖ = ‖x‖
        rw [← sq_eq_sq₀ (norm_nonneg _) (norm_nonneg _), nsq, nsq]
        --> ⊢ (… x).ofLp 0 ^ 2 + ({ toFun := R t, map_add' := ⋯, map_smul' := ⋯ } x).ofLp 1 ^ 2 + ({ toFun := R t, map_add' := ⋯, map_smul' := ⋯ } x).ofLp 2 ^ 2 = x.ofLp 0 ^ 2 + x.ofLp 1 ^ 2 + x.ofLp 2 ^ 2
        have := congrArg (· * (x k^2+x (k+1)^2)) (sin_sq_add_cos_sq t)
        --> this : (sin t ^ 2 + cos t ^ 2) * (x.ofLp k ^ 2 + x.ofLp (k + 1) ^ 2) = 1 * (x.ofLp k ^ 2 + x.ofLp (k + 1) ^ 2)
        fin_cases k <;> simp [R, P, rv, ee, -sin_sq_add_cos_sq] at this ⊢ <;> linarith }
    exact sp_inv (L.toLinearIsometryEquiv rfl) f c
  have := sp_der (F := fun t w => f (R t w)) (G := fun t w => fderiv ℝ f (R t w) ((-sin t) • P w + cos t • rv k w))
    (fun t => by simp only [R, P, rv]; fun_prop) (by simp only [R, P, rv]; /-> ⊢ Continuous fun p => (fderiv ℝ f (↑p.2 + ((cos p.1 - 1) • ((↑p.2).ofLp k • ee k + (↑p.2).ofLp (k + 1) • ee (k + 1)) + sin p.1 • ((↑p.2).ofLp k • ee (k + 1) - (↑p.2).ofLp (k + 1) • ee k)))) (-sin p.1 • ((↑p.2).ofLp k • ee k + (↑p.2).ofLp (k + 1) • ee (k + 1)) + cos p.1 • ((↑p.2).ofLp k • ee (k + 1) - (↑p.2).ofLp (k + 1) • ee k)) -/ fun_prop)
    (fun t w => (h.differentiable one_ne_zero _).hasFDerivAt.comp_hasDerivAt t
      (((((hasDerivAt_cos t).sub_const 1).smul_const _).fun_add ((hasDerivAt_sin t).smul_const _)).const_add _)) 0
  --> this : HasDerivAt (fun t => ∫ (w : ↑Sp), f (R t ↑w) ∂sm) (∫ (w : ↑Sp), (fderiv ℝ f (R 0 ↑w)) (-sin 0 • P ↑w + cos 0 • rv k ↑w) ∂sm) 0
  simp only [e] at this
  --> this : HasDerivAt (fun t => ∫ (w : ↑Sp), f ↑w ∂sm) … 0
  simpa [R] using this.unique (hasDerivAt_const _ _)
def LL (k : Fin 3) : Po →ₗ[ℝ] Po := (X k : Po) • (pderiv (k+1)).toLinearMap - (X (k+1) : Po) • (pderiv k).toLinearMap
lemma LL_eq (k p) : LL k p = X k*pderiv (k+1) p - X (k+1)*pderiv k p := rfl
def La : Po →ₗ[ℝ] Po := -∑ k, LL k ∘ₗ LL k
lemma LL_d (k p x) : fderiv ℝ (fun x => ev x p) x (rv k x) = ev x (LL k p) := by
  rw [rv, map_sub, map_smul, map_smul]; /-> ⊢ x.ofLp k • (fderiv ℝ (fun x => (ev x) p) x) (ee (k + 1)) - x.ofLp (k + 1) • (fderiv ℝ (fun x => (ev x) p) x) (ee k) = (ev x) ((LL k) p) -/ simp [ev_d, LL_eq, ee]
lemma La_hom {l} {p : Po} (h : p.IsHomogeneous l) (w : Sp) : ev w (La p) = l*(l+1)*ev w p - ev w (∑ i, pderiv i (pderiv i p)) := by
  have e (i) := congrArg (fun q => ev w (pderiv i q)) h.sum_X_mul_pderiv
  --> e : ∀ (i : Fin 3), (ev ↑w) ((pderiv i) (∑ i, X i * (pderiv i) p)) = (ev ↑w) ((pderiv i) (l • p))
  have a := e 0; have b := e 1; have c := e 2; have d := euler h w
  --> a : (ev ↑w) ((pderiv 0) (∑ i, X i * (pderiv i) p)) = (ev ↑w) ((pderiv 0) (l • p))
  --> b : (ev ↑w) ((pderiv 1) (∑ i, X i * (pderiv i) p)) = (ev ↑w) ((pderiv 1) (l • p))
  --> c : (ev ↑w) ((pderiv 2) (∑ i, X i * (pderiv i) p)) = (ev ↑w) ((pderiv 2) (l • p))
  --> d : ∑ i, (↑w).ofLp i * (ev ↑w) ((pderiv i) p) = ↑l * (ev ↑w) p
  simp [La, LL_eq, Fin.sum_univ_three, pderiv_X, pd_comm 1 0, pd_comm 2 0, pd_comm 2 1] at a b c d ⊢
  --> a : (↑w).ofLp 0 * (ev ↑w) ((pderiv 0) ((pderiv 0) p)) + (ev ↑w) ((pderiv 0) p) + (↑w).ofLp 1 * (ev ↑w) ((pderiv 0) ((pderiv 1) p)) + (↑w).ofLp 2 * (ev ↑w) ((pderiv 0) ((pderiv 2) p)) = ↑l * (ev ↑w) ((pderiv 0) p)
  --> b : (↑w).ofLp 0 * (ev ↑w) ((pderiv 0) ((pderiv 1) p)) + ((↑w).ofLp 1 * (ev ↑w) ((pderiv 1) ((pderiv 1) p)) + (ev ↑w) ((pderiv 1) p)) + (↑w).ofLp 2 * (ev ↑w) ((pderiv 1) ((pderiv 2) p)) = ↑l * (ev ↑w) ((pderiv 1) p)
  --> c : (↑w).ofLp 0 * (ev ↑w) ((pderiv 0) ((pderiv 2) p)) + (↑w).ofLp 1 * (ev ↑w) ((pderiv 1) ((pderiv 2) p)) + ((↑w).ofLp 2 * (ev ↑w) ((pderiv 2) ((pderiv 2) p)) + (ev ↑w) ((pderiv 2) p)) = ↑l * (ev ↑w) ((pderiv 2) p)
  --> d : (↑w).ofLp 0 * (ev ↑w) ((pderiv 0) p) + (↑w).ofLp 1 * (ev ↑w) ((pderiv 1) p) + (↑w).ofLp 2 * (ev ↑w) ((pderiv 2) p) = ↑l * (ev ↑w) p
  --> ⊢ (long)
  linear_combination w.1 0*a+w.1 1*b+w.1 2*c+(l+1)*d-(ev w (pderiv 0 (pderiv 0 p))+ev w (pderiv 1 (pderiv 1 p))+ev w (pderiv 2 (pderiv 2 p)))*sp1 w
def toC : Po →ₐ[ℝ] C(Sp, ℝ) := aeval fun i => ⟨fun w => w.1 i, by fun_prop⟩
@[simp] lemma toC_ap (p w) : toC p w = ev w p := by
  induction p using MvPolynomial.induction_on <;> simp_all [toC]
def WW (n : ℕ) : Submodule ℝ Po := .span ℝ ((fun d => monomial d 1) '' {d | d.degree < n})
instance (n) : FiniteDimensional ℝ (WW n) := .span_of_finite _ (((Finsupp.finite_of_degree_le n).subset fun _ (h : _ < n) => h.le).image _)
lemma WW_mono : Monotone WW := fun _ _ h => Submodule.span_mono (Set.image_mono fun _ k => lt_of_lt_of_le k h)
lemma WW_mem {p : Po} {n} (h : p.totalDegree < n) : p ∈ WW n := by
  rw [p.as_sum]; refine sum_mem fun d hd => ?_
  --> d : Fin 3 →₀ ℕ;  hd : d ∈ support p  ⊢ (monomial d) (coeff d p) ∈ WW n
  have := (WW n).smul_mem (coeff d p) (Submodule.subset_span ⟨d, (le_totalDegree hd).trans_lt h, rfl⟩)
  --> this : coeff d p • (fun d => (monomial d) 1) d ∈ WW n
  simpa [smul_monomial] using this
lemma WW_La {n p} (h : p ∈ WW (n+1)) : toC (La p) - (n*(n+1):ℝ) • toC p ∈ (WW n).map toC.toLinearMap := by
  suffices WW (n+1) ≤ ((WW n).map toC.toLinearMap).comap (toC.toLinearMap ∘ₗ La - (n*(n+1):ℝ) • toC.toLinearMap) from this h
  rw [WW, Submodule.span_le]; rintro _ ⟨d, hd, rfl⟩; rw [Set.mem_setOf_eq] at hd
  --> d : Fin 3 →₀ ℕ;  hd : Finsupp.degree d < n + 1
  --> ⊢ (fun d => (monomial d) 1) d ∈ ↑(Submodule.comap … …)
  have h := isHomogeneous_monomial (d := d) (1:ℝ) rfl
  --> h : ((monomial d) 1).IsHomogeneous (Finsupp.degree d)
  beta_reduce
  --> ⊢ (monomial d) 1 ∈ …
  generalize monomial d (1:ℝ) = q at h ⊢; generalize d.degree = l at h hd
  --> q : MvPolynomial (Fin 3) ℝ;  l : ℕ;  h : q.IsHomogeneous l;  hd : l < n + 1
  --> ⊢ q ∈ ↑(Submodule.comap (toC.toLinearMap ∘ₗ La - (↑n * (↑n + 1)) • toC.toLinearMap) (Submodule.map toC.toLinearMap (WW n)))
  refine ⟨(l*(l+1)-n*(n+1):ℝ) • q - ∑ i, pderiv i (pderiv i q), sub_mem ?_ (sum_mem fun i _ => ?_), ?_⟩
  --> ⊢ (↑l * (↑l + 1) - ↑n * (↑n + 1)) • q ∈ WW n
  · by_cases e : l=n; /-> e : l = n -/ simp [e]
    --> e : ¬l = n
    exact (WW n).smul_mem _ (WW_mem (h.totalDegree_le.trans_lt (by omega)))
  --> i : Fin 3;  x✝ : i ∈ univ  ⊢ (pderiv i) ((pderiv i) q) ∈ WW n
  · rcases l with _ | l
    --> h : q.IsHomogeneous 0;  hd : 0 < n + 1
    · obtain ⟨c, rfl⟩ := hom0 h; /-> c : ℝ;  h : (C c).IsHomogeneous 0  ⊢ (pderiv i) ((pderiv i) (C c)) ∈ WW n -/ simp
    --> h : q.IsHomogeneous (l + 1);  hd : l + 1 < n + 1
    · exact WW_mem (h.pderiv.pderiv.totalDegree_le.trans_lt (by omega))
  --> ⊢ toC.toLinearMap ((↑l * (↑l + 1) - ↑n * (↑n + 1)) • q - ∑ i, (pderiv i) ((pderiv i) q)) = … q
  · ext w; simp [La_hom h]; /-> w : ↑Sp  ⊢ (↑l * (↑l + 1) - ↑n * (↑n + 1)) * (ev ↑w) q - ∑ x, (ev ↑w) ((pderiv x) ((pderiv x) q)) = ↑l * (↑l + 1) * (ev ↑w) q - ∑ x, (ev ↑w) ((pderiv x) ((pderiv x) q)) - ↑n * (↑n + 1) * (ev ↑w) q -/ ring
lemma HS.low (H : HS) {p} (h : p ∈ WW 4) (M : Submodule ℝ C(Sp, ℝ)) (hM : ∀ l < 4, ∀ m ∈ ms l, toC (H.Y l m) ∈ M) : toC p ∈ M := by
  have K (x : Sp) (l) (h : l<4) : ∑ k ∈ range (l+1), (pc l k:ℝ) • toC (lin x)^k ∈ M := by
    convert M.sum_mem fun m hm => M.smul_mem (H.y l m x) (hM l h m hm) using 1
    --> ⊢ ∑ k ∈ range (l + 1), ↑(pc l k) • toC (lin ↑x) ^ k = ∑ i ∈ ms l, H.y l i x • toC (H.Y l i)
    ext w; /-> w : ↑Sp  ⊢ (∑ k ∈ range (l + 1), ↑(pc l k) • toC (lin ↑x) ^ k) w = (∑ i ∈ ms l, H.y l i x • toC (H.Y l i)) w -/ simpa [KK, ev_lin, HS.y] using H.add (l := l) (by omega) x w
  have P (x : Sp) (k) (h : k<4) : toC (lin x)^k ∈ M := by
    induction k using Nat.strong_induction_on with | _ k ih => ?_
    --> ih : ∀ m < k, m < 4 → toC (lin ↑x) ^ m ∈ M
    have := K x k h
    --> this : ∑ k_1 ∈ range (k + 1), ↑(pc k k_1) • toC (lin ↑x) ^ k_1 ∈ M
    rw [sum_range_succ, M.add_mem_iff_right (sum_mem fun j hj => M.smul_mem _ (ih j (mr hj) ((mr hj).trans h)))] at this
    --> this : ↑(pc k k) • toC (lin ↑x) ^ k ∈ M
    exact (M.smul_mem_iff (Rat.cast_ne_zero.2 ((by decide +kernel : ∀ k<4, pc k k ≠ 0) k h))).1 this
  have Q (x : Space) (k) (h : k<4) : toC (lin x)^k ∈ M := by
    obtain ⟨t, w, rfl⟩ : ∃ (t : ℝ) (w : Sp), x = t • w.1 := by
      by_cases e : x=0
      --> e : x = 0
      · exact ⟨0, ⟨ee 0, by simp [ee]⟩, by simp [e]⟩
      --> e : ¬x = 0
      · exact ⟨‖x‖, ⟨‖x‖⁻¹ • x, by simp [norm_smul, e]⟩, by simp [e]⟩
    --> ⊢ toC (lin (t • ↑w)) ^ k ∈ M
    convert M.smul_mem (t^k) (P w k h) using 1
    --> ⊢ toC (lin (t • ↑w)) ^ k = t ^ k • toC (lin ↑w) ^ k
    ext v; /-> v : ↑Sp  ⊢ (toC (lin (t • ↑w)) ^ k) v = (t ^ k • toC (lin ↑w) ^ k) v -/ simp [ev_lin, dot, mul_assoc, ← mul_sum, mul_pow]
  suffices WW 4 ≤ M.comap toC.toLinearMap from this h
  rw [WW, Submodule.span_le]; rintro _ ⟨d, hd, rfl⟩; rw [Set.mem_setOf_eq] at hd
  --> d : Fin 3 →₀ ℕ;  hd : Finsupp.degree d < 4
  --> ⊢ (fun d => (monomial d) 1) d ∈ ↑(Submodule.comap toC.toLinearMap M)
  obtain ⟨L, hl, e⟩ : ∃ L : List (Fin 3), L.length<4 ∧ monomial d (1:ℝ) = (L.map X).prod :=
    ⟨.replicate (d 0) 0 ++ .replicate (d 1) 1 ++ .replicate (d 2) 2, by simpa [Finsupp.degree_eq_sum, Fin.sum_univ_three, add_assoc] using hd,
      by simp [monomial_eq, Fin.prod_univ_three, mul_assoc]⟩
  show toC (monomial d 1) ∈ M
  rw [e]
  --> ⊢ toC (List.map X L).prod ∈ M
  match L, hl with
  --> x✝ : [].length < 4;  e : (monomial d) 1 = (List.map X []).prod  ⊢ toC (List.map X []).prod ∈ M
  | [], _ => simpa using Q 0 0
  --> a : Fin 3;  x✝ : [a].length < 4;  e : (monomial d) 1 = (List.map X [a]).prod
  --> ⊢ toC (List.map X [a]).prod ∈ M
  | [a], _ => convert Q (ee a) 1 (by omega) using 1; ext w; /-> w : ↑Sp  ⊢ (toC (List.map X [a]).prod) w = (toC (lin (ee a)) ^ 1) w -/ simp [ev_lin, dot, ee]
  | [a, b], _ =>
    --> a b : Fin 3;  x✝ : [a, b].length < 4;  e : (monomial d) 1 = (List.map X [a, b]).prod
    --> ⊢ toC (List.map X [a, b]).prod ∈ M
    have q x := Q x 2 (by omega)
    --> q : ∀ (x : Space), toC (lin x) ^ 2 ∈ M
    convert M.smul_mem (1/2) (sub_mem (sub_mem (q (ee a+ee b)) (q (ee a))) (q (ee b))) using 1
    --> ⊢ toC (List.map X [a, b]).prod = (1 / 2) • (toC (lin (ee a + ee b)) ^ 2 - toC (lin (ee a)) ^ 2 - toC (lin (ee b)) ^ 2)
    ext w; simp [ev_lin, dot, ee, add_mul, sum_add_distrib]; /-> w : ↑Sp  ⊢ (↑w).ofLp a * (↑w).ofLp b = 2⁻¹ * (((↑w).ofLp a + (↑w).ofLp b) ^ 2 - (↑w).ofLp a ^ 2 - (↑w).ofLp b ^ 2) -/ ring
  | [a, b, c], _ =>
    --> a b c : Fin 3;  x✝ : [a, b, c].length < 4;  e : (monomial d) 1 = (List.map X [a, b, c]).prod
    --> ⊢ toC (List.map X [a, b, c]).prod ∈ M
    have q x := Q x 3 (by omega)
    --> q : ∀ (x : Space), toC (lin x) ^ 3 ∈ M
    convert M.smul_mem (1/24) (sub_mem (add_mem (q (ee a+ee b+ee c)) (q (ee a-ee b-ee c))) (add_mem (q (ee a+ee b-ee c)) (q (ee a-ee b+ee c)))) using 1
    --> ⊢ toC (List.map X [a, b, c]).prod = (1 / 24) • (toC (lin (ee a + ee b + ee c)) ^ 3 + toC (lin (ee a - ee b - ee c)) ^ 3 - (toC (lin (ee a + ee b - ee c)) ^ 3 + toC (lin (ee a - ee b + ee c)) ^ 3))
    ext w; simp [ev_lin, dot, ee, add_mul, sub_mul, sum_add_distrib]; /-> w : ↑Sp  ⊢ (↑w).ofLp a * ((↑w).ofLp b * (↑w).ofLp c) = 24⁻¹ * (((↑w).ofLp a + (↑w).ofLp b + (↑w).ofLp c) ^ 3 + ((↑w).ofLp a - (↑w).ofLp b - (↑w).ofLp c) ^ 3 - (((↑w).ofLp a + (↑w).ofLp b - (↑w).ofLp c) ^ 3 + ((↑w).ofLp a - (↑w).ofLp b + (↑w).ofLp c) ^ 3)) -/ ring
  --> head✝³ head✝² head✝¹ head✝ : Fin 3;  h : (head✝³ :: head✝² :: head✝¹ :: head✝ :: tail✝).length < 4
  --> e : (monomial d) 1 = (List.map X (head✝³ :: head✝² :: head✝¹ :: head✝ :: tail✝)).prod
  --> ⊢ toC (List.map X (head✝³ :: head✝² :: head✝¹ :: head✝ :: tail✝)).prod ∈ M
  | _::_::_::_::_, h => simp at h; /-> h : tail✝.length + 1 + 1 + 1 + 1 < 4 -/ omega
open RealInnerProductSpace
def tl : C(Sp, ℝ) →L[ℝ] Lp ℝ 2 sm := ContinuousMap.toLp 2 sm ℝ
lemma tl_in (f g) : ⟪tl f, tl g⟫ = ∫ w, f w*g w ∂sm := by
  rw [tl, ContinuousMap.inner_toLp]; /-> ⊢ ∫ (x : ↑Sp), g x * (starRingEnd ℝ) (f x) ∂sm = ∫ (w : ↑Sp), f w * g w ∂sm -/ simp [mul_comm]
def io : Po →ₗ[ℝ] Lp ℝ 2 sm := tl.toLinearMap ∘ₗ toC.toLinearMap
lemma io_eq (p) : io p = tl (toC p) := rfl
lemma io_dense : DenseRange io := by
  refine (ContinuousMap.toLp_denseRange ℝ sm ℝ (p := 2) (by simp)).comp (f := toC) ?_ tl.continuous
  --> ⊢ DenseRange ⇑toC
  intro f
  --> f : C(↑Sp, ℝ)  ⊢ f ∈ closure (Set.range ⇑toC)
  refine ContinuousMap.continuousMap_mem_subalgebra_closure_of_separatesPoints toC.range (fun x y h => ?_) f
  --> x y : ↑Sp;  h : x ≠ y  ⊢ ∃ f ∈ (fun f => ⇑f) '' ↑toC.range, f x ≠ f y
  obtain ⟨i, hi⟩ : ∃ i, x.1 i ≠ y.1 i := by contrapose! h; ext i; /-> h : ∀ (i : Fin 3), (↑x).ofLp i = (↑y).ofLp i;  i : Fin 3  ⊢ (↑x).ofLp i = (↑y).ofLp i -/ exact h i
  exact ⟨_, ⟨toC (X i), ⟨_, rfl⟩, rfl⟩, by simpa⟩
lemma sp_ibp2 {f : Space → ℝ} (h : ContDiff ℝ 1 f) (k p) :
    ∫ w : Sp, ev w (LL k p)*f w ∂sm = -∫ w : Sp, ev w p*fderiv ℝ f w (rv k w) ∂sm := by
  have c := h.continuous
  --> c : Continuous f
  have c' := h.continuous_fderiv one_ne_zero
  --> c' : Continuous (fderiv ℝ f)
  have E (p) : Continuous fun w : Sp => ev w p := (ev_c p).comp continuous_subtype_val
  rw [eq_neg_iff_add_eq_zero, ← ((hs ((E _).fun_mul (by fun_prop))).add (hs ((E _).fun_mul (by unfold rv; fun_prop)))).e, ← sp_ibp ((ev_cd p).mul h) k]
  --> ⊢ ∫ (x : ↑Sp), (ev ↑x) ((LL k) p) * f ↑x + (ev ↑x) p * (fderiv ℝ f ↑x) (rv k ↑x) ∂sm = ∫ (w : ↑Sp), (fderiv ℝ (fun x => (ev x) p * f x) ↑w) (rv k ↑w) ∂sm
  congr 1; ext w
  --> w : ↑Sp  ⊢ (ev ↑w) ((LL k) p) * f ↑w + (ev ↑w) p * (fderiv ℝ f ↑w) (rv k ↑w) = …
  rw [fderiv_fun_mul ((ev_cd p).differentiable one_ne_zero _) (h.differentiable one_ne_zero _)]
  --> ⊢ … = ((ev ↑w) p • fderiv ℝ f ↑w + f ↑w • fderiv ℝ (fun x => (ev x) p) ↑w) (rv k ↑w)
  simp [LL_d]; /-> ⊢ … = (ev ↑w) p * (fderiv ℝ f ↑w) (rv k ↑w) + f ↑w * (ev ↑w) ((LL k) p) -/ ring
lemma La_in (p q) : ⟪io (La p), io q⟫ = ∑ k, ⟪io (LL k p), io (LL k q)⟫ := by
  simp only [La, LinearMap.neg_apply, LinearMap.sum_apply, map_neg, map_sum, inner_neg_left, sum_inner, ← sum_neg_distrib]
  --> ⊢ ∑ x, -⟪io ((LL x ∘ₗ LL x) p), io q⟫ = ∑ k, ⟪io ((LL k) p), io ((LL k) q)⟫
  sc k hk; simp only [io_eq, tl_in, toC_ap, LinearMap.comp_apply]
  --> k : Fin 3;  hk : k ∈ univ
  --> ⊢ -∫ (w : ↑Sp), (ev ↑w) ((LL k) ((LL k) p)) * (ev ↑w) q ∂sm = ∫ (w : ↑Sp), (ev ↑w) ((LL k) p) * (ev ↑w) ((LL k) q) ∂sm
  rw [sp_ibp2 (ev_cd q)]; /-> ⊢ - -∫ (w : ↑Sp), (ev ↑w) ((LL k) p) * (fderiv ℝ (fun x => (ev x) q) ↑w) (rv k ↑w) ∂sm = … -/ simp [LL_d]
lemma La_sym (p q) : ⟪io (La p), io q⟫ = ⟪io (La q), io p⟫ := by simp only [La_in]; sc k hk; /-> k : Fin 3;  hk : k ∈ univ  ⊢ ⟪io ((LL k) p), io ((LL k) q)⟫ = ⟪io ((LL k) q), io ((LL k) p)⟫ -/ exact real_inner_comm _ _
lemma La_top {n p g} (h : p ∈ WW (n+1)) (o : ∀ q ∈ WW n, ⟪io q, g⟫ = 0) : ⟪io (La p), g⟫ = n*(n+1)*⟪io p, g⟫ := by
  obtain ⟨q, hq, (e : toC q = _)⟩ := WW_La h
  --> q : Po;  hq : q ∈ ↑(WW n);  e : toC q = toC (La p) - (↑n * (↑n + 1)) • toC p
  have := o q hq
  --> this : ⟪io q, g⟫ = 0
  rwa [io_eq, e, map_sub, map_smul, inner_sub_left, real_inner_smul_left, sub_eq_zero] at this
lemma La_low {n p g} (h : p ∈ WW n) (o : ∀ q ∈ WW n, ⟪io q, g⟫ = 0) : ⟪io (La p), g⟫ = 0 := by
  rw [La_top (WW_mono n.le_succ h) o, o p h, mul_zero]
lemma poin0 (F : Lp ℝ 2 sm) (E : ℝ) (hE : ∀ p, 2*⟪io (La p), F⟫-⟪io (La p), io p⟫ ≤ E) {p} (hp : p ∈ WW 4)
    (o : ∀ q ∈ WW 4, ⟪io q, F-io p⟫ = 0) : ⟪io (La p), io p⟫+20*‖F-io p‖^2 ≤ E := by
  have A (n) (hn : 4 ≤ n) : ∃ s ∈ WW n, (∀ q ∈ WW n, ⟪io q, F-io s⟫ = 0) ∧ ⟪io (La p), io p⟫+20*‖F-io p‖^2 ≤ ⟪io (La s), io s⟫+20*‖F-io s‖^2 := by
    induction n, hn using Nat.le_induction with
    --> ⊢ ∃ s ∈ WW 4, (∀ q ∈ WW 4, ⟪io q, F - io s⟫ = 0) ∧ …
    | base => exact ⟨p, hp, o, le_rfl⟩
    | succ n hn ih =>
      --> ih : ∃ s ∈ WW n, (∀ q ∈ WW n, ⟪io q, F - io s⟫ = 0) ∧ ⟪io (La p), io p⟫ + 20 * ‖F - io p‖ ^ 2 ≤ ⟪io (La s), io s⟫ + 20 * ‖F - io s‖ ^ 2
      --> ⊢ ∃ s ∈ WW (n + 1), (∀ q ∈ WW (n + 1), ⟪io q, F - io s⟫ = 0) ∧ …
      obtain ⟨s, hs, os, le⟩ := ih
      --> s : Po;  hs : s ∈ WW n;  os : ∀ q ∈ WW n, ⟪io q, F - io s⟫ = 0
      --> le : ⟪io (La p), io p⟫ + 20 * ‖F - io p‖ ^ 2 ≤ ⟪io (La s), io s⟫ + 20 * ‖F - io s‖ ^ 2
      obtain ⟨_, ⟨t, ht, rfl⟩, ot⟩ := Submodule.HasOrthogonalProjection.exists_orthogonal (K := (WW (n+1)).map io) (F-io s)
      --> t : Po;  ht : t ∈ ↑(WW (n + 1));  ot : F - io s - io t ∈ (Submodule.map io (WW (n + 1)))ᗮ
      have o1 (q) (hq : q ∈ WW (n+1)) : ⟪io q, F-io s-io t⟫ = 0 := ot _ ⟨q, hq, rfl⟩
      have o2 (q) (hq : q ∈ WW n) : ⟪io q, io t⟫ = 0 := by
        have := o1 q (WW_mono n.le_succ hq); rw [inner_sub_right, os q hq] at this; /-> this : 0 - ⟪io q, io t⟫ = 0 -/ linarith
      refine ⟨s+t, add_mem (WW_mono n.le_succ hs) ht, by simpa only [map_add, ← sub_sub] using o1, le.trans ?_⟩
      --> ⊢ ⟪io (La s), io s⟫ + 20 * ‖F - io s‖ ^ 2 ≤ ⟪io (La (s + t)), io (s + t)⟫ + 20 * ‖F - io (s + t)‖ ^ 2
      have := norm_add_sq_real (io t) (F-io s-io t)
      --> this : ‖io t + (F - io s - io t)‖ ^ 2 = ‖io t‖ ^ 2 + 2 * ⟪io t, F - io s - io t⟫ + ‖F - io s - io t‖ ^ 2
      rw [o1 t ht, add_sub_cancel] at this
      --> this : ‖F - io s‖ ^ 2 = ‖io t‖ ^ 2 + 2 * 0 + ‖F - io s - io t‖ ^ 2
      simp only [map_add, inner_add_left, inner_add_right, ← sub_sub]
      --> ⊢ … ≤ ⟪io (La s), io s⟫ + ⟪io (La t), io s⟫ + (⟪io (La s), io t⟫ + ⟪io (La t), io t⟫) + 20 * ‖F - io s - io t‖ ^ 2
      rw [La_sym t s, La_low hs o2, La_top ht o2, this, real_inner_self_eq_norm_sq]
      --> ⊢ ⟪io (La s), io s⟫ + 20 * (‖io t‖ ^ 2 + 2 * 0 + ‖F - io s - io t‖ ^ 2) ≤ ⟪io (La s), io s⟫ + 0 + (0 + ↑n * (↑n + 1) * ‖io t‖ ^ 2) + 20 * ‖F - io s - io t‖ ^ 2
      have h4 : (4:ℝ) ≤ n := mod_cast hn
      have : (20:ℝ) ≤ n*(n+1) := by nlinarith only [h4]
      linarith [mul_le_mul_of_nonneg_right this (sq_nonneg ‖io t‖)]
  have B (q) : ⟪io (La p), io p⟫+20*‖F-io p‖^2 ≤ E+20*‖F-io q‖^2 := by
    obtain ⟨s, hs, os, le⟩ := A (q.totalDegree+4) (by omega)
    --> s : Po;  hs : s ∈ WW (totalDegree q + 4);  os : ∀ q_1 ∈ WW (totalDegree q + 4), ⟪io q_1, F - io s⟫ = 0
    --> le : ⟪io (La p), io p⟫ + 20 * ‖F - io p‖ ^ 2 ≤ ⟪io (La s), io s⟫ + 20 * ‖F - io s‖ ^ 2
    have a := La_low hs os
    --> a : ⟪io (La s), F - io s⟫ = 0
    have := norm_add_sq_real (io (s-q)) (F-io s)
    --> this : ‖io (s - q) + (F - io s)‖ ^ 2 = ‖io (s - q)‖ ^ 2 + 2 * ⟪io (s - q), F - io s⟫ + ‖F - io s‖ ^ 2
    rw [os _ (sub_mem hs (WW_mem (by omega))), map_sub, sub_add_sub_cancel'] at this
    --> this : ‖F - io q‖ ^ 2 = ‖io s - io q‖ ^ 2 + 2 * 0 + ‖F - io s‖ ^ 2
    rw [inner_sub_right] at a
    --> a : ⟪io (La s), F⟫ - ⟪io (La s), io s⟫ = 0
    linarith [hE s, sq_nonneg ‖io s-io q‖]
  simpa using io_dense.induction_on (p := fun g => ⟪io (La p), io p⟫+20*‖F-io p‖^2 ≤ E+20*‖F-g‖^2) F (isClosed_le (by fun_prop) (by fun_prop)) B
lemma HS.poin (H : HS) {f : Space → ℝ} (h : ContDiff ℝ 1 f) :
    ∑ a ∈ HS.ix 4, a.1*(a.1+1)*(∫ w, H.y a.1 a.2 w*f w ∂sm)^2+20*(∫ w : Sp, f w^2 ∂sm-∑ a ∈ HS.ix 4, (∫ w, H.y a.1 a.2 w*f w ∂sm)^2)
    ≤ ∑ k, ∫ w : Sp, fderiv ℝ f w (rv k w)^2 ∂sm := by
  have cf := h.continuous
  --> cf : Continuous f
  have c' := h.continuous_fderiv one_ne_zero
  --> c' : Continuous (fderiv ℝ f)
  let F : C(Sp, ℝ) := ⟨fun w => f w, by fun_prop⟩
  let c (a : Σ _ : ℕ, ℕ) := ∫ w, H.y a.1 a.2 w*f w ∂sm
  let p := ∑ a ∈ HS.ix 4, c a • H.Y a.1 a.2
  have m {a} (h : a ∈ HS.ix 4) : a.1<4 := mr (mem_sigma.1 h).1
  have hh {a} (h : a ∈ HS.ix 4) := (H.h a.1 ((m h).trans (by omega)) a.2 (mem_sigma.1 h).2).h
  --> hh : ∀ {a : (_ : ℕ) × ℕ}, a ∈ ix 4 → IsHomogeneous (H.Y a.fst a.snd) a.fst
  have ox := H.ox (L := 4) (by omega)
  --> ox : ∀ a ∈ ix 4, ∀ b ∈ ix 4, HI sm (fun w => H.y a.fst a.snd w * H.y b.fst b.snd w) (if a = b then 1 else 0)
  have yp {a} (h : a ∈ HS.ix 4) : ⟪io (H.Y a.1 a.2), io p⟫ = c a := by
    simp only [p, map_sum, map_smul, inner_sum, real_inner_smul_right]
    --> ⊢ ∑ x ∈ ix 4, c x * ⟪io (H.Y a.fst a.snd), io (H.Y x.fst x.snd)⟫ = c a
    trans ∑ b ∈ HS.ix 4, c b*if a=b then 1 else 0
    --> ⊢ ∑ x ∈ ix 4, c x * ⟪io (H.Y a.fst a.snd), io (H.Y x.fst x.snd)⟫ = ∑ b ∈ ix 4, c b * if a = b then 1 else 0
    · sc b hb; rw [← (ox a h b hb).e]; /-> b : (_ : ℕ) × ℕ;  hb : b ∈ ix 4  ⊢ c b * ⟪io (H.Y a.fst a.snd), io (H.Y b.fst b.snd)⟫ = c b * ∫ (x : ↑Sp), H.y a.fst a.snd x * H.y b.fst b.snd x ∂sm -/ simp [io_eq, tl_in, HS.y]
    --> ⊢ (∑ b ∈ ix 4, c b * if a = b then 1 else 0) = c a
    · simp [h]
  refine le_trans (le_of_eq ?_) (poin0 (tl F) _ (fun q => ?_) (p := p) (sum_mem fun a h => (WW 4).smul_mem _ (WW_mem ((hh h).totalDegree_le.trans_lt (m h)))) fun q hq => ?_)
  --> ⊢ … = ⟪io (La p), io p⟫ + 20 * ‖tl F - io p‖ ^ 2
  · congr 1
    --> ⊢ ∑ a ∈ ix 4, ↑a.fst * (↑a.fst + 1) * (∫ (w : ↑Sp), H.y a.fst a.snd w * f ↑w ∂sm) ^ 2 = ⟪io (La p), io p⟫
    · rw [show La p = _ from map_sum _ _ _, map_sum io (fun a => La (c a • H.Y a.1 a.2)), sum_inner]; sc a ha
      --> a : (_ : ℕ) × ℕ;  ha : a ∈ ix 4  ⊢ … = ⟪io (La (c a • H.Y a.fst a.snd)), io p⟫
      have : toC (La (H.Y a.1 a.2)) = (a.1*(a.1+1):ℝ) • toC (H.Y a.1 a.2) := by
        ext w; rw [toC_ap, La_hom (hh ha), (H.h a.1 ((m ha).trans (by omega)) a.2 (mem_sigma.1 ha).2).l]; /-> w : ↑Sp  ⊢ ↑a.fst * (↑a.fst + 1) * (ev ↑w) (H.Y a.fst a.snd) - (ev ↑w) 0 = ((↑a.fst * (↑a.fst + 1)) • toC (H.Y a.fst a.snd)) w -/ simp
      rw [map_smul, map_smul, io_eq (La _), this, map_smul, real_inner_smul_left, real_inner_smul_left, ← io_eq, yp ha]; simp only [c]; /-> ⊢ … = (∫ (w : ↑Sp), H.y a.fst a.snd w * f ↑w ∂sm) * (↑a.fst * (↑a.fst + 1) * ∫ (w : ↑Sp), H.y a.fst a.snd w * f ↑w ∂sm) -/ ring
    --> ⊢ … = 20 * ‖tl F - io p‖ ^ 2
    · rw [← (bessel ox (f := fun w => f w) (hs (by fun_prop)) (fun a _ => hs (by fun_prop))).e, ← real_inner_self_eq_norm_sq, io_eq, ← map_sub, tl_in]
      --> ⊢ 20 * ∫ (x : ↑Sp), (f ↑x - ∑ a ∈ ix 4, … * H.y a.fst a.snd x) ^ 2 ∂sm = 20 * ∫ (w : ↑Sp), (F - toC p) w * (F - toC p) w ∂sm
      simp [p, F, c, sq, HS.y]
  --> q : Po
  --> ⊢ 2 * ⟪io (La q), tl F⟫ - ⟪io (La q), io q⟫ ≤ ∑ k, ∫ (w : ↑Sp), (fderiv ℝ f ↑w) (rv k ↑w) ^ 2 ∂sm
  · rw [La_in]
    --> ⊢ 2 * ⟪io (La q), tl F⟫ - ∑ k, ⟪io ((LL k) q), io ((LL k) q)⟫ ≤ …
    simp only [La, LinearMap.neg_apply, LinearMap.sum_apply, map_neg, map_sum, inner_neg_left, sum_inner, ← sum_neg_distrib, mul_sum, ← sum_sub_distrib]
    --> ⊢ ∑ x, (2 * -⟪io ((LL x ∘ₗ LL x) q), tl F⟫ - ⟪io ((LL x) q), io ((LL x) q)⟫) ≤ …
    refine sum_le_sum fun k _ => ?_
    --> k : Fin 3;  x✝ : k ∈ univ  ⊢ 2 * -⟪io ((LL k ∘ₗ LL k) q), tl F⟫ - ⟪io ((LL k) q), io ((LL k) q)⟫ ≤ …
    let G : C(Sp, ℝ) := ⟨fun w => fderiv ℝ f w (rv k w), by unfold rv; /-> ⊢ Continuous fun w => (fderiv ℝ f ↑w) ((↑w).ofLp k • ee (k + 1) - (↑w).ofLp (k + 1) • ee k) -/ fun_prop⟩
    have := real_inner_self_nonneg (x := io (LL k q)-tl G)
    --> this : 0 ≤ ⟪io ((LL k) q) - tl G, io ((LL k) q) - tl G⟫
    rw [real_inner_sub_sub_self] at this
    --> this : 0 ≤ ⟪io ((LL k) q), io ((LL k) q)⟫ - 2 * ⟪io ((LL k) q), tl G⟫ + ⟪tl G, tl G⟫
    simp only [io_eq, tl_in, toC_ap, F, G, ContinuousMap.coe_mk, LinearMap.comp_apply, sp_ibp2 h, sq] at this ⊢
    --> this : 0 ≤ ∫ (w : ↑Sp), (ev ↑w) ((LL k) q) * (ev ↑w) ((LL k) q) ∂sm - 2 * ∫ (w : ↑Sp), (ev ↑w) ((LL k) q) * (fderiv ℝ f ↑w) (rv k ↑w) ∂sm + ∫ (w : ↑Sp), (fderiv ℝ f ↑w) (rv k ↑w) * (fderiv ℝ f ↑w) (rv k ↑w) ∂sm
    --> ⊢ 2 * - -∫ (w : ↑Sp), (ev ↑w) ((LL k) q) * (fderiv ℝ f ↑w) (rv k ↑w) ∂sm - ∫ (w : ↑Sp), (ev ↑w) ((LL k) q) * (ev ↑w) ((LL k) q) ∂sm ≤ ∫ (w : ↑Sp), (fderiv ℝ f ↑w) (rv k ↑w) * (fderiv ℝ f ↑w) (rv k ↑w) ∂sm
    linarith
  --> q : Po;  hq : q ∈ WW 4  ⊢ ⟪io q, tl F - io p⟫ = 0
  · rw [real_inner_comm]
    --> ⊢ ⟪tl F - io p, io q⟫ = 0
    refine H.low hq (LinearMap.ker ((innerSL ℝ (tl F-io p)).comp tl).toLinearMap) fun l hl m hm => ?_
    --> l : ℕ;  hl : l < 4;  m : ℕ;  hm : m ∈ ms l
    --> ⊢ toC (H.Y l m) ∈ (↑((innerSL ℝ) (tl F - io p) ∘SL tl)).ker
    show ⟪tl F-io p, io (H.Y l m)⟫ = 0
    rw [real_inner_comm, inner_sub_right, yp (a := ⟨l, m⟩) (mem_sigma.2 ⟨mem_range.2 hl, hm⟩)]
    --> ⊢ ⟪io (H.Y l m), tl F⟫ - c ⟨l, m⟩ = 0
    simp [io_eq, tl_in, c, F, HS.y]
def RadOK (θ : ℝ) (V : ℝ → ℝ) (l J : ℕ) (F : ℕ → ℝ → ℝ) : Prop :=
  ∀ᶠ R in Filter.atTop, ∀ v u' : ℝ → ℝ, Continuous v → Continuous u' → (∀ r, HasDerivAt (fun r => r*v r) (u' r) r) →
    0 ≤ (∫ r in 0..R, (θ*u' r^2+(θ*(l*(l+1))+r^2*V r)*v r^2))+∑ j ∈ range J, (∫ r in 0..R, F j r*(r*v r))^2
lemma HI.cut {f : ℝ → ℝ} {a R} (h : HI rm f a) (p : 0 ≤ R) (z : ∀ r, R ≤ r → f r = 0) : HI (volume.restrict (Set.Ioc 0 R)) f a :=
  ⟨IntegrableOn.mono_set h.i Set.Ioc_subset_Ioi_self, by
    --> ⊢ ∫ (x : ℝ) in Set.Ioc 0 R, f x = a
    rw [← h.e]; /-> ⊢ ∫ (x : ℝ) in Set.Ioc 0 R, f x = ∫ (x : ℝ), f x ∂rm -/ exact (setIntegral_eq_of_subset_of_forall_diff_eq_zero measurableSet_Ioi Set.Ioc_subset_Ioi_self fun r hr => z r (by grind)).symm⟩
lemma hint {f : ℝ → ℝ} {a b} (p : a ≤ b) (c : Continuous f) : HI (volume.restrict (Set.Ioc a b)) f (∫ r in a..b, f r) :=
  ⟨c.integrableOn_Ioc, (intervalIntegral.integral_of_le p).symm⟩
lemma HS.base (H : HS) {θ : ℝ} (hθ : 0 ≤ θ) {V : ℝ → ℝ} (cV : Continuous V) (hV : ∀ r, 0 ≤ r → 0 ≤ 20*θ+r^2*V (r^2))
    {J} {F : ℕ → ℕ → ℝ → ℝ} (cF : ∀ l j, Continuous (F l j)) (ok : ∀ l<4, RadOK θ (fun r => V (r^2)) l J fun j r => r^(l+1)*F l j (r^2))
    {f} (T : Test f) : 0 ≤ 2*θ*kin f+pot (fun x => V (‖x‖^2)) f+(∑ a ∈ HS.ix 4, ∑ j ∈ range J, ip (fun x => ev x (H.Y a.1 a.2)*F a.1 j (‖x‖^2)) f^2)/(4*π) := by
  have cf := T.c
  --> cf : Continuous f
  have cd := T.dc
  --> cd : Continuous (fderiv ℝ f)
  obtain ⟨R1, p1, z1⟩ := T.s.exists_pos_le_norm
  --> R1 : ℝ;  p1 : 0 < R1;  z1 : ∀ (x : Space), R1 ≤ ‖x‖ → f x = 0
  obtain ⟨R2, p2, z2⟩ := (T.s.fderiv ℝ).exists_pos_le_norm
  --> R2 : ℝ;  p2 : 0 < R2;  z2 : ∀ (x : Space), R2 ≤ ‖x‖ → fderiv ℝ f x = 0
  obtain ⟨R, ok, r1, r2⟩ := (((range 4).eventually_all.2 fun l h => ok l (mr h)).and ((Filter.eventually_ge_atTop R1).and (Filter.eventually_ge_atTop R2))).exists
  --> R : ℝ
  --> ok : ∀ i ∈ range 4, ∀ (v u' : ℝ → ℝ), Continuous v → Continuous u' → (∀ (r : ℝ), HasDerivAt (fun r => r * v r) (u' r) r) → 0 ≤ (∫ (r : ℝ) in 0..R, θ * u' r ^ 2 + (θ * (↑i * (↑i + 1)) + r ^ 2 * (fun r => V (r ^ 2)) r) * v r ^ 2) + ∑ j ∈ range J, (∫ (r : ℝ) in 0..R, (fun j r => r ^ (i + 1) * F i j (r ^ 2)) j r * (r * v r)) ^ 2
  --> r1 : R1 ≤ R;  r2 : R2 ≤ R
  have pR : 0 ≤ R := by linarith
  have Z1 {r} (h : R ≤ r) (w : Sp) : f (r • w.1) = 0 := z1 _ (by simp [norm_smul]; /-> r : ℝ;  h : R ≤ r;  w : ↑Sp  ⊢ R1 ≤ |r| -/ linarith [le_abs_self r])
  have Z2 {r} (h : R ≤ r) (w : Sp) : fderiv ℝ f (r • w.1) = 0 := z2 _ (by simp [norm_smul]; /-> r : ℝ;  h : R ≤ r;  w : ↑Sp  ⊢ R2 ≤ |r| -/ linarith [le_abs_self r])
  let v (a : Σ _ : ℕ, ℕ) (r : ℝ) := ∫ w, H.y a.1 a.2 w*f (r • w.1) ∂sm
  let d (a : Σ _ : ℕ, ℕ) (r : ℝ) := ∫ w, H.y a.1 a.2 w*fderiv ℝ f (r • w.1) w ∂sm
  have D (a r) : HasDerivAt (v a) (d a r) r := sp_der (G := fun r w => H.y a.1 a.2 w*fderiv ℝ f (r • w.1) w) (by fun_prop) (by fun_prop) (fun t w =>
    (((T.d.differentiable one_ne_zero _).hasFDerivAt.comp_hasDerivAt t ((hasDerivAt_id' t).smul_const w.1)).const_mul _).congr_deriv (by simp)) r
  have cv (a) : Continuous (v a) := continuous_iff_continuousAt.2 fun r => (D a r).continuousAt
  have c' (a) : Continuous (d a) := by
    simpa using continuous_parametric_integral_of_continuous (μ := sm) (f := fun (r : ℝ) w => H.y a.1 a.2 w*fderiv ℝ f (r • w.1) w) (by unfold Function.uncurry; fun_prop) isCompact_univ
  have I := ((T.hkin.mul (2*θ)).add (T.hpot (g := fun x => V (‖x‖^2)) (by fun_prop))).polar.cut pR (fun r h => by simp [gr, Z1 h, Z2 h])
  --> I : HI (volume.restrict (Set.Ioc 0 R)) (fun r => 4 * π * (r ^ 2 * ∫ (w : ↑Sp), 2 * θ * gr f (r • ↑w) + V (‖r • ↑w‖ ^ 2) * f (r • ↑w) ^ 2 ∂sm)) (2 * θ * kin f + pot (fun x => V (‖x‖ ^ 2)) f)
  have L := ((HI.sum (HS.ix 4) fun a _ => hint pR (f := fun r => θ*r^2*d a r^2+θ*(a.1*(a.1+1)*v a r^2)+r^2*V (r^2)*v a r^2) (by fun_prop)).mul (4*π)).ale I
    (ae_restrict_of_forall_mem measurableSet_Ioc fun r hr => by
      --> r : ℝ;  hr : r ∈ Set.Ioc 0 R
      --> ⊢ 4 * π * ∑ i ∈ ix 4, (θ * r ^ 2 * d i r ^ 2 + θ * (↑i.fst * (↑i.fst + 1) * v i r ^ 2) + r ^ 2 * V (r ^ 2) * v i r ^ 2) ≤ 4 * π * (r ^ 2 * ∫ (w : ↑Sp), 2 * θ * gr f (r • ↑w) + V (‖r • ↑w‖ ^ 2) * f (r • ↑w) ^ 2 ∂sm)
      refine mul_le_mul_of_nonneg_left ?_ (by positivity)
      --> ⊢ ∑ i ∈ ix 4, (θ * r ^ 2 * d i r ^ 2 + θ * (↑i.fst * (↑i.fst + 1) * v i r ^ 2) + r ^ 2 * V (r ^ 2) * v i r ^ 2) ≤ r ^ 2 * ∫ (w : ↑Sp), 2 * θ * gr f (r • ↑w) + V (‖r • ↑w‖ ^ 2) * f (r • ↑w) ^ 2 ∂sm
      have B (f : Sp → ℝ) (c : Continuous f) := (bessel (H.ox (L := 4) (by omega)) (f := f) (hs (by fun_prop)) (fun a _ => hs (by fun_prop))).nn fun _ => sq_nonneg _
      --> B : ∀ (f : ↑Sp → ℝ), Continuous f → 0 ≤ ∫ (w : ↑Sp), f w ^ 2 ∂sm - ∑ a ∈ ix 4, (∫ (w : ↑Sp), H.y a.fst a.snd w * f w ∂sm) ^ 2
      have b1 := mul_nonneg (hV r hr.1.le) (B (fun w => f (r • w.1)) (by fun_prop))
      --> b1 : 0 ≤ (20 * θ + r ^ 2 * V (r ^ 2)) * (∫ (w : ↑Sp), f (r • ↑w) ^ 2 ∂sm - ∑ a ∈ ix 4, (∫ (w : ↑Sp), H.y a.fst a.snd w * f (r • ↑w) ∂sm) ^ 2)
      have b2 := mul_nonneg (mul_nonneg hθ (sq_nonneg r)) (B (fun w => fderiv ℝ f (r • w.1) w) (by fun_prop))
      --> b2 : 0 ≤ θ * r ^ 2 * (∫ (w : ↑Sp), (fderiv ℝ f (r • ↑w)) ↑w ^ 2 ∂sm - ∑ a ∈ ix 4, (∫ (w : ↑Sp), H.y a.fst a.snd w * (fderiv ℝ f (r • ↑w)) ↑w ∂sm) ^ 2)
      have b3 := mul_le_mul_of_nonneg_left (H.poin (f := fun x => f (r • x)) (T.d.comp (by fun_prop))) hθ
      --> b3 : θ * (∑ a ∈ ix 4, ↑a.fst * (↑a.fst + 1) * (∫ (w : ↑Sp), H.y a.fst a.snd w * f (r • ↑w) ∂sm) ^ 2 + 20 * (∫ (w : ↑Sp), f (r • ↑w) ^ 2 ∂sm - ∑ a ∈ ix 4, (∫ (w : ↑Sp), H.y a.fst a.snd w * f (r • ↑w) ∂sm) ^ 2)) ≤ θ * ∑ k, ∫ (w : ↑Sp), (fderiv ℝ (fun x => f (r • x)) ↑w) (rv k ↑w) ^ 2 ∂sm
      simp only [fderiv_comp_smul, ContinuousLinearMap.smul_apply, smul_eq_mul] at b3
      --> b3 : … ≤ θ * ∑ x, ∫ (w : ↑Sp), (r * (fderiv ℝ f (r • ↑w)) (rv x ↑w)) ^ 2 ∂sm
      have e := ((((HI.sum univ fun k _ => hs (f := fun w => (r*fderiv ℝ f (r • w.1) (rv k w))^2) (by unfold rv; fun_prop)).mul θ).add
        ((hs (f := fun w => fderiv ℝ f (r • w.1) w^2) (by fun_prop)).mul (θ*r^2))).add ((hs (f := fun w => f (r • w.1)^2) (by fun_prop)).mul (r^2*V (r^2))))
      --> e : HI sm (fun x => θ * ∑ i, (r * (fderiv ℝ f (r • ↑x)) (rv i ↑x)) ^ 2 + θ * r ^ 2 * (fderiv ℝ f (r • ↑x)) ↑x ^ 2 + r ^ 2 * V (r ^ 2) * f (r • ↑x) ^ 2) (θ * ∑ i, ∫ (w : ↑Sp), (r * (fderiv ℝ f (r • ↑w)) (rv i ↑w)) ^ 2 ∂sm + θ * r ^ 2 * ∫ (w : ↑Sp), (fderiv ℝ f (r • ↑w)) ↑w ^ 2 ∂sm + r ^ 2 * V (r ^ 2) * ∫ (w : ↑Sp), f (r • ↑w) ^ 2 ∂sm)
      rw [← integral_const_mul, (e.c (fun w => ?_) rfl).e]
      --> ⊢ … ≤ θ * ∑ i, ∫ (w : ↑Sp), (r * (fderiv ℝ f (r • ↑w)) (rv i ↑w)) ^ 2 ∂sm + θ * r ^ 2 * ∫ (w : ↑Sp), (fderiv ℝ f (r • ↑w)) ↑w ^ 2 ∂sm + r ^ 2 * V (r ^ 2) * ∫ (w : ↑Sp), f (r • ↑w) ^ 2 ∂sm
      · simp only [sum_add_distrib, ← mul_sum, v, d]; /-> ⊢ θ * r ^ 2 * ∑ i ∈ ix 4, (∫ (w : ↑Sp), H.y i.fst i.snd w * (fderiv ℝ f (r • ↑w)) ↑w ∂sm) ^ 2 + θ * ∑ i ∈ ix 4, ↑i.fst * (↑i.fst + 1) * (∫ (w : ↑Sp), H.y i.fst i.snd w * f (r • ↑w) ∂sm) ^ 2 + r ^ 2 * V (r ^ 2) * ∑ i ∈ ix 4, (∫ (w : ↑Sp), H.y i.fst i.snd w * f (r • ↑w) ∂sm) ^ 2 ≤ … -/ linarith
      --> w : ↑Sp
      --> ⊢ r ^ 2 * (2 * θ * gr f (r • ↑w) + V (‖r • ↑w‖ ^ 2) * f (r • ↑w) ^ 2) = θ * ∑ i, (r * (fderiv ℝ f (r • ↑w)) (rv i ↑w)) ^ 2 + θ * r ^ 2 * (fderiv ℝ f (r • ↑w)) ↑w ^ 2 + r ^ 2 * V (r ^ 2) * f (r • ↑w) ^ 2
      · simp only [gr, spn]; generalize fderiv ℝ f (r • w.1) = A
        --> A : Space →L[ℝ] ℝ
        --> ⊢ r ^ 2 * (2 * θ * ∑ k, A (ee k) ^ 2 / 2 + V (r ^ 2) * f (r • ↑w) ^ 2) = θ * ∑ i, (r * A (rv i ↑w)) ^ 2 + θ * r ^ 2 * A ↑w ^ 2 + r ^ 2 * V (r ^ 2) * f (r • ↑w) ^ 2
        have : A w = A (∑ k, w.1 k • ee k) := by congr 1; ext i; /-> i : Fin 3  ⊢ (↑w).ofLp i = (∑ k, (↑w).ofLp k • ee k).ofLp i -/ fin_cases i <;> simp [Fin.sum_univ_three, ee]
        rw [this]; simp [rv, Fin.sum_univ_three]
        linear_combination -θ*r^2*(A (ee 0)^2+A (ee 1)^2+A (ee 2)^2)*sp1 w)
  --> L : 4 * π * ∑ i ∈ ix 4, ∫ (r : ℝ) in 0..R, θ * r ^ 2 * d i r ^ 2 + θ * (↑i.fst * (↑i.fst + 1) * v i r ^ 2) + r ^ 2 * V (r ^ 2) * v i r ^ 2 ≤ 2 * θ * kin f + pot (fun x => V (‖x‖ ^ 2)) f
  refine le_trans ?_ (add_le_add L le_rfl)
  --> ⊢ 0 ≤ (4 * π * ∑ i ∈ ix 4, ∫ (r : ℝ) in 0..R, θ * r ^ 2 * d i r ^ 2 + θ * (↑i.fst * (↑i.fst + 1) * v i r ^ 2) + r ^ 2 * V (r ^ 2) * v i r ^ 2) + …
  rw [mul_sum, sum_div, ← sum_add_distrib]
  --> ⊢ 0 ≤ ∑ x ∈ ix 4, ((4 * π * ∫ (r : ℝ) in 0..R, θ * r ^ 2 * d x r ^ 2 + θ * (↑x.fst * (↑x.fst + 1) * v x r ^ 2) + r ^ 2 * V (r ^ 2) * v x r ^ 2) + (∑ j ∈ range J, ip (fun x_1 => (ev x_1) (H.Y x.fst x.snd) * F x.fst j (‖x_1‖ ^ 2)) f ^ 2) / (4 * π))
  refine sum_nonneg fun a ha => ?_
  --> a : (_ : ℕ) × ℕ;  ha : a ∈ ix 4
  --> ⊢ 0 ≤ (4 * π * ∫ (r : ℝ) in 0..R, θ * r ^ 2 * d a r ^ 2 + θ * (↑a.fst * (↑a.fst + 1) * v a r ^ 2) + r ^ 2 * V (r ^ 2) * v a r ^ 2) + (∑ j ∈ range J, ip (fun x => (ev x) (H.Y a.fst a.snd) * F a.fst j (‖x‖ ^ 2)) f ^ 2) / (4 * π)
  obtain ⟨hl, hm⟩ := mem_sigma.1 ha
  --> hl : a.fst ∈ range 4;  hm : a.snd ∈ ms a.fst
  have o := ok a.1 hl (v a) (fun r => 1*v a r+r*d a r) (cv a) (by fun_prop) fun r => (hasDerivAt_id' r).fun_mul (D a r)
  --> o : 0 ≤ (∫ (r : ℝ) in 0..R, θ * (1 * v a r + r * d a r) ^ 2 + (θ * (↑a.fst * (↑a.fst + 1)) + r ^ 2 * (fun r => V (r ^ 2)) r) * v a r ^ 2) + ∑ j ∈ range J, (∫ (r : ℝ) in 0..R, (fun j r => r ^ (a.fst + 1) * F a.fst j (r ^ 2)) j r * (r * v a r)) ^ 2
  refine (mul_nonneg (by positivity : 0 ≤ 4*π) o).trans (le_of_eq ?_)
  --> ⊢ 4 * π * ((∫ (r : ℝ) in 0..R, θ * (1 * v a r + r * d a r) ^ 2 + (θ * (↑a.fst * (↑a.fst + 1)) + r ^ 2 * (fun r => V (r ^ 2)) r) * v a r ^ 2) + ∑ j ∈ range J, (∫ (r : ℝ) in 0..R, (fun j r => r ^ (a.fst + 1) * F a.fst j (r ^ 2)) j r * (r * v a r)) ^ 2) = …
  rw [mul_add]; congr 1
  --> ⊢ 4 * π * ∫ (r : ℝ) in 0..R, … = 4 * π * …
  · have z := intervalIntegral.integral_eq_sub_of_hasDerivAt (a := 0) (b := R) (fun r _ => (hasDerivAt_id' r).fun_mul ((D a r).fun_mul (D a r))) (Continuous.intervalIntegrable (by fun_prop) _ _)
    --> z : ∫ (y : ℝ) in 0..R, 1 * (v a y * v a y) + y * (d a y * v a y + v a y * d a y) = R * (v a R * v a R) - 0 * (v a 0 * v a 0)
    rw [show v a R = 0 by simp [v, Z1 le_rfl]] at z
    --> z : … = R * (0 * 0) - 0 * (v a 0 * v a 0)
    simp only [mul_zero, zero_mul, sub_zero] at z
    --> z : ∫ (y : ℝ) in 0..R, 1 * (v a y * v a y) + y * (d a y * v a y + v a y * d a y) = 0
    congr 1; rw [← sub_eq_zero, ← intervalIntegral.integral_sub (Continuous.intervalIntegrable (by fun_prop) _ _) (Continuous.intervalIntegrable (by fun_prop) _ _)]
    --> ⊢ ∫ (x : ℝ) in 0..R, θ * (1 * v a x + x * d a x) ^ 2 + (θ * (↑a.fst * (↑a.fst + 1)) + x ^ 2 * (fun r => V (r ^ 2)) x) * v a x ^ 2 - (θ * x ^ 2 * d a x ^ 2 + θ * (↑a.fst * (↑a.fst + 1) * v a x ^ 2) + x ^ 2 * V (x ^ 2) * v a x ^ 2) = 0
    refine Eq.trans ?_ (mul_eq_zero_of_right θ z)
    --> ⊢ … = θ * ∫ (y : ℝ) in 0..R, 1 * (v a y * v a y) + y * (d a y * v a y + v a y * d a y)
    rw [← intervalIntegral.integral_const_mul]; congr 1; ext r; /-> r : ℝ  ⊢ θ * (1 * v a r + r * d a r) ^ 2 + (θ * (↑a.fst * (↑a.fst + 1)) + r ^ 2 * (fun r => V (r ^ 2)) r) * v a r ^ 2 - (θ * r ^ 2 * d a r ^ 2 + θ * (↑a.fst * (↑a.fst + 1) * v a r ^ 2) + r ^ 2 * V (r ^ 2) * v a r ^ 2) = θ * (1 * (v a r * v a r) + r * (d a r * v a r + v a r * d a r)) -/ ring
  --> ⊢ 4 * π * ∑ j ∈ range J, (∫ (r : ℝ) in 0..R, (fun j r => r ^ (a.fst + 1) * F a.fst j (r ^ 2)) j r * (r * v a r)) ^ 2 = (∑ j ∈ range J, ip (fun x => (ev x) (H.Y a.fst a.snd) * F a.fst j (‖x‖ ^ 2)) f ^ 2) / (4 * π)
  · rw [mul_sum, sum_div]; sc j hj
    --> j : ℕ;  hj : j ∈ range J  ⊢ 4 * π * … = … / (4 * π)
    have I := (T.hip (g := fun x => ev x (H.Y a.1 a.2)*F a.1 j (‖x‖^2)) ((ev_c _).mul (by fun_prop))).polar.cut pR (fun r h => by simp [Z1 h])
    --> I : HI (volume.restrict (Set.Ioc 0 R)) (fun r => 4 * π * (r ^ 2 * ∫ (w : ↑Sp), (ev (r • ↑w)) (H.Y a.fst a.snd) * F a.fst j (‖r • ↑w‖ ^ 2) * f (r • ↑w) ∂sm)) (ip (fun x => (ev x) (H.Y a.fst a.snd) * F a.fst j (‖x‖ ^ 2)) f)
    rw [← I.e, (((hint pR (f := fun r => r^(a.1+1)*F a.1 j (r^2)*(r*v a r)) (by fun_prop)).mul (4*π)).c (fun r => ?_) rfl).e]
    --> ⊢ … = (4 * π * ∫ (r : ℝ) in 0..R, r ^ (a.fst + 1) * F a.fst j (r ^ 2) * (r * v a r)) ^ 2 / (4 * π)
    · field_simp
    --> r : ℝ
    --> ⊢ 4 * π * (r ^ 2 * ∫ (w : ↑Sp), (ev (r • ↑w)) (H.Y a.fst a.snd) * F a.fst j (‖r • ↑w‖ ^ 2) * f (r • ↑w) ∂sm) = 4 * π * (r ^ (a.fst + 1) * F a.fst j (r ^ 2) * (r * v a r))
    · simp only [v, ← integral_const_mul, spn, ev_smul (H.h a.1 ((mr hl).trans (by omega)) a.2 hm).h, HS.y]; congr 1; ext w; /-> w : ↑Sp  ⊢ 4 * π * (r ^ 2 * (r ^ a.fst * (ev ↑w) (H.Y a.fst a.snd) * F a.fst j (r ^ 2) * f (r • ↑w))) = 4 * π * (r ^ (a.fst + 1) * F a.fst j (r ^ 2) * (r * ((ev ↑w) (H.Y a.fst a.snd) * f (r • ↑w)))) -/ ring
end
end
section
open MeasureTheory Finset Real
noncomputable section
lemma ics {f g : ℝ → ℝ} {a b} (p : a ≤ b) (c : Continuous f) (d : Continuous g) :
    (∫ r in a..b, f r*g r)^2 ≤ (∫ r in a..b, f r^2)*∫ r in a..b, g r^2 :=
  (hint p (by fun_prop)).cs (f := f) (g := g) (hint p (by fun_prop)) (hint p (by fun_prop))
lemma radOK {θ : ℝ} {V : ℝ → ℝ} {l J N : ℕ} {F : ℕ → ℝ → ℝ} (r W τ : ℕ → ℝ) (hθ : 0 ≤ θ) (cV : Continuous V) (cF : ∀ j, Continuous (F j))
    (r0 : r 0 = 0) (rp : ∀ i<N, 0 ≤ r i ∧ r i < r (i+1)) (rN : 1 ≤ r N)
    (hW : ∀ i<N, ∀ x, r i ≤ x → x ≤ r (i+1) → W i*x^2 ≤ θ*(l*(l+1))+x^2*V x) (hT : ∀ x, r N ≤ x → 0 ≤ V x)
    (hτ : ∀ j<J, ∀ R, r N ≤ R → ∫ x in r N..R, |F j x| *x ≤ τ j)
    (h1 : ∀ i<N, 31* |W i| *(r (i+1)-r i)^2 ≤ θ/8)
    (h2 : ∑ j ∈ range J, (∑ i ∈ range N, (∫ x in r i..r (i+1), F j x^2)*(r (i+1)-r i)^2+τ j^2) ≤ θ/16)
    (h3 : ∀ u : ℕ → ℝ, u 0 = 0 → 0 ≤ ∑ i ∈ range N, (3/4*θ/(r (i+1)-r i)*(u (i+1)-u i)^2+(r (i+1)-r i)*(W i-|W i|/30)*u i^2)
      +∑ j ∈ range J, 1/2*(∑ i ∈ range N, (∫ x in r i..r (i+1), F j x)*u i)^2) : RadOK θ V l J F := by
  filter_upwards [Filter.eventually_ge_atTop (r N)] with R hR v d cv cd D
  --> R : ℝ;  hR : r N ≤ R;  v d : ℝ → ℝ;  cv : Continuous v;  cd : Continuous d
  --> D : ∀ (r : ℝ), HasDerivAt (fun r => r * v r) (d r) r
  --> ⊢ 0 ≤ (∫ (r : ℝ) in 0..R, θ * d r ^ 2 + (θ * (↑l * (↑l + 1)) + r ^ 2 * V r) * v r ^ 2) + ∑ j ∈ range J, (∫ (r : ℝ) in 0..R, F j r * (r * v r)) ^ 2
  let u x := x*v x
  have cu : Continuous u := by fun_prop
  have sp (f : ℝ → ℝ) (c : Continuous f) : ∫ x in 0..R, f x = (∑ i ∈ range N, ∫ x in r i..r (i+1), f x)+∫ x in r N..R, f x := by
    rw [intervalIntegral.sum_integral_adjacent_intervals fun _ _ => c.intervalIntegrable _ _, r0, intervalIntegral.integral_add_adjacent_intervals (c.intervalIntegrable _ _) (c.intervalIntegrable _ _)]
  have pos (f : ℝ → ℝ) {a b} (h : a ≤ b) : 0 ≤ ∫ x in a..b, f x^2 := intervalIntegral.integral_nonneg h fun _ _ => sq_nonneg _
  have ho {a x b} (p : a ≤ x) (q : x ≤ b) : (u x-u a)^2 ≤ (b-a)*∫ x in a..b, d x^2 := by
    have := ics (f := fun _ => 1) p continuous_const cd
    --> this : (∫ (r : ℝ) in a..x, 1 * d r) ^ 2 ≤ (∫ (r : ℝ) in a..x, 1 ^ 2) * ∫ (r : ℝ) in a..x, d r ^ 2
    simp only [one_mul, one_pow, intervalIntegral.integral_const, smul_eq_mul, mul_one] at this
    --> this : (∫ (r : ℝ) in a..x, d r) ^ 2 ≤ (x - a) * ∫ (r : ℝ) in a..x, d r ^ 2
    rw [intervalIntegral.integral_eq_sub_of_hasDerivAt (fun x _ => D x) (cd.intervalIntegrable _ _)] at this
    --> this : (x * v x - a * v a) ^ 2 ≤ (x - a) * ∫ (r : ℝ) in a..x, d r ^ 2
    exact this.trans (mul_le_mul (by linarith) (intervalIntegral.integral_mono_interval le_rfl p q (.of_forall fun _ => sq_nonneg _) (Continuous.intervalIntegrable (by fun_prop) _ _)) (pos _ p) (by linarith))
  let e i := ∫ x in r i..r (i+1), d x^2
  let E := ∫ x in 0..R, d x^2
  have le {i} (h : i ∈ range N) := (rp i (mr h)).2.le
  --> le : ∀ {i : ℕ}, i ∈ range N → r i ≤ r (i + 1)
  have E0 : 0 ≤ E := pos _ (by linarith)
  have eE : ∑ i ∈ range N, e i ≤ E := by simp only [E]; rw [sp _ (by fun_prop)]; /-> ⊢ ∑ i ∈ range N, e i ≤ (∑ i ∈ range N, ∫ (x : ℝ) in r i..r (i + 1), d x ^ 2) + ∫ (x : ℝ) in r N..R, d x ^ 2 -/ exact le_add_of_nonneg_right (pos _ hR)
  let w x := (θ*(l*(l+1))+x^2*V x)*v x^2
  have cw : Continuous w := by fun_prop
  have A (i) (hi : i ∈ range N) : 3/4*θ/(r (i+1)-r i)*(u (r (i+1))-u (r i))^2+(r (i+1)-r i)*(W i-|W i|/30)*u (r i)^2 ≤ 7/8*θ*e i+∫ x in r i..r (i+1), w x := by
    have a : 3/4*θ/(r (i+1)-r i)*(u (r (i+1))-u (r i))^2 ≤ 3/4*θ*e i := by
      rw [div_mul_eq_mul_div, div_le_iff₀ (sub_pos.2 (rp i (mr hi)).2)]
      --> ⊢ 3 / 4 * θ * (u (r (i + 1)) - u (r i)) ^ 2 ≤ 3 / 4 * θ * e i * (r (i + 1) - r i)
      have : _ ≤ θ*(_*e i) := mul_le_mul_of_nonneg_left (ho (le hi) le_rfl) hθ
      --> this : θ * (u (r (i + 1)) - u (r i)) ^ 2 ≤ θ * ((r (i + 1) - r i) * e i)
      linarith
    have b := intervalIntegral.integral_mono_on (μ := volume) (le hi) (intervalIntegrable_const (c := (W i-|W i|/30)*u (r i)^2-31* |W i| *((r (i+1)-r i)*e i))) (cw.intervalIntegrable _ _) fun x hx => by
      --> x : ℝ;  hx : x ∈ Set.Icc (r i) (r (i + 1))
      --> ⊢ (W i - |W i| / 30) * u (r i) ^ 2 - 31 * |W i| * ((r (i + 1) - r i) * e i) ≤ w x
      have a : W i*u x^2 ≤ w x := by simpa only [u, w, mul_pow, mul_assoc] using mul_le_mul_of_nonneg_right (hW i (mr hi) x hx.1 hx.2) (sq_nonneg (v x))
      have b : _ ≤ _*(_*e i) := mul_le_mul_of_nonneg_left (ho hx.1 hx.2) (abs_nonneg (W i))
      --> b : |W i| * (u x - u (r i)) ^ 2 ≤ |W i| * ((r (i + 1) - r i) * e i)
      have c : |u (r i)^2-u x^2| ≤ u (r i)^2/30+31*(u x-u (r i))^2 := abs_le.2 ⟨by linarith [sq_nonneg (u (r i)-30*(u x-u (r i)))], by linarith [sq_nonneg (u (r i)+30*(u x-u (r i))), sq_nonneg (u x-u (r i))]⟩
      have c := mul_le_mul_of_nonneg_left c (abs_nonneg (W i))
      --> c : |W i| * |u (r i) ^ 2 - u x ^ 2| ≤ |W i| * (u (r i) ^ 2 / 30 + 31 * (u x - u (r i)) ^ 2)
      rw [← abs_mul] at c; /-> c : |W i * (u (r i) ^ 2 - u x ^ 2)| ≤ |W i| * (u (r i) ^ 2 / 30 + 31 * (u x - u (r i)) ^ 2) -/ linarith [le_of_abs_le c]
    --> b : ∫ (u_1 : ℝ) in r i..r (i + 1), (W i - |W i| / 30) * u (r i) ^ 2 - 31 * |W i| * ((r (i + 1) - r i) * e i) ≤ ∫ (u : ℝ) in r i..r (i + 1), w u
    rw [intervalIntegral.integral_const, smul_eq_mul] at b
    --> b : (r (i + 1) - r i) * ((W i - |W i| / 30) * u (r i) ^ 2 - …) ≤ ∫ (u : ℝ) in r i..r (i + 1), w u
    linarith [mul_le_mul_of_nonneg_right (h1 i (mr hi)) (show 0 ≤ e i from pos d (le hi))]
  have B (j) (hj : j ∈ range J) : 1/2*(∑ i ∈ range N, (∫ x in r i..r (i+1), F j x)*u (r i))^2 ≤ (∫ x in 0..R, F j x*u x)^2+2*E*(∑ i ∈ range N, (∫ x in r i..r (i+1), F j x^2)*(r (i+1)-r i)^2+τ j^2) := by
    have p (i) (hi : i ∈ range N) := mul_nonneg (pos (F j) (le hi)) (sq_nonneg (r (i+1)-r i))
    --> p : ∀ i ∈ range N, 0 ≤ (∫ (x : ℝ) in r i..r (i + 1), F j x ^ 2) * (r (i + 1) - r i) ^ 2
    have a := sum_sq_le_sum_mul_sum_of_sq_le_mul (range N) (r := fun i => (∫ x in r i..r (i+1), F j x*u x)-(∫ x in r i..r (i+1), F j x)*u (r i)) p (g := e) (fun i hi => pos d (le hi)) fun i hi => by
      --> i : ℕ;  hi : i ∈ range N  ⊢ ((∫ (x : ℝ) in r i..r (i + 1), F j x * u x) - …) ^ 2 ≤ … * e i
      rw [← intervalIntegral.integral_mul_const, ← intervalIntegral.integral_sub (Continuous.intervalIntegrable (by fun_prop) _ _) (Continuous.intervalIntegrable (by fun_prop) _ _), mul_assoc]
      --> ⊢ (∫ (x : ℝ) in r i..r (i + 1), F j x * u x - F j x * u (r i)) ^ 2 ≤ … * ((r (i + 1) - r i) ^ 2 * e i)
      simp only [← mul_sub]
      --> ⊢ (∫ (x : ℝ) in r i..r (i + 1), F j x * (u x - u (r i))) ^ 2 ≤ …
      refine (ics (le hi) (cF j) (by fun_prop)).trans (mul_le_mul_of_nonneg_left ?_ (pos _ (le hi)))
      --> ⊢ ∫ (r_1 : ℝ) in r i..r (i + 1), (u r_1 - u (r i)) ^ 2 ≤ (r (i + 1) - r i) ^ 2 * e i
      refine (intervalIntegral.integral_mono_on (le hi) (Continuous.intervalIntegrable (by fun_prop) _ _) intervalIntegrable_const fun x hx => ho hx.1 hx.2).trans ?_
      --> ⊢ ∫ (u : ℝ) in r i..r (i + 1), (r (i + 1) - r i) * ∫ (x : ℝ) in r i..r (i + 1), d x ^ 2 ≤ (r (i + 1) - r i) ^ 2 * e i
      rw [intervalIntegral.integral_const, smul_eq_mul, ← mul_assoc, ← sq]
    --> a : (∑ i ∈ range N, ((∫ (x : ℝ) in r i..r (i + 1), F j x * u x) - (∫ (x : ℝ) in r i..r (i + 1), F j x) * u (r i))) ^ 2 ≤ (∑ i ∈ range N, (∫ (x : ℝ) in r i..r (i + 1), F j x ^ 2) * (r (i + 1) - r i) ^ 2) * ∑ i ∈ range N, e i
    have a := a.trans (mul_le_mul_of_nonneg_left eE (sum_nonneg p))
    --> a : (∑ i ∈ range N, ((∫ (x : ℝ) in r i..r (i + 1), F j x * u x) - (∫ (x : ℝ) in r i..r (i + 1), F j x) * u (r i))) ^ 2 ≤ (∑ i ∈ range N, (∫ (x : ℝ) in r i..r (i + 1), F j x ^ 2) * (r (i + 1) - r i) ^ 2) * E
    have b : |∫ x in r N..R, F j x*u x| ≤ τ j*√E := by
      refine (intervalIntegral.abs_integral_le_integral_abs hR).trans (le_trans ?_ (mul_le_mul_of_nonneg_right (hτ j (mr hj) R hR) (sqrt_nonneg _)))
      --> ⊢ ∫ (x : ℝ) in r N..R, |F j x * u x| ≤ (∫ (x : ℝ) in r N..R, |F j x| * x) * √E
      rw [← intervalIntegral.integral_mul_const]
      --> ⊢ ∫ (x : ℝ) in r N..R, |F j x * u x| ≤ ∫ (x : ℝ) in r N..R, |F j x| * x * √E
      refine intervalIntegral.integral_mono_on hR (Continuous.intervalIntegrable (by fun_prop) _ _) (Continuous.intervalIntegrable (by fun_prop) _ _) fun x hx => ?_
      --> x : ℝ;  hx : x ∈ Set.Icc (r N) R  ⊢ |F j x * u x| ≤ |F j x| * x * √E
      have x1 := rN.trans hx.1
      --> x1 : 1 ≤ x
      have x0 : 0 ≤ x := by linarith
      rw [abs_mul, mul_assoc]; refine mul_le_mul_of_nonneg_left (abs_le_of_sq_le_sq ?_ (by positivity)) (abs_nonneg _)
      --> ⊢ u x ^ 2 ≤ (x * √E) ^ 2
      have := ho x0 le_rfl
      --> this : (u x - u 0) ^ 2 ≤ (x - 0) * ∫ (x : ℝ) in 0..x, d x ^ 2
      rw [show u 0 = 0 from zero_mul _, sub_zero, sub_zero] at this
      --> this : u x ^ 2 ≤ x * ∫ (x : ℝ) in 0..x, d x ^ 2
      refine this.trans ?_
      --> ⊢ x * ∫ (x : ℝ) in 0..x, d x ^ 2 ≤ (x * √E) ^ 2
      rw [mul_pow, sq_sqrt E0]
      --> ⊢ x * ∫ (x : ℝ) in 0..x, d x ^ 2 ≤ x ^ 2 * E
      exact mul_le_mul (by nlinarith only [x1]) (intervalIntegral.integral_mono_interval le_rfl x0 hx.2 (.of_forall fun _ => sq_nonneg _) (Continuous.intervalIntegrable (by fun_prop) _ _)) (pos _ x0) (sq_nonneg _)
    have b := pow_le_pow_left₀ (abs_nonneg _) b 2
    --> b : |∫ (x : ℝ) in r N..R, F j x * u x| ^ 2 ≤ (τ j * √E) ^ 2
    rw [sq_abs, mul_pow, sq_sqrt E0] at b
    --> b : (∫ (x : ℝ) in r N..R, F j x * u x) ^ 2 ≤ τ j ^ 2 * E
    rw [sp _ (by fun_prop)]; rw [sum_sub_distrib] at a
    --> a : ((∑ x ∈ range N, ∫ (x : ℝ) in r x..r (x + 1), F j x * u x) - ∑ x ∈ range N, (∫ (x : ℝ) in r x..r (x + 1), F j x) * u (r x)) ^ 2 ≤ …
    --> ⊢ … ≤ ((∑ i ∈ range N, ∫ (x : ℝ) in r i..r (i + 1), F j x * u x) + ∫ (x : ℝ) in r N..R, F j x * u x) ^ 2 + …
    have k (x y z p q : ℝ) (a : (x-y)^2 ≤ p*E) (b : z^2 ≤ q*E) : 1/2*y^2 ≤ (x+z)^2+2*E*(p+q) := by linarith only [a, b, sq_nonneg (x-y-z), sq_nonneg (2*x+2*z-y)]
    exact k _ _ _ _ _ a b
  have := (h3 (fun i => u (r i)) (by simp [u, r0])).trans (add_le_add (sum_le_sum A) (sum_le_sum B))
  --> this : 0 ≤ ∑ i ∈ range N, (7 / 8 * θ * e i + ∫ (x : ℝ) in r i..r (i + 1), w x) + ∑ i ∈ range J, ((∫ (x : ℝ) in 0..R, F i x * u x) ^ 2 + 2 * E * (∑ i_1 ∈ range N, (∫ (x : ℝ) in r i_1..r (i_1 + 1), F i x ^ 2) * (r (i_1 + 1) - r i_1) ^ 2 + τ i ^ 2))
  rw [sum_add_distrib, sum_add_distrib, ← mul_sum, ← mul_sum] at this
  --> this : 0 ≤ (7 / 8 * θ * ∑ i ∈ range N, e i + ∑ x ∈ range N, ∫ (x : ℝ) in r x..r (x + 1), w x) + (∑ x ∈ range J, (∫ (x_1 : ℝ) in 0..R, F x x_1 * u x_1) ^ 2 + 2 * E * ∑ i ∈ range J, …)
  have t : 0 ≤ ∫ x in r N..R, w x := intervalIntegral.integral_nonneg hR fun x hx => by have := hT x hx.1; /-> x : ℝ;  hx : x ∈ Set.Icc (r N) R;  this : 0 ≤ V x  ⊢ 0 ≤ w x -/ positivity
  rw [intervalIntegral.integral_add (Continuous.intervalIntegrable (by fun_prop) _ _) (cw.intervalIntegrable _ _), intervalIntegral.integral_const_mul, sp w cw]
  --> ⊢ 0 ≤ (θ * ∫ (x : ℝ) in 0..R, d x ^ 2) + ((∑ i ∈ range N, ∫ (x : ℝ) in r i..r (i + 1), w x) + ∫ (x : ℝ) in r N..R, w x) + …
  change 0 ≤ θ*E+_+∑ j ∈ range J, (∫ x in 0..R, F j x*u x)^2
  --> ⊢ 0 ≤ θ * E + … + ∑ j ∈ range J, (∫ (x : ℝ) in 0..R, F j x * u x) ^ 2
  linarith [mul_le_mul_of_nonneg_left h2 E0, mul_le_mul_of_nonneg_left eE hθ]
end
end
section
open MeasureTheory Finset Real
noncomputable section
open Function
def Dom {X} [MeasurableSpace X] (w : X → ℝ) : Submodule ℝ (X → ℝ) where
  carrier := {f | Measurable f ∧ ∃ C, 0 ≤ C ∧ ∀ x, |f x| ≤ C*w x}
  zero_mem' := ⟨measurable_const, 0, by simp⟩
  add_mem' := fun ⟨a, C, p, b⟩ ⟨c, D, q, d⟩ => ⟨a.add c, C+D, add_nonneg p q, fun x => (abs_add_le _ _).trans (by linarith [b x, d x])⟩
  smul_mem' := fun t f ⟨a, C, p, b⟩ => ⟨a.const_smul t, |t| *C, by positivity, fun x => by simpa [mul_assoc] using mul_le_mul_of_nonneg_left (b x) (abs_nonneg t)⟩
section
variable {X} [MeasurableSpace X] {w f g : X → ℝ}
lemma dom_int {μ : Measure X} (h : f ∈ Dom w) (i : Integrable w μ) : Integrable f μ :=
  let ⟨a, C, _, b⟩ := h; (i.const_mul C).mono' a.aestronglyMeasurable (.of_forall b)
lemma dom_mono {v} (h : f ∈ Dom w) (i : ∀ x, w x ≤ v x) : f ∈ Dom v :=
  let ⟨a, C, p, b⟩ := h; ⟨a, C, p, fun x => (b x).trans (mul_le_mul_of_nonneg_left (i x) p)⟩
abbrev Bd (f : X → ℝ) := f ∈ Dom (fun _ : X => 1)
lemma dom_mul (h : Bd f) (k : g ∈ Dom w) : (fun x => f x*g x) ∈ Dom w := by
  obtain ⟨a, C, p, b⟩ := h; obtain ⟨c, D, q, d⟩ := k
  --> a : Measurable f;  C : ℝ;  p : 0 ≤ C;  b : ∀ (x : X), |f x| ≤ C * (fun x => 1) x;  c : Measurable g
  --> D : ℝ;  q : 0 ≤ D;  d : ∀ (x : X), |g x| ≤ D * w x
  exact ⟨a.mul c, C*D, mul_nonneg p q, fun x => by simpa [mul_assoc] using mul_le_mul (b x) (d x) (abs_nonneg _) (by simpa)⟩
lemma dom_cc [TopologicalSpace X] [OpensMeasurableSpace X] (c : Continuous f) (s : HasCompactSupport f) (cw : Continuous w) (p : ∀ x, 0 < w x) : f ∈ Dom w := by
  obtain ⟨C, h⟩ := (c.mul (cw.inv₀ fun x => (p x).ne')).bounded_above_of_compact_support s.mul_right
  --> C : ℝ;  h : ∀ (x : X), ‖(f * w⁻¹) x‖ ≤ C
  refine ⟨c.measurable, |C|, abs_nonneg _, fun x => ?_⟩
  --> x : X  ⊢ |f x| ≤ |C| * w x
  rw [← div_le_iff₀ (p x)]; /-> ⊢ |f x| / w x ≤ |C| -/ simpa [abs_of_pos (p x), div_eq_mul_inv] using (h x).trans (le_abs_self C)
end
abbrev Cf := Fin 18 → Space
abbrev Cr := Fin 17 → Space
def w1 : Space → ℝ := gs (1/100) 0
lemma w1p (x) : 0 < w1 x := gs_pos _ _ _
lemma w1l (x) : w1 x ≤ 1 := gs_le (by norm_num) _ _
lemma w1i : Integrable w1 := (hi_gs (by norm_num) _).i
def wn {n} (x : Fin n → Space) : ℝ := ∏ i, w1 (x i)
lemma wnp {n} (x : Fin n → Space) : 0 < wn x := prod_pos fun _ _ => w1p _
lemma wnl {n} (x : Fin n → Space) : wn x ≤ 1 := prod_le_one (fun _ _ => (w1p _).le) fun _ _ => w1l _
lemma wni {n} : Integrable (wn (n := n)) := Integrable.fintype_prod fun _ => w1i
abbrev N1 := Dom w1
abbrev NN (n : ℕ) := Dom (wn (n := n))
lemma nn_int {n f g} (a : f ∈ NN n) (b : g ∈ NN n) : Integrable fun x => f x*g x := dom_int (dom_mul (dom_mono a wnl) b) wni
def ins (i : Fin 18) (y : Space) (r : Cr) : Cf := i.insertNth y r
def rem (i : Fin 18) (x : Cf) : Cr := i.removeNth x
@[simp] lemma ins_at (i y r) : ins i y r i = y := by simp [ins]
@[simp] lemma rem_ins (i y r) : rem i (ins i y r) = r := by simp [ins, rem]
lemma ins_rem (i y x) : ins i y (rem i x) = update x i y := by simp [ins, rem]
lemma ins_c (i) : Continuous fun p : Cr × Space => ins i p.2 p.1 := by unfold ins; /-> ⊢ Continuous fun p => i.insertNth p.2 p.1 -/ fun_prop
lemma wn_rem (i x) : wn x = w1 (x i)*wn (rem i x) := Fin.prod_univ_succAbove _ i
lemma HI.fub {F : Cf → ℝ} {a} (h : HI volume F a) (i) : HI volume (fun r => ∫ y, F (ins i y r)) a := by
  have := h.comp (volume_preserving_piFinSuccAbove (fun _ : Fin 18 => Space) i).symm
  --> this : HI volume (fun y => F ((MeasurableEquiv.piFinSuccAbove (fun x => Space) i).symm y)) a
  exact ⟨this.i.integral_prod_right, (integral_prod_symm _ this.i).symm.trans this.e⟩
def an (i : Fin 18) (h : Space → ℝ) (ψ : Cf → ℝ) (r : Cr) : ℝ := ip h fun y => ψ (ins i y r)
def Eo (i : Fin 18) (f h : Space → ℝ) (ψ : Cf → ℝ) (x : Cf) : ℝ := f (x i)*an i h ψ (rem i x)
section
variable {f h f' h' g : Space → ℝ} {ψ φ : Cf → ℝ} {i j : Fin 18}
lemma an_mem (i) (a : h ∈ N1) (b : ψ ∈ NN 18) : an i h ψ ∈ NN 17 := by
  obtain ⟨m, C, p, b⟩ := b
  --> m : Measurable ψ;  C : ℝ;  p : 0 ≤ C;  b : ∀ (x : Fin 18 → Space), |ψ x| ≤ C * wn x
  refine ⟨(((a.1.comp measurable_snd).mul (m.comp (ins_c i).measurable)).stronglyMeasurable.integral_prod_right' (ν := volume)).measurable, (∫ y, |h y|)*C, by positivity, fun r => ?_⟩
  --> r : Fin 17 → Space  ⊢ |an i h ψ r| ≤ (∫ (y : Space), |h y|) * C * wn r
  rw [mul_assoc, ← integral_mul_const, ← Real.norm_eq_abs]
  --> ⊢ ‖an i h ψ r‖ ≤ ∫ (a : Space), |h a| * (C * wn r)
  refine norm_integral_le_of_norm_le ((dom_int a w1i).abs.mul_const _) (.of_forall fun y => ?_)
  --> y : Space  ⊢ ‖h y * (fun y => ψ (ins i y r)) y‖ ≤ |h y| * (C * wn r)
  rw [norm_mul]; refine mul_le_mul_of_nonneg_left ((b _).trans (mul_le_mul_of_nonneg_left ?_ p)) (abs_nonneg _)
  --> ⊢ wn (ins i y r) ≤ wn r
  rw [wn_rem i, rem_ins]; /-> ⊢ w1 (ins i y r i) * wn r ≤ wn r -/ exact mul_le_of_le_one_left (wnp _).le (w1l _)
lemma Eo_mem (i) (c : f ∈ N1) (a : h ∈ N1) (b : ψ ∈ NN 18) : Eo i f h ψ ∈ NN 18 := by
  obtain ⟨m, C, p, b⟩ := an_mem i a b
  --> m : Measurable (an i h ψ);  C : ℝ;  p : 0 ≤ C;  b : ∀ (x : Fin 17 → Space), |an i h ψ x| ≤ C * wn x
  obtain ⟨n, D, q, c⟩ := c
  --> n : Measurable f;  D : ℝ;  q : 0 ≤ D;  c : ∀ (x : Space), |f x| ≤ D * w1 x
  refine ⟨(n.comp (measurable_pi_apply i)).mul (m.comp (by unfold rem Fin.removeNth; fun_prop)), C*D, by positivity, fun x => ?_⟩
  --> x : Fin 18 → Space  ⊢ |Eo i f h ψ x| ≤ C * D * wn x
  rw [Eo, abs_mul, wn_rem i x]
  --> ⊢ |f (x i)| * |an i h ψ (rem i x)| ≤ C * D * (w1 (x i) * wn (rem i x))
  exact (mul_le_mul (c _) (b _) (abs_nonneg _) (mul_nonneg q (w1p _).le)).trans (le_of_eq (by ring))
lemma Eo_in (i) (c : f ∈ N1) (a : h ∈ N1) (d : φ ∈ NN 18) (b : ψ ∈ NN 18) : ∫ x, φ x*Eo i f h ψ x = ∫ r, an i f φ r*an i h ψ r := by
  rw [← ((HI.of (nn_int d (Eo_mem i c a b))).fub i).e]; congr 1; ext r
  --> r : Cr  ⊢ ∫ (y : Space), φ (ins i y r) * Eo i f h ψ (ins i y r) = an i f φ r * an i h ψ r
  rw [an, ip, ← integral_mul_const]; congr 1; ext y; simp only [Eo, ins_at, rem_ins]; /-> y : Space  ⊢ φ (ins i y r) * (f y * an i h ψ r) = f y * φ (ins i y r) * an i h ψ r -/ ring
lemma Eo_adj (i) (c : f ∈ N1) (a : h ∈ N1) (d : φ ∈ NN 18) (b : ψ ∈ NN 18) : ∫ x, Eo i f h φ x*ψ x = ∫ x, φ x*Eo i h f ψ x := by
  simp only [mul_comm _ (ψ _)]; rw [Eo_in i c a b d, Eo_in i a c d b]; /-> ⊢ ∫ (r : Cr), an i f ψ r * an i h φ r = ∫ (r : Cr), an i h φ r * an i f ψ r -/ simp only [mul_comm]
lemma an_Eo (r) : an i g (Eo i f h ψ) r = ip g f*an i h ψ r := by
  rw [an, ip, ip, ← integral_mul_const]; /-> ⊢ ∫ (x : Space), g x * Eo i f h ψ (ins i x r) = ∫ (a : Space), g a * f a * an i h ψ r -/ simp only [Eo, ins_at, rem_ins, mul_assoc]
lemma Eo_Eo (n : i ≠ j) (x) : Eo i f h (Eo j f' h' ψ) x = f (x i)*f' (x j)*∫ y, ∫ z, h y*h' z*ψ (update (update x i y) j z) := by
  simp only [Eo, an, ip, ins_rem, update_of_ne n.symm, ← integral_const_mul]; congr 1; ext y; congr 1; ext z; /-> y z : Space  ⊢ f (x i) * (h y * (f' (x j) * (h' z * ψ (update (update x i y) j z)))) = f (x i) * f' (x j) * (h y * h' z * ψ (update (update x i y) j z)) -/ ring
lemma sw2 (a : h ∈ N1) (b : h' ∈ N1) (c : ψ ∈ NN 18) (x) : ∫ y, ∫ z, h y*h' z*ψ (update (update x i y) j z) = ∫ z, ∫ y, h' z*h y*ψ (update (update x i y) j z) := by
  obtain ⟨m, C, _, k⟩ := dom_mono c wnl
  --> m : Measurable ψ;  C : ℝ;  left✝ : 0 ≤ C;  k : ∀ (x : Fin 18 → Space), |ψ x| ≤ C * (fun x => 1) x
  simp only [mul_comm (h' _)]
  --> ⊢ … = ∫ (z : Space) (y : Space), h y * h' z * ψ (update (update x i y) j z)
  exact integral_integral_swap (((dom_int a w1i).mul_prod (dom_int b w1i)).mul_bdd (m.comp (f := fun p : Space × Space => update (update x i p.1) j p.2) (by fun_prop)).aestronglyMeasurable (.of_forall fun _ => k _))
lemma Eo_comm (n : i ≠ j) (a : h ∈ N1) (b : h' ∈ N1) (c : ψ ∈ NN 18) : Eo i f h (Eo j f' h' ψ) = Eo j f' h' (Eo i f h ψ) := by
  ext x; rw [Eo_Eo n, Eo_Eo n.symm, sw2 a b c]; /-> x : Cf  ⊢ f (x i) * f' (x j) * ∫ (z : Space) (y : Space), h' z * h y * ψ (update (update x i y) j z) = f' (x j) * f (x i) * ∫ (y : Space) (z : Space), h' y * h z * ψ (update (update x j y) i z) -/ simp only [update_comm n, mul_comm (f _)]
lemma Eo_pauli (n : i ≠ j) (p : ∀ x, ψ (x ∘ Equiv.swap i j) = -ψ x) (a : f ∈ N1) (b : h ∈ N1) (c : ψ ∈ NN 18) :
    ∫ x, Eo i f h ψ x*Eo j f h ψ x ≤ 0 := by
  have w : w1 ∈ N1 := ⟨(gs_c _ _).measurable, 1, zero_le_one, fun x => by simp [abs_of_pos (w1p x)]⟩
  have wp : 0 < ip w1 w1 := by rw [ip, w1, (hi_gg (by norm_num) _ _).e]; unfold gs gv; /-> ⊢ 0 < rexp (-(1 / 100 * (1 / 100) / (1 / 100 + 1 / 100)) * ‖0 - 0‖ ^ 2) * √(π / (1 / 100 + 1 / 100)) ^ 3 -/ positivity
  have s (x : Cf) (y z) : ψ (update (update x i z) j y) = -ψ (update (update x i y) j z) := by
    rw [← p]; congr 1; funext k; simp only [comp, update_apply, Equiv.swap_apply_def]; /-> k : Fin 18  ⊢ (if k = j then y else if k = i then z else x k) = if (if k = i then j else if k = j then i else k) = j then z else if (if k = i then j else if k = j then i else k) = i then y else x (if k = i then j else if k = j then i else k) -/ grind
  have m := Eo_mem j w a c
  --> m : Eo j w1 f ψ ∈ NN 18
  have m2 := Eo_mem i w b m
  --> m2 : Eo i w1 h (Eo j w1 f ψ) ∈ NN 18
  have P : 0 ≤ ∫ x, Eo i w1 h (Eo j w1 f ψ) x*Eo i w1 h (Eo j w1 f ψ) x := integral_nonneg fun _ => mul_self_nonneg _
  have ee (i f φ x) : Eo i f w1 (Eo i w1 f φ) x = ip w1 w1*Eo i f f φ x := by rw [Eo, an_Eo, Eo]; /-> ⊢ f (x i) * (ip w1 w1 * an i f φ (rem i x)) = ip w1 w1 * (f (x i) * an i f φ (rem i x)) -/ ring
  rw [Eo_adj i w b m m2] at P
  --> P : 0 ≤ ∫ (x : Cf), Eo j w1 f ψ x * Eo i h w1 (Eo i w1 h (Eo j w1 f ψ)) x
  simp only [ee, mul_left_comm _ (ip w1 w1), integral_const_mul, mul_nonneg_iff_of_pos_left wp] at P
  --> P : 0 ≤ ∫ (a : Cf), Eo j w1 f ψ a * Eo i h h (Eo j w1 f ψ) a
  rw [Eo_comm n b a c, Eo_adj j w a c (Eo_mem j w a (Eo_mem i b b c))] at P
  --> P : 0 ≤ ∫ (x : Cf), ψ x * Eo j f w1 (Eo j w1 f (Eo i h h ψ)) x
  simp only [ee, mul_left_comm _ (ip w1 w1), integral_const_mul, mul_nonneg_iff_of_pos_left wp] at P
  --> P : 0 ≤ ∫ (a : Cf), ψ a * Eo j f f (Eo i h h ψ) a
  rw [Eo_adj i a b c (Eo_mem j a b c), ← neg_nonneg, ← integral_neg]
  --> ⊢ 0 ≤ ∫ (a : Cf), -(ψ a * Eo i h f (Eo j f h ψ) a)
  refine P.trans (le_of_eq ?_); congr 1; ext x
  --> x : Cf  ⊢ ψ x * Eo j f f (Eo i h h ψ) x = -(ψ x * Eo i h f (Eo j f h ψ) x)
  rw [← Eo_comm n b a c, Eo_Eo n, Eo_Eo n, sw2 b a c]
  --> ⊢ ψ x * (h (x i) * f (x j) * ∫ (z : Space) (y : Space), f z * h y * ψ (update (update x i y) j z)) = -(ψ x * (h (x i) * f (x j) * ∫ (y : Space) (z : Space), f y * h z * ψ (update (update x i y) j z)))
  simp only [← mul_neg, ← integral_neg]; congr 3; ext y; congr 1; ext z; /-> y z : Space  ⊢ f y * h z * ψ (update (update x i z) j y) = f y * h z * -ψ (update (update x i y) j z) -/ rw [s]
end
open RealInnerProductSpace
abbrev F1 := Space → ℝ
def HH := ↥(NN 18)
instance : AddCommGroup HH := inferInstanceAs (AddCommGroup (NN 18))
instance : Module ℝ HH := inferInstanceAs (Module ℝ (NN 18))
def HH.at (x : Cf) : HH →ₗ[ℝ] ℝ := ⟨⟨fun f => f.1 x, fun _ _ => rfl⟩, fun _ _ => rfl⟩
def HH.mk (f : Cf → ℝ) (h : f ∈ NN 18) : HH := ⟨f, h⟩
lemma HH.at_mk (f h x) : HH.at x (.mk f h) = f x := rfl
lemma HH.ext {f g : HH} (h : ∀ x, HH.at x f = HH.at x g) : f = g := Subtype.ext (funext h)
instance hcore : PreInnerProductSpace.Core ℝ HH where
  inner f g := ∫ x, HH.at x f*HH.at x g
  conj_inner_symm f g := by simp [mul_comm]
  re_inner_nonneg f := integral_nonneg (f := fun x => HH.at x f*HH.at x f) fun _ => mul_self_nonneg _
  add_left f g h := by simp only [map_add, add_mul]; /-> ⊢ ∫ (x : Cf), (HH.at x) f * (HH.at x) h + (HH.at x) g * (HH.at x) h = (∫ (x : Cf), (HH.at x) f * (HH.at x) h) + ∫ (x : Cf), (HH.at x) g * (HH.at x) h -/ exact integral_add (nn_int f.2 h.2) (nn_int g.2 h.2)
  smul_left f g t := by simp [mul_assoc, integral_const_mul]
instance : SeminormedAddCommGroup HH := InnerProductSpace.Core.toSeminormedAddCommGroup (𝕜 := ℝ)
instance : InnerProductSpace ℝ HH := .ofCore hcore
lemma HH.hi (f g : HH) : HI volume (fun x => HH.at x f*HH.at x g) ⟪f, g⟫ := ⟨nn_int f.2 g.2, rfl⟩
lemma HH.in (f g a b) : ⟪HH.mk f a, HH.mk g b⟫ = ∫ x, f x*g x := rfl
lemma ex_pr : ∃ p : F1 →ₗ[ℝ] F1, (∀ f, p f ∈ N1) ∧ ∀ f ∈ N1, p f = f := by
  obtain ⟨g, h⟩ := LinearMap.exists_extend (LinearMap.id : N1 →ₗ[ℝ] N1)
  --> g : (Space → ℝ) →ₗ[ℝ] ↥N1;  h : g ∘ₗ N1.subtype = LinearMap.id
  exact ⟨N1.subtype ∘ₗ g, fun f => (g f).2, fun f k => congrArg Subtype.val (LinearMap.congr_fun h ⟨f, k⟩)⟩
def pr := ex_pr.choose
lemma prm (f) : pr f ∈ N1 := ex_pr.choose_spec.1 f
lemma pre {f} (h : f ∈ N1) : pr f = f := ex_pr.choose_spec.2 f h
lemma ip_add {f g h} (a : f ∈ N1) (b : g ∈ N1) (c : Bd h) : ip (f+g) h = ip f h+ip g h := by
  simp only [ip, Pi.add_apply, mul_comm _ (h _), mul_add]
  --> ⊢ ∫ (x : Space), h x * f x + h x * g x = (∫ (x : Space), h x * f x) + ∫ (x : Space), h x * g x
  exact integral_add (dom_int (dom_mul c a) w1i) (dom_int (dom_mul c b) w1i)
lemma ip_smul (t : ℝ) (f h) : ip (t • f) h = t*ip f h := by simp [ip, mul_assoc, integral_const_mul]
lemma ip_comm (f h) : ip f h = ip h f := by simp [ip, mul_comm]
def symB (B : F1 → F1 → ℝ) (s : ∀ f g, B f g = B g f) (a : ∀ f g h, B (f+g) h = B f h+B g h) (m : ∀ (t : ℝ) f h, B (t • f) h = t*B f h) : F1 →ₗ[ℝ] F1 →ₗ[ℝ] ℝ :=
  .mk₂ ℝ B a m (fun f g h => by simp only [s f, a]) (fun t f g => by simp only [s f, m, smul_eq_mul])
def IP := symB (fun f g => ip (pr f) (pr g)) (fun _ _ => ip_comm _ _) (fun f g h => by rw [map_add, ip_add (prm _) (prm _) (dom_mono (prm _) w1l)]) (by simp [ip_smul])
lemma IP_eq (f g) : IP f g = ip (pr f) (pr g) := rfl
lemma an_add (ψ : HH) (i f g r) : an i (pr (f+g)) ψ.1 r = an i (pr f) ψ.1 r+an i (pr g) ψ.1 r := by
  obtain ⟨m, C, p, k⟩ := dom_mono ψ.2 wnl
  --> m : Measurable ↑ψ;  C : ℝ;  p : 0 ≤ C;  k : ∀ (x : Fin 18 → Space), |↑ψ x| ≤ C * (fun x => 1) x
  rw [map_add]; /-> ⊢ an i (pr f + pr g) (↑ψ) r = an i (pr f) (↑ψ) r + an i (pr g) (↑ψ) r -/ exact ip_add (prm _) (prm _) ⟨m.comp ((ins_c i).comp (Continuous.prodMk_right r)).measurable, C, p, fun _ => k _⟩
lemma an_smul (t : ℝ) (ψ i f r) : an i (t • f) ψ r = t*an i f ψ r := ip_smul _ _ _
namespace HH
variable (ψ : HH)
def gi (i : Fin 18) := symB (fun f g => ∫ r, an i (pr f) ψ.1 r*an i (pr g) ψ.1 r) (by simp [mul_comm])
  (fun f g h => by simp only [an_add, add_mul]; /-> ⊢ ∫ (r : Cr), an i (pr f) (↑ψ) r * an i (pr h) (↑ψ) r + an i (pr g) (↑ψ) r * an i (pr h) (↑ψ) r = (∫ (r : Cr), an i (pr f) (↑ψ) r * an i (pr h) (↑ψ) r) + ∫ (r : Cr), an i (pr g) (↑ψ) r * an i (pr h) (↑ψ) r -/ apply integral_add <;> exact nn_int (an_mem _ (prm _) ψ.2) (an_mem _ (prm _) ψ.2))
  (by simp [an_smul, mul_assoc, integral_const_mul])
lemma gi_eq (i f g) : ψ.gi i f g = ∫ r, an i (pr f) ψ.1 r*an i (pr g) ψ.1 r := rfl
def ga := ∑ i, ψ.gi i
lemma ga_eq (f g) : ψ.ga f g = ∑ i, ψ.gi i f g := by simp [ga]
lemma ga_comm (f g) : ψ.ga f g = ψ.ga g f := by simp [ga_eq, gi_eq, mul_comm]
def Ei (i : Fin 18) (f h : F1) : HH := .mk _ (Eo_mem i (prm f) (prm h) ψ.2)
def E : F1 →ₗ[ℝ] F1 →ₗ[ℝ] HH := ∑ i, .mk₂ ℝ (ψ.Ei i)
  (fun _ _ _ => ext fun x => by simp [Ei, at_mk, Eo, add_mul]) (fun _ _ _ => ext fun x => by simp [Ei, at_mk, Eo, mul_assoc])
  (fun _ _ _ => ext fun x => by rw [map_add]; simp only [Ei, at_mk, Eo, an_add, mul_add]) (fun _ _ _ => ext fun x => by simp [Ei, at_mk, Eo, an_smul, mul_left_comm])
lemma E_eq (f h) : ψ.E f h = ∑ i, ψ.Ei i f h := by simp [E]
lemma Eii (i f h f' h') : ⟪ψ.Ei i f h, ψ.Ei i f' h'⟫ = IP f f'*ψ.gi i h h' := by
  rw [Ei, Ei, HH.in, Eo_in i (prm _) (prm _) (Eo_mem i (prm f) (prm h) ψ.2) ψ.2, IP_eq, ip_comm]
  --> ⊢ ∫ (r : Cr), an i (pr f') (Eo i (pr f) (pr h) ↑ψ) r * an i (pr h') (↑ψ) r = ip (pr f') (pr f) * ((ψ.gi i) h) h'
  simp only [an_Eo, mul_assoc, integral_const_mul, gi_eq]
lemma comm (f h f' h') : ⟪ψ.E f h, ψ.E f' h'⟫ = ⟪ψ.E h f, ψ.E h' f'⟫+(IP f f'*ψ.ga h h'-IP h h'*ψ.ga f f') := by
  have k (i j) : ⟪ψ.Ei i f h, ψ.Ei j f' h'⟫ = ⟪ψ.Ei i h f, ψ.Ei j h' f'⟫+if i=j then IP f f'*ψ.gi i h h'-IP h h'*ψ.gi i f f' else 0 := by
    split_ifs with e
    --> e : i = j
    --> ⊢ ⟪ψ.Ei i f h, ψ.Ei j f' h'⟫ = ⟪ψ.Ei i h f, ψ.Ei j h' f'⟫ + ((IP f) f' * ((ψ.gi i) h) h' - (IP h) h' * ((ψ.gi i) f) f')
    · rw [e, Eii, Eii]; /-> ⊢ (IP f) f' * ((ψ.gi j) h) h' = (IP h) h' * ((ψ.gi j) f) f' + ((IP f) f' * ((ψ.gi j) h) h' - (IP h) h' * ((ψ.gi j) f) f') -/ ring
    --> e : ¬i = j  ⊢ ⟪ψ.Ei i f h, ψ.Ei j f' h'⟫ = ⟪ψ.Ei i h f, ψ.Ei j h' f'⟫ + 0
    · rw [add_zero, real_inner_comm _ (ψ.Ei i h f)]; simp only [Ei, HH.in]
      --> ⊢ ∫ (x : Cf), Eo i (pr f) (pr h) (↑ψ) x * Eo j (pr f') (pr h') (↑ψ) x = ∫ (x : Cf), Eo j (pr h') (pr f') (↑ψ) x * Eo i (pr h) (pr f) (↑ψ) x
      rw [Eo_adj i (prm _) (prm _) ψ.2 (Eo_mem _ (prm _) (prm _) ψ.2), Eo_adj j (prm _) (prm _) ψ.2 (Eo_mem _ (prm _) (prm _) ψ.2), Eo_comm e (prm _) (prm _) ψ.2]
  simp only [E_eq, sum_inner, inner_sum, k, sum_add_distrib, ga_eq, mul_sum]; /-> ⊢ (∑ x, ∑ x_1, ⟪ψ.Ei x_1 h f, ψ.Ei x h' f'⟫ + ∑ x, ∑ x_1, if x_1 = x then (IP f) f' * ((ψ.gi x_1) h) h' - (IP h) h' * ((ψ.gi x_1) f) f' else 0) = ∑ x, ∑ x_1, ⟪ψ.Ei x_1 h f, ψ.Ei x h' f'⟫ + (∑ i, (IP f) f' * ((ψ.gi i) h) h' - ∑ i, (IP h) h' * ((ψ.gi i) f) f') -/ simp
lemma pauli (p : Pauli 9 ψ.1) (f h) : ‖ψ.E f h‖^2 ≤ 2*(IP f f*ψ.ga h h) := by
  have k (s : Finset (Fin 18)) (hs : ∀ i ∈ s, ∀ j ∈ s, (i.1<9 ↔ j.1<9)) : ‖∑ i ∈ s, ψ.Ei i f h‖^2 ≤ ∑ i ∈ s, IP f f*ψ.gi i h h := by
    rw [← real_inner_self_eq_norm_sq, sum_inner]; refine sum_le_sum fun i hi => ?_
    --> i : Fin 18;  hi : i ∈ s  ⊢ ⟪ψ.Ei i f h, ∑ i ∈ s, ψ.Ei i f h⟫ ≤ (IP f) f * ((ψ.gi i) h) h
    rw [inner_sum, ← add_sum_erase _ _ hi, Eii, add_le_iff_nonpos_right]
    --> ⊢ ∑ x ∈ s.erase i, ⟪ψ.Ei i f h, ψ.Ei x f h⟫ ≤ 0
    refine sum_nonpos fun j hj => ?_
    --> j : Fin 18;  hj : j ∈ s.erase i  ⊢ ⟪ψ.Ei i f h, ψ.Ei j f h⟫ ≤ 0
    obtain ⟨n, hj⟩ := mem_erase.1 hj
    --> n : j ≠ i;  hj : j ∈ s
    rw [Ei, Ei, HH.in]
    --> ⊢ ∫ (x : Cf), Eo i (pr f) (pr h) (↑ψ) x * Eo j (pr f) (pr h) (↑ψ) x ≤ 0
    exact Eo_pauli n.symm (p i j n.symm (hs i hi j hj)) (prm _) (prm _) ψ.2
  rw [E_eq, ga_eq, mul_sum]
  --> ⊢ ‖∑ i, ψ.Ei i f h‖ ^ 2 ≤ 2 * ∑ i, (IP f) f * ((ψ.gi i) h) h
  rw [← sum_filter_add_sum_filter_not univ (fun i : Fin 18 => i.1<9), ← sum_filter_add_sum_filter_not univ (fun i : Fin 18 => i.1<9)]
  --> ⊢ ‖∑ x with ↑x < 9, ψ.Ei x f h + ∑ x with ¬↑x < 9, ψ.Ei x f h‖ ^ 2 ≤ 2 * (∑ x with ↑x < 9, (IP f) f * ((ψ.gi x) h) h + ∑ x with ¬↑x < 9, (IP f) f * ((ψ.gi x) h) h)
  have t (a b : HH) (x y) (p : ‖a‖^2 ≤ x) (q : ‖b‖^2 ≤ y) : ‖a+b‖^2 ≤ 2*(x+y) := by linarith [norm_add_sq_real a b, norm_sub_sq_real a b, sq_nonneg ‖a-b‖]
  exact t _ _ _ _ (k _ (by decide)) (k _ (by decide))
lemma mulX {g f h : F1} (b : Bd g) (hf : f ∈ N1) (hh : h ∈ N1) :
    HI volume (fun x => (∑ i, g (x i))*ψ.1 x*HH.at x (ψ.E f h-ψ.E h f)) (ψ.ga (g*f) h-ψ.ga (g*h) f) := by
  have m (i) : (fun x => g (x i)*ψ.1 x) ∈ NN 18 := let ⟨m, C, p, k⟩ := b; dom_mul ⟨m.comp (measurable_pi_apply i), C, p, fun _ => k _⟩ ψ.2
  have k (i j) : HI volume (fun x => g (x j)*ψ.1 x*Eo i f h ψ.1 x-g (x j)*ψ.1 x*Eo i h f ψ.1 x) (if j=i then ψ.gi i (g*f) h-ψ.gi i (g*h) f else 0) := by
    refine ((HI.of (nn_int (m j) (Eo_mem i hf hh ψ.2))).sub (.of (nn_int (m j) (Eo_mem i hh hf ψ.2)))).c (fun _ => rfl) ?_
    --> ⊢ … = (∫ (x : Fin 18 → Space), g (x j) * ↑ψ x * Eo i f h (↑ψ) x) - ∫ (x : Fin 18 → Space), g (x j) * ↑ψ x * Eo i h f (↑ψ) x
    rw [Eo_in i hf hh (m j) ψ.2, Eo_in i hh hf (m j) ψ.2]
    --> ⊢ … = (∫ (r : Cr), an i f (fun x => g (x j) * ↑ψ x) r * an i h (↑ψ) r) - ∫ (r : Cr), an i h (fun x => g (x j) * ↑ψ x) r * an i f (↑ψ) r
    split_ifs with e
    --> e : j = i
    --> ⊢ ((ψ.gi i) (g * f)) h - ((ψ.gi i) (g * h)) f = (∫ (r : Cr), an i f (fun x => g (x j) * ↑ψ x) r * an i h (↑ψ) r) - ∫ (r : Cr), an i h (fun x => g (x j) * ↑ψ x) r * an i f (↑ψ) r
    · simp only [e, gi_eq, pre hf, pre hh, pre (f := g*f) (dom_mul b hf), pre (f := g*h) (dom_mul b hh), an, ip, ins_at, Pi.mul_apply, mul_assoc, mul_left_comm (g _)]
    --> e : ¬j = i
    --> ⊢ 0 = (∫ (r : Cr), an i f (fun x => g (x j) * ↑ψ x) r * an i h (↑ψ) r) - ∫ (r : Cr), an i h (fun x => g (x j) * ↑ψ x) r * an i f (↑ψ) r
    · obtain ⟨k, rfl⟩ := Fin.exists_succAbove_eq e
      --> k : Fin 17;  e : ¬i.succAbove k = i
      --> ⊢ 0 = (∫ (r : Cr), an i f (fun x => g (x (i.succAbove k)) * ↑ψ x) r * an i h (↑ψ) r) - ∫ (r : Cr), an i h (fun x => g (x (i.succAbove k)) * ↑ψ x) r * an i f (↑ψ) r
      have this (f : F1) (r : Cr) : an i f (fun x => g (x (i.succAbove k))*ψ.1 x) r = g (r k)*an i f ψ.1 r := by
        simp only [an, ip, ins, Fin.insertNth_apply_succAbove, mul_left_comm (f _), integral_const_mul]
      simp only [this, mul_right_comm _ (an i f _ _), sub_self]
  refine (HI.sum univ fun i _ => HI.sum univ fun j _ => k i j).c (fun x => ?_) (by simp [ga_eq])
  --> x : Fin 18 → Space
  --> ⊢ … = ∑ i, ∑ i_1, (g (x i_1) * ↑ψ x * Eo i f h (↑ψ) x - g (x i_1) * ↑ψ x * Eo i h f (↑ψ) x)
  simp only [map_sub, E_eq, map_sum, Ei, at_mk, pre hf, pre hh, sum_sub_distrib, ← sum_mul, ← mul_sum, mul_sub]
end HH
end
end
section
open MeasureTheory Finset Real
noncomputable section
open MvPolynomial
open Numerics (yc qq qt yg yn om om0 ge red zc)
@[simp] lemma Ndf (n) : Numerics.df n = df n := by
  induction n using Nat.twoStepInduction <;> rw [Numerics.df] <;> simp [df, *]
@[simp] lemma Ngf (l k) : Numerics.gf l k = gf l k := by
  induction l generalizing k <;> rw [Numerics.gf] <;> simp [gf, *]
@[simp] lemma Npc (l k) : Numerics.pc l k = pc l k := by unfold Numerics.pc pc; /-> ⊢ (if (l + k) % 2 = 0 then (2 * ↑l + 1) * (-1) ^ ((l - k) / 2) * ↑(l.choose ((l - k) / 2)) * (↑(l + k).factorial / (↑l.factorial * ↑k.factorial)) / 2 ^ l else 0) = ↑(if (l + k) % 2 = 0 then (2 * ↑l + 1) * (-1) ^ ((l - k) / 2) * ↑(l.choose ((l - k) / 2)) * (↑(l + k).factorial / (↑l.factorial * ↑k.factorial)) / 2 ^ l else 0) -/ split_ifs <;> simp
@[simp] lemma Ngv : Numerics.gv = gv := rfl
lemma Ntl {a} (h : 0 < a) (n r) : Numerics.tl n a r = Tl a r n := by
  induction n using Nat.strong_induction_on with | _ n ih => ?_
  --> ih : ∀ m < n, Numerics.tl m a r = Tl a r m
  rw [Numerics.tl]; rcases n with _ | n
  --> ih : ∀ m < 0, Numerics.tl m a r = Tl a r m
  --> ⊢ (if 0 = 0 then √(π / a) / 2 - √π / 2 / √a * Numerics.erf (√a * r) else (r ^ (0 - 1) * rexp (-a * r ^ 2) + ↑(0 - 1) * Numerics.tl (0 - 2) a r) / (2 * a)) = Tl a r 0
  · rw [Tl_0 h]; rfl
  --> ih : ∀ m < n + 1, Numerics.tl m a r = Tl a r m
  --> ⊢ (if n + 1 = 0 then √(π / a) / 2 - √π / 2 / √a * Numerics.erf (√a * r) else (r ^ (n + 1 - 1) * rexp (-a * r ^ 2) + ↑(n + 1 - 1) * Numerics.tl (n + 1 - 2) a r) / (2 * a)) = Tl a r (n + 1)
  · rw [Tl_succ h, ih _ (by omega)]; /-> ⊢ (if n + 1 = 0 then … else (r ^ (n + 1 - 1) * rexp (-a * r ^ 2) + ↑(n + 1 - 1) * Tl a r (n + 1 - 2)) / (2 * a)) = (r ^ n * rexp (-a * r ^ 2) + ↑n * Tl a r (n - 1)) / (2 * a) -/ simp
lemma qq_eq (l m h n k j) : qq l m h n k j = ∑ a ∈ range (l-k+1), ∑ b ∈ range (h-j+1), yc l m k a*yc h n j b*(Numerics.df (a+b)*Numerics.df (l-k-a+(h-j-b))) := by
  unfold qq; sc a ha; /-> a : ℕ;  ha : a ∈ range (l - k + 1)  ⊢ (if yc l m k a = 0 then 0 else …) = ∑ b ∈ range (h - j + 1), yc l m k a * yc h n j b * (Numerics.df (a + b) * Numerics.df (l - k - a + (h - j - b))) -/ split_ifs with e <;> simp [e]
def den (l : ℕ) (c : ℕ → ℕ → ℝ) : Po := ∑ k ∈ range (l+1), ∑ a ∈ range (l-k+1), C (c k a)*(X 0^a*X 1^(l-k-a)*X 2^k)
lemma den_coeff (l c d) : coeff d (den l c) = if d 0+d 1+d 2 = l then c (d 2) (d 0) else 0 := by
  have (a b k : ℕ) : coeff d (X 0^a*X 1^b*X 2^k : Po) = if a=d 0 then if k=d 2 then if b=d 1 then 1 else 0 else 0 else 0 := by
    simp [X_pow_eq_monomial, monomial_mul, Finsupp.ext_iff, Fin.forall_fin_succ]; /-> ⊢ (if a = d 0 ∧ b = d 1 ∧ k = d 2 then 1 else 0) = … -/ grind
  simp only [den, coeff_sum, coeff_C_mul, this, mul_ite, mul_zero, mul_one, sum_ite_eq']
  --> ⊢ (∑ x ∈ range (l + 1), if d 0 ∈ range (l - x + 1) then if x = d 2 then if l - x - d 0 = d 1 then c x (d 0) else 0 else 0 else 0) = …
  by_cases e : d 2 ∈ range (l+1)
  --> e : d 2 ∈ range (l + 1)
  · rw [sum_eq_single_of_mem _ e] <;> grind
  --> e : d 2 ∉ range (l + 1)
  · rw [sum_eq_zero] <;> grind
lemma Gs3 (a b k : ℕ) : Gs 0 1 (X 0^a*X 1^b*X 2^k) = df a*df b*df k := by
  simp [X_pow_eq_monomial, monomial_mul, Gs_mon, Fin.prod_univ_three, mom0]
def YY (l m : ℕ) : Po := C (yn ((m+1)/2) l)*den l (yc l m)
lemma YY_mul (l m h n) : YY l m*YY h n = C (yn ((m+1)/2) l*yn ((n+1)/2) h)*∑ k ∈ range (l+1), ∑ j ∈ range (h+1), ∑ a ∈ range (l-k+1), ∑ b ∈ range (h-j+1),
    C (yc l m k a*yc h n j b)*(X 0^(a+b)*X 1^(l-k-a+(h-j-b))*X 2^(k+j)) := by
  rw [YY, YY, mul_mul_mul_comm, C_mul, den, den, sum_mul_sum]; congr 1; sc k hk; sc j hj; rw [sum_mul_sum]; simp only [C_mul]; /-> k : ℕ;  hk : k ∈ range (l + 1);  j : ℕ;  hj : j ∈ range (h + 1)  ⊢ ∑ i ∈ range (l - k + 1), ∑ j_1 ∈ range (h - j + 1), C (yc l m k i) * (X 0 ^ i * X 1 ^ (l - k - i) * X 2 ^ k) * (C (yc h n j j_1) * (X 0 ^ j_1 * X 1 ^ (h - j - j_1) * X 2 ^ j)) = ∑ x ∈ range (l - k + 1), ∑ x_1 ∈ range (h - j + 1), C (yc l m k x) * C (yc h n j x_1) * (X 0 ^ (x + x_1) * X 1 ^ (l - k - x + (h - j - x_1)) * X 2 ^ (k + j)) -/ scr
lemma YY_hom (l m) : (YY l m).IsHomogeneous l := by
  refine .C_mul (.sum _ _ _ fun k hk => .sum _ _ _ fun a ha => .C_mul ?_ _) _
  --> k : ℕ;  hk : k ∈ range (l + 1);  a : ℕ;  ha : a ∈ range (l - k + 1)
  --> ⊢ (X 0 ^ a * X 1 ^ (l - k - a) * X 2 ^ k).IsHomogeneous l
  convert ((isHomogeneous_X_pow (R := ℝ) (0:Fin 3) a).mul (isHomogeneous_X_pow 1 (l-k-a))).mul (isHomogeneous_X_pow 2 k) using 1
  --> ⊢ l = a + (l - k - a) + k
  grind
def Facts.H (F : Facts) : HS where
  Y := YY
  h l hl m hm := ⟨YY_hom l m, by
    --> ⊢ ∑ i, (pderiv i) ((pderiv i) (YY l m)) = 0
    ext d
    --> d : Fin 3 →₀ ℕ  ⊢ coeff d (∑ i, (pderiv i) ((pderiv i) (YY l m))) = coeff d 0
    simp only [coeff_sum, coeff_pderiv, YY, coeff_C_mul, den_coeff, Fin.sum_univ_three, coeff_add]
    simp only [Finsupp.add_apply, Finsupp.single_apply, Fin.reduceEq, if_true, if_false, add_zero, coeff_zero]
    --> ⊢ (yn ((m + 1) / 2) l * if d 0 + 1 + 1 + d 1 + d 2 = l then yc l m (d 2) (d 0 + 1 + 1) else 0) * (↑(d 0 + 1) + 1) * (↑(d 0) + 1) + (yn ((m + 1) / 2) l * if d 0 + (d 1 + 1 + 1) + d 2 = l then yc l m (d 2) (d 0) else 0) * (↑(d 1 + 1) + 1) * (↑(d 1) + 1) + (yn ((m + 1) / 2) l * if d 0 + d 1 + (d 2 + 1 + 1) = l then yc l m (d 2 + 1 + 1) (d 0) else 0) * (↑(d 2 + 1) + 1) * (↑(d 2) + 1) = 0
    split_ifs <;> try omega
    --> h✝² : d 0 + 1 + 1 + d 1 + d 2 = l;  h✝¹ : d 0 + (d 1 + 1 + 1) + d 2 = l
    --> h✝ : d 0 + d 1 + (d 2 + 1 + 1) = l
    --> ⊢ yn ((m + 1) / 2) l * yc l m (d 2) (d 0 + 1 + 1) * (↑(d 0 + 1) + 1) * (↑(d 0) + 1) + yn ((m + 1) / 2) l * yc l m (d 2) (d 0) * (↑(d 1 + 1) + 1) * (↑(d 1) + 1) + yn ((m + 1) / 2) l * yc l m (d 2 + 1 + 1) (d 0) * (↑(d 2 + 1) + 1) * (↑(d 2) + 1) = 0
    · have := (F.f_harm l hl m (mr hm) (d 2) (by omega) (d 0) (by omega)).resolve_left (by omega)
      --> this : (↑(d 0) + 2) * (↑(d 0) + 1) * yc l m (d 2) (d 0 + 2) + (↑(l - 2 - d 0 - d 2) + 2) * (↑(l - 2 - d 0 - d 2) + 1) * yc l m (d 2) (d 0) + (↑(d 2) + 2) * (↑(d 2) + 1) * yc l m (d 2 + 2) (d 0) = 0
      rw [show l-2-d 0-d 2 = d 1 by omega] at this
      --> this : … + (↑(d 1) + 2) * (↑(d 1) + 1) * yc l m (d 2) (d 0) + … = 0
      push_cast; /-> ⊢ … * (↑(d 0) + 1 + 1) * (↑(d 0) + 1) + … * (↑(d 1) + 1 + 1) * (↑(d 1) + 1) + … * (↑(d 2) + 1 + 1) * (↑(d 2) + 1) = 0 -/ linear_combination yn ((m+1)/2) l*this
    --> h✝² : ¬d 0 + 1 + 1 + d 1 + d 2 = l;  h✝¹ : ¬d 0 + (d 1 + 1 + 1) + d 2 = l
    --> h✝ : ¬d 0 + d 1 + (d 2 + 1 + 1) = l
    --> ⊢ yn ((m + 1) / 2) l * 0 * (↑(d 0 + 1) + 1) * (↑(d 0) + 1) + yn ((m + 1) / 2) l * 0 * (↑(d 1 + 1) + 1) * (↑(d 1) + 1) + yn ((m + 1) / 2) l * 0 * (↑(d 2 + 1) + 1) * (↑(d 2) + 1) = 0
    · simp⟩
  o l hl m hm h hh n hn := by
    --> ⊢ sP (YY l m * YY h n) = if l = h ∧ m = n then 1 else 0
    rw [sP_Gs ((YY_hom l m).mul (YY_hom h n))]
    --> ⊢ (Gs 0 1) (YY l m * YY h n) / (↑(df (l + h + 2)) + ↑(df (l + h + 3))) = if l = h ∧ m = n then 1 else 0
    · have : Gs 0 1 (YY l m*YY h n) = yn ((m+1)/2) l*yn ((n+1)/2) h*∑ k ∈ range (l+1), ∑ j ∈ range (h+1), (if m=n then qt ((m+1)/2) l h k j else 0)*df (k+j) := by
        simp only [YY_mul, Gs_Cm, map_sum, Gs3]; congr 1; sc k hk; sc j hj
        --> k : ℕ;  hk : k ∈ range (l + 1);  j : ℕ;  hj : j ∈ range (h + 1)
        --> ⊢ ∑ x ∈ range (l - k + 1), ∑ x_1 ∈ range (h - j + 1), yc l m k x * yc h n j x_1 * (↑(df (x + x_1)) * ↑(df (l - k - x + (h - j - x_1))) * ↑(df (k + j))) = …
        rw [← F.f_qq l hl m (mr hm) h hh n (mr hn) k (mr hk) j (mr hj)]; simp only [qq_eq, Ndf, sum_mul]; /-> ⊢ … = ∑ x ∈ range (l - k + 1), ∑ i ∈ range (h - j + 1), yc l m k x * yc h n j i * (↑(df (x + i)) * ↑(df (l - k - x + (h - j - i)))) * ↑(df (k + j)) -/ scr
      rw [this]; by_cases e : m=n; swap; /-> e : ¬m = n  ⊢ (yn ((m + 1) / 2) l * yn ((n + 1) / 2) h * ∑ k ∈ range (l + 1), ∑ j ∈ range (h + 1), (if m = n then qt ((m + 1) / 2) l h k j else 0) * ↑(df (k + j))) / … = if l = h ∧ m = n then 1 else 0 -/ simp [e]
      --> e : m = n
      --> ⊢ (yn ((m + 1) / 2) l * yn ((n + 1) / 2) h * ∑ k ∈ range (l + 1), ∑ j ∈ range (h + 1), (if m = n then qt ((m + 1) / 2) l h k j else 0) * ↑(df (k + j))) / … = if l = h ∧ m = n then 1 else 0
      subst e
      --> hn : m ∈ ms h
      --> this : (Gs 0 1) (YY l m * YY h m) = yn ((m + 1) / 2) l * yn ((m + 1) / 2) h * ∑ k ∈ range (l + 1), ∑ j ∈ range (h + 1), (if m = m then qt ((m + 1) / 2) l h k j else 0) * ↑(df (k + j))
      --> ⊢ (yn ((m + 1) / 2) l * yn ((m + 1) / 2) h * ∑ k ∈ range (l + 1), ∑ j ∈ range (h + 1), (if m = m then qt ((m + 1) / 2) l h k j else 0) * ↑(df (k + j))) / … = if l = h ∧ m = m then 1 else 0
      obtain ⟨p, q⟩ := F.f_yg l hl h hh ((m+1)/2) (by have := mr hm; have := mr hn; /-> this✝ : m < 2 * l + 1;  this : m < 2 * h + 1  ⊢ (m + 1) / 2 < min l h + 1 -/ omega)
      --> p : 0 < yg ((m + 1) / 2) l l;  q : l = h ∨ yg ((m + 1) / 2) l h = 0
      simp only [if_true, and_true, ← Ndf]; rw [mul_div_assoc]
      --> ⊢ … * ((∑ x ∈ range (l + 1), ∑ x_1 ∈ range (h + 1), qt ((m + 1) / 2) l h x x_1 * Numerics.df (x + x_1)) / (Numerics.df (l + h + 2) + Numerics.df (l + h + 3))) = if l = h then 1 else 0
      change _*yg ((m+1)/2) l h = _
      --> ⊢ yn ((m + 1) / 2) l * yn ((m + 1) / 2) h * yg ((m + 1) / 2) l h = if l = h then 1 else 0
      split_ifs with e
      --> e : l = h  ⊢ yn ((m + 1) / 2) l * yn ((m + 1) / 2) h * yg ((m + 1) / 2) l h = 1
      · subst e; rw [yn, div_mul_div_comm, mul_self_sqrt p.le]; /-> hh : l < 17;  hn : m ∈ ms l;  this : (Gs 0 1) (YY l m * YY l m) = yn ((m + 1) / 2) l * yn ((m + 1) / 2) l * ∑ k ∈ range (l + 1), ∑ j ∈ range (l + 1), (if m = m then qt ((m + 1) / 2) l l k j else 0) * ↑(df (k + j));  q : l = l ∨ yg ((m + 1) / 2) l l = 0  ⊢ 1 * 1 / yg ((m + 1) / 2) l l * yg ((m + 1) / 2) l l = 1 -/ field_simp
      --> e : ¬l = h  ⊢ yn ((m + 1) / 2) l * yn ((m + 1) / 2) h * yg ((m + 1) / 2) l h = 0
      · rw [q.resolve_left e, mul_zero]
    --> ⊢ (l + h) % 2 = 1 → (Gs 0 1) (YY l m * YY h n) = 0
    · intro o; simp only [YY_mul, Gs_Cm, map_sum, Gs3]
      --> o : (l + h) % 2 = 1
      --> ⊢ yn ((m + 1) / 2) l * yn ((n + 1) / 2) h * ∑ x ∈ range (l + 1), ∑ x_1 ∈ range (h + 1), ∑ x_2 ∈ range (l - x + 1), ∑ x_3 ∈ range (h - x_1 + 1), yc l m x x_2 * yc h n x_1 x_3 * (↑(df (x_2 + x_3)) * ↑(df (l - x - x_2 + (h - x_1 - x_3))) * ↑(df (x + x_1))) = 0
      refine mul_eq_zero_of_right _ (sum_eq_zero fun k hk => sum_eq_zero fun j hj => sum_eq_zero fun a ha => sum_eq_zero fun b hb => ?_)
      --> k : ℕ;  hk : k ∈ range (l + 1);  j : ℕ;  hj : j ∈ range (h + 1);  a : ℕ;  ha : a ∈ range (l - k + 1)
      --> b : ℕ;  hb : b ∈ range (h - j + 1)
      --> ⊢ yc l m k a * yc h n j b * (↑(df (a + b)) * ↑(df (l - k - a + (h - j - b))) * ↑(df (k + j))) = 0
      rw [mem_range] at *
      --> hm : m < 2 * l + 1;  hn : n < 2 * h + 1;  hk : k < l + 1;  hj : j < h + 1;  ha : a < l - k + 1
      --> hb : b < h - j + 1
      have : (a+b)%2=1 ∨ (l-k-a+(h-j-b))%2=1 ∨ (k+j)%2=1 := by omega
      rcases this with h | h | h <;> simp [df_odd _ h]
lemma Facts.Om (F : Facts) {a b c} (ha : a<17) (hb : b<17) (hc : c<17) : F.H.Om a b c = om a b c := by
  unfold Numerics.om; split_ifs
  --> h✝ : a < b  ⊢ F.H.Om a b c = om0 a c b
  · rw [HS.Om23, F.H.Om_eq ha hc hb]; /-> ⊢ (2 * ↑b + 1) * ↑(lam3 a c b) = om0 a c b -/ simp [om0, lam3, lam]
  --> h✝ : ¬a < b  ⊢ F.H.Om a b c = om0 b c a
  · rw [HS.Om12, HS.Om23, F.H.Om_eq hb hc ha]; /-> ⊢ (2 * ↑a + 1) * ↑(lam3 b c a) = om0 b c a -/ simp [om0, lam3, lam]
def ax (z : ℝ) : Space := !₂[0, 0, z]
def RC (c : ℕ) : Space := ax (zc c)
lemma ax_sq (x : Space) (z) : ‖x-ax z‖^2 = x 0^2+x 1^2+(x 2-z)^2 := by simp [nsq, ax]
lemma ax_d (y z) : ‖ax y-ax z‖^2 = (y-z)^2 := by simp [nsq, ax]
@[fun_prop] lemma ge_c (a) : Continuous (ge a) := by unfold ge; fun_prop
lemma ge_add (a b s) : ge (a+b) s = ge a s*ge b s := by simp only [ge, ← exp_add]; congr 1; ring
lemma gs_ge (a R x) : gs a R x = ge a (‖x-R‖^2) := rfl
def Rf (c l m : ℕ) : (ℝ → ℝ) →ₗ[ℝ] F1 where
  toFun F x := ev (x-RC c) (YY l m)*F (‖x-RC c‖^2)
  map_add' _ _ := by ext; /-> x✝ : Space  ⊢ (ev (x✝ - RC c)) (YY l m) * (x✝² + x✝¹) (‖x✝ - RC c‖ ^ 2) = ((fun x => (ev (x - RC c)) (YY l m) * x✝² (‖x - RC c‖ ^ 2)) + fun x => (ev (x - RC c)) (YY l m) * x✝¹ (‖x - RC c‖ ^ 2)) x✝ -/ simp [mul_add]
  map_smul' _ _ := by ext; /-> x✝ : Space  ⊢ (ev (x✝ - RC c)) (YY l m) * (x✝² • x✝¹) (‖x✝ - RC c‖ ^ 2) = ((RingHom.id ℝ) x✝² • fun x => (ev (x - RC c)) (YY l m) * x✝¹ (‖x - RC c‖ ^ 2)) x✝ -/ simp [mul_left_comm]
lemma Rf_ap (c l m F x) : Rf c l m F x = ev (x-RC c) (YY l m)*F (‖x-RC c‖^2) := rfl
lemma Rf_c (c l m) {F} (h : Continuous F) : Continuous (Rf c l m F) := ((ev_c _).comp (continuous_sub_right _)).mul (h.comp (by fun_prop))
lemma Facts.orth (F : Facts) {l m k n} (hl : l<17) (hm : m ∈ ms l) (hk : k<17) (hn : n ∈ ms k) {c A B}
    (i : Integrable fun x => Rf c l m A x*Rf c k n B x) :
    HI volume (fun x => Rf c l m A x*Rf c k n B x) (if l=k ∧ m=n then 4*π*∫ r, r^(2*l+2)*(A (r^2)*B (r^2)) ∂rm else 0) := by
  refine ⟨i, ?_⟩
  --> ⊢ ∫ (x : Space), (Rf c l m) A x * (Rf c k n) B x = if l = k ∧ m = n then … else 0
  rw [hom_rad ((YY_hom l m).mul (YY_hom k n)) (F := fun s => A s*B s) (((HI.of i).tr (-RC c)).c (fun x => by simp only [Rf_ap, sub_neg_eq_add, add_sub_cancel_right, map_mul]; ring) rfl),
    show sP (YY l m*YY k n) = _ from F.H.o l hl m hm k hk n hn]
  --> ⊢ (if l = k ∧ m = n then 1 else 0) * (4 * π * ∫ (r : ℝ), r ^ (l + k + 2) * (A (r ^ 2) * B (r ^ 2)) ∂rm) = …
  split_ifs with e; simp [e.1, two_mul]; /-> e : ¬(l = k ∧ m = n)  ⊢ 0 * (4 * π * ∫ (r : ℝ), r ^ (l + k + 2) * (A (r ^ 2) * B (r ^ 2)) ∂rm) = 0 -/ simp
lemma Facts.orthg (F : Facts) {l m k n} (hl : l<17) (hm : m ∈ ms l) (hk : k<17) (hn : n ∈ ms k) (c) {a b} (p : 0 < a+b) :
    HI volume (fun x => Rf c l m (ge a) x*Rf c k n (ge b) x) (if l=k ∧ m=n then 4*π*Numerics.tl (2*l+2) (a+b) 0 else 0) := by
  refine (F.orth hl hm hk hn (((hi_po p 0 (YY l m*YY k n)).tr (RC c)).c (fun x => ?_) rfl).i).c (fun _ => rfl) ?_
  --> x : Space
  --> ⊢ (Rf c l m) (ge a) x * (Rf c k n) (ge b) x = (ev (x - RC c)) (YY l m * YY k n) * gs (a + b) 0 (x - RC c)
  · simp only [Rf_ap, gs_ge, ge_add, sub_zero, map_mul]; /-> ⊢ (ev (x - RC c)) (YY l m) * ge a (‖x - RC c‖ ^ 2) * ((ev (x - RC c)) (YY k n) * ge b (‖x - RC c‖ ^ 2)) = (ev (x - RC c)) (YY l m) * (ev (x - RC c)) (YY k n) * (ge a (‖x - RC c‖ ^ 2) * ge b (‖x - RC c‖ ^ 2)) -/ ring
  --> ⊢ … = if l = k ∧ m = n then 4 * π * ∫ (r : ℝ), r ^ (2 * l + 2) * (ge a (r ^ 2) * ge b (r ^ 2)) ∂rm else 0
  · simp only [← ge_add, Ntl p]; /-> ⊢ (if l = k ∧ m = n then 4 * π * Tl (a + b) 0 (2 * l + 2) else 0) = if l = k ∧ m = n then 4 * π * ∫ (r : ℝ), r ^ (2 * l + 2) * ge (a + b) (r ^ 2) ∂rm else 0 -/ rfl
lemma po_bd (p : Po) {a : ℝ} (h : 0 < a) : Bd fun x => ev x p*gs a 0 x := by
  induction p using MvPolynomial.induction_on generalizing a with
  --> c : ℝ  ⊢ Bd fun x => (ev x) (C c) * gs a 0 x
  | C c => simp only [eval_C]; /-> ⊢ Bd fun x => c * gs a 0 x -/ exact Submodule.smul_mem _ c (x := gs a 0) ⟨(gs_c _ _).measurable, 1, zero_le_one, fun x => by simpa [abs_of_pos (gs_pos _ _ _)] using gs_le h.le 0 x⟩
  --> p q : MvPolynomial (Fin 3) ℝ;  i : ∀ {a : ℝ}, 0 < a → Bd fun x => (ev x) p * gs a 0 x
  --> j : ∀ {a : ℝ}, 0 < a → Bd fun x => (ev x) q * gs a 0 x  ⊢ Bd fun x => (ev x) (p + q) * gs a 0 x
  | add p q i j => simp only [map_add, add_mul]; /-> ⊢ Bd fun x => (ev x) p * gs a 0 x + (ev x) q * gs a 0 x -/ exact add_mem (i h) (j h)
  | mul_X p k i =>
    --> p : MvPolynomial (Fin 3) ℝ;  k : Fin 3;  i : ∀ {a : ℝ}, 0 < a → Bd fun x => (ev x) p * gs a 0 x
    --> ⊢ Bd fun x => (ev x) (p * X k) * gs a 0 x
    have : Bd fun x : Space => x k*gs (a/2) 0 x := ⟨Continuous.measurable (by fun_prop), 1+2/a, by positivity, fun x => by
      --> x : Space  ⊢ |(fun x => x.ofLp k * gs (a / 2) 0 x) x| ≤ (1 + 2 / a) * (fun x => 1) x
      rw [abs_mul, abs_of_pos (gs_pos _ _ _), gs, sub_zero, neg_mul, exp_neg, mul_inv_le_iff₀ (exp_pos _), mul_one]
      --> ⊢ |x.ofLp k| ≤ (1 + 2 / a) * rexp (a / 2 * ‖x‖ ^ 2)
      refine (PiLp.norm_apply_le x k).trans (le_trans ?_ (mul_le_mul_of_nonneg_left (add_one_le_exp _) (by positivity)))
      --> ⊢ ‖x‖ ≤ (1 + 2 / a) * (a / 2 * ‖x‖ ^ 2 + 1)
      have : (1+2/a)*(a/2*‖x‖^2+1) = 1+‖x‖^2+(2/a+a/2*‖x‖^2) := by field_simp; /-> ⊢ (a + 2) * (a * ‖x‖ ^ 2 + 2) = 2 * a * (1 + ‖x‖ ^ 2) + (2 ^ 2 + a ^ 2 * ‖x‖ ^ 2) -/ ring
      linarith [sq_nonneg (‖x‖-1/2), show 0 ≤ 2/a+a/2*‖x‖^2 by positivity]⟩
    convert dom_mul (i (half_pos h)) this using 2 with x
    --> x : Space  ⊢ (ev x) (p * X k) * gs a 0 x = (ev x) p * gs (a / 2) 0 x * (x.ofLp k * gs (a / 2) 0 x)
    conv_lhs => rw [← add_halves a, gs_add]
    --> ⊢ (ev x) (p * X k) * (gs (a / 2) 0 x * gs (a / 2) 0 x) = (ev x) p * gs (a / 2) 0 x * (x.ofLp k * gs (a / 2) 0 x)
    simp only [map_mul, eval_X]; /-> ⊢ (ev x) p * x.ofLp k * (gs (a / 2) 0 x * gs (a / 2) 0 x) = … -/ ring
lemma Rf_dom (c l m k) {a b : ℝ} (h : b<a) : Rf c l m (fun s => s^k*ge a s) ∈ Dom (gs b 0) := by
  obtain ⟨_, C, p, q⟩ := po_bd (YY l m*(X 0^2+X 1^2+X 2^2)^k) (a := (a-b)/2) (by linarith)
  --> left✝ : Measurable fun x => (ev x) (YY l m * (X 0 ^ 2 + X 1 ^ 2 + X 2 ^ 2) ^ k) * gs ((a - b) / 2) 0 x
  --> C : ℝ;  p : 0 ≤ C
  --> q : ∀ (x : Space), |(fun x => (ev x) (YY l m * (X 0 ^ 2 + X 1 ^ 2 + X 2 ^ 2) ^ k) * gs ((a - b) / 2) 0 x) x| ≤ C * (fun x => 1) x
  have P : 0 < (a+b)/2+ -b := by linarith
  refine ⟨(Rf_c _ _ _ (by fun_prop)).measurable, C*gs ((a+b)/2* -b/((a+b)/2+ -b)) (RC c) 0, mul_nonneg p (gs_pos _ _ _).le, fun x => ?_⟩
  --> x : Space
  --> ⊢ |(Rf c l m) (fun s => s ^ k * ge a s) x| ≤ C * gs ((a + b) / 2 * -b / ((a + b) / 2 + -b)) (RC c) 0 * gs b 0 x
  have e : Rf c l m (fun s => s^k*ge a s) x = ev (x-RC c) (YY l m*(X 0^2+X 1^2+X 2^2)^k)*gs ((a-b)/2) 0 (x-RC c)*(gs ((a+b)/2) (RC c) x*gs (-b) 0 x)*gs b 0 x := by
    simp only [Rf_ap, map_mul, map_pow, map_add, eval_X, ← nsq, gs, ge, mul_assoc, ← exp_add, sub_zero]; congr 3; /-> ⊢ -a * ‖x - RC c‖ ^ 2 = -((a - b) / 2) * ‖x - RC c‖ ^ 2 + (-((a + b) / 2) * ‖x - RC c‖ ^ 2 + - -b * ‖x‖ ^ 2) + -b * ‖x‖ ^ 2 -/ ring
  rw [e, gs_mul P, abs_mul, abs_mul, abs_of_pos (gs_pos _ _ _), abs_of_pos (mul_pos (gs_pos _ _ _) (gs_pos _ _ _))]
  --> ⊢ |(ev (x - RC c)) (YY l m * (X 0 ^ 2 + X 1 ^ 2 + X 2 ^ 2) ^ k) * gs ((a - b) / 2) 0 (x - RC c)| * (… * gs ((a + b) / 2 + -b) (mid ((a + b) / 2) (-b) (RC c) 0) x) * gs b 0 x ≤ C * gs ((a + b) / 2 * -b / ((a + b) / 2 + -b)) (RC c) 0 * gs b 0 x
  exact mul_le_mul_of_nonneg_right (mul_le_mul ((q _).trans (mul_one _).le) (mul_le_of_le_one_right (gs_pos _ _ _).le (gs_le P.le _ _)) (mul_pos (gs_pos _ _ _) (gs_pos _ _ _)).le p) (gs_pos _ _ _).le
open Numerics (qs qw qp qa qe qm qi tol)
inductive Mj (n : ℕ) (lo hi : ℝ) : (ℝ → ℝ) → (ℕ → ℝ) → (ℕ → ℝ) → Prop
  | zero : Mj n lo hi 0 (fun _ => 0) (fun _ => 0)
  | term (k : ℕ) (a : ℝ) : k ≤ n → lo ≤ a → a ≤ hi → Mj n lo hi (fun s => s^k*ge a s) (fun q => qs q^k*ge a (qs q)) (fun q => qs q^k*ge a (qs q))
  | add {F f g F' f' g'} : Mj n lo hi F f g → Mj n lo hi F' f' g' → Mj n lo hi (F+F') (fun q => f q+f' q) (fun q => g q+g' q)
  | smul {F f g} (c : ℝ) : Mj n lo hi F f g → Mj n lo hi (c • F) (fun q => c*f q) (fun q => |c| *g q)
namespace Mj
variable {n n' : ℕ} {lo hi lo' hi' : ℝ} {A B : ℝ → ℝ} {f g f' g' : ℕ → ℝ}
lemma c (h : Mj n lo hi A f g) (a : ∀ s, B s = A s) (b : ∀ q, f' q = f q) (c : ∀ q, g' q = g q) : Mj n lo hi B f' g' := by rwa [funext a, funext b, funext c]
lemma sum {s : Finset ℕ} {A : ℕ → ℝ → ℝ} {f g : ℕ → ℕ → ℝ} (h : ∀ i ∈ s, Mj n lo hi (A i) (fun q => f q i) (fun q => g q i)) :
    Mj n lo hi (∑ i ∈ s, A i) (fun q => ∑ i ∈ s, f q i) (fun q => ∑ i ∈ s, g q i) := by
  induction s using Finset.induction_on with
  --> h : ∀ i ∈ ∅, Mj n lo hi (A i) (fun q => f q i) fun q => g q i
  --> ⊢ Mj n lo hi (∑ i ∈ ∅, A i) (fun q => ∑ i ∈ ∅, f q i) fun q => ∑ i ∈ ∅, g q i
  | empty => exact zero
  --> a : ℕ;  n : a ∉ s
  --> ih : (∀ i ∈ s, Mj n✝ lo hi (A i) (fun q => f q i) fun q => g q i) → Mj n✝ lo hi (∑ i ∈ s, A i) (fun q => ∑ i ∈ s, f q i) fun q => ∑ i ∈ s, g q i
  --> h : ∀ i ∈ insert a s, Mj n✝ lo hi (A i) (fun q => f q i) fun q => g q i
  --> ⊢ Mj n✝ lo hi (∑ i ∈ insert a s, A i) (fun q => ∑ i ∈ insert a s, f q i) fun q => ∑ i ∈ insert a s, g q i
  | insert a s n ih => simp only [sum_insert n]; /-> ⊢ Mj n✝ lo hi (A a + ∑ i ∈ s, A i) (fun q => f q a + ∑ i ∈ s, f q i) fun q => g q a + ∑ i ∈ s, g q i -/ exact (h a (by simp)).add (ih fun i k => h i (by simp [k]))
lemma mono (h : Mj n lo hi A f g) (a : n ≤ n') (b : lo' ≤ lo) (c : hi ≤ hi') : Mj n' lo' hi' A f g := by
  induction h with
  --> ⊢ Mj n' lo' hi' 0 (fun x => 0) fun x => 0
  | zero => exact zero
  --> k : ℕ;  x : ℝ;  p : k ≤ n;  q : lo ≤ x;  r : x ≤ hi
  --> ⊢ Mj n' lo' hi' (fun s => s ^ k * ge x s) (fun q => qs q ^ k * ge x (qs q)) fun q => qs q ^ k * ge x (qs q)
  | term k x p q r => exact term k x (p.trans a) (b.trans q) (r.trans c)
  --> a✝¹ : Mj n lo hi F✝ f✝ g✝;  a✝ : Mj n lo hi F'✝ f'✝ g'✝;  a : Mj n' lo' hi' F✝ f✝ g✝
  --> b : Mj n' lo' hi' F'✝ f'✝ g'✝
  --> ⊢ Mj n' lo' hi' (F✝ + F'✝) (fun q => f✝ q + f'✝ q) fun q => g✝ q + g'✝ q
  | add _ _ a b => exact a.add b
  --> c : ℝ;  a✝ : Mj n lo hi F✝ f✝ g✝;  a : Mj n' lo' hi' F✝ f✝ g✝
  --> ⊢ Mj n' lo' hi' (c • F✝) (fun q => c * f✝ q) fun q => |c| * g✝ q
  | smul c _ a => exact a.smul c
lemma mul (h : Mj n lo hi A f g) (k : Mj n' lo' hi' B f' g') : Mj (n+n') (lo+lo') (hi+hi') (fun s => A s*B s) (fun q => f q*f' q) (fun q => g q*g' q) := by
  induction h with
  --> ⊢ Mj (n + n') (lo + lo') (hi + hi') (fun s => 0 s * B s) (fun q => (fun x => 0) q * f' q) fun q => (fun x => 0) q * g' q
  | zero => apply zero.c <;> simp
  --> a✝¹ : Mj n lo hi F✝ f✝ g✝;  a✝ : Mj n lo hi F'✝ f'✝ g'✝
  --> a : Mj (n + n') (lo + lo') (hi + hi') (fun s => F✝ s * B s) (fun q => f✝ q * f' q) fun q => g✝ q * g' q
  --> b : Mj (n + n') (lo + lo') (hi + hi') (fun s => F'✝ s * B s) (fun q => f'✝ q * f' q) fun q => g'✝ q * g' q
  --> ⊢ Mj (n + n') (lo + lo') (hi + hi') (fun s => (F✝ + F'✝) s * B s) (fun q => (fun q => f✝ q + f'✝ q) q * f' q) fun q => (fun q => g✝ q + g'✝ q) q * g' q
  | add _ _ a b => apply (a.add b).c <;> simp [add_mul]
  --> c : ℝ;  a✝ : Mj n lo hi F✝ f✝ g✝
  --> a : Mj (n + n') (lo + lo') (hi + hi') (fun s => F✝ s * B s) (fun q => f✝ q * f' q) fun q => g✝ q * g' q
  --> ⊢ Mj (n + n') (lo + lo') (hi + hi') (fun s => (c • F✝) s * B s) (fun q => (fun q => c * f✝ q) q * f' q) fun q => (fun q => |c| * g✝ q) q * g' q
  | smul c _ a => apply (a.smul c).c <;> simp [mul_assoc]
  --> j : ℕ;  x : ℝ;  p : j ≤ n;  q : lo ≤ x;  r : x ≤ hi
  --> ⊢ Mj (n + n') (lo + lo') (hi + hi') (fun s => (fun s => s ^ j * ge x s) s * B s) (fun q => (fun q => qs q ^ j * ge x (qs q)) q * f' q) fun q => (fun q => qs q ^ j * ge x (qs q)) q * g' q
  | term j x p q r => induction k with
    --> ⊢ Mj (n + n') (lo + lo') (hi + hi') (fun s => (fun s => s ^ j * ge x s) s * 0 s) (fun q => (fun q => qs q ^ j * ge x (qs q)) q * (fun x => 0) q) fun q => (fun q => qs q ^ j * ge x (qs q)) q * (fun x => 0) q
    | zero => apply zero.c <;> simp
    --> a✝¹ : Mj n' lo' hi' F✝ f✝ g✝;  a✝ : Mj n' lo' hi' F'✝ f'✝ g'✝
    --> a : Mj (n + n') (lo + lo') (hi + hi') (fun s => (fun s => s ^ j * ge x s) s * F✝ s) (fun q => (fun q => qs q ^ j * ge x (qs q)) q * f✝ q) fun q => (fun q => qs q ^ j * ge x (qs q)) q * g✝ q
    --> b : Mj (n + n') (lo + lo') (hi + hi') (fun s => (fun s => s ^ j * ge x s) s * F'✝ s) (fun q => (fun q => qs q ^ j * ge x (qs q)) q * f'✝ q) fun q => (fun q => qs q ^ j * ge x (qs q)) q * g'✝ q
    --> ⊢ Mj (n + n') (lo + lo') (hi + hi') (fun s => (fun s => s ^ j * ge x s) s * (F✝ + F'✝) s) (fun q => (fun q => qs q ^ j * ge x (qs q)) q * (fun q => f✝ q + f'✝ q) q) fun q => (fun q => qs q ^ j * ge x (qs q)) q * (fun q => g✝ q + g'✝ q) q
    | add _ _ a b => apply (a.add b).c <;> simp [mul_add]
    --> c : ℝ;  a✝ : Mj n' lo' hi' F✝ f✝ g✝
    --> a : Mj (n + n') (lo + lo') (hi + hi') (fun s => (fun s => s ^ j * ge x s) s * F✝ s) (fun q => (fun q => qs q ^ j * ge x (qs q)) q * f✝ q) fun q => (fun q => qs q ^ j * ge x (qs q)) q * g✝ q
    --> ⊢ Mj (n + n') (lo + lo') (hi + hi') (fun s => (fun s => s ^ j * ge x s) s * (c • F✝) s) (fun q => (fun q => qs q ^ j * ge x (qs q)) q * (fun q => c * f✝ q) q) fun q => (fun q => qs q ^ j * ge x (qs q)) q * (fun q => |c| * g✝ q) q
    | smul c _ a => apply (a.smul c).c <;> intro _ <;> (try simp only [Pi.smul_apply, smul_eq_mul]) <;> ring
    --> i : ℕ;  y : ℝ;  a : i ≤ n';  b : lo' ≤ y;  c : y ≤ hi'
    --> ⊢ Mj (n + n') (lo + lo') (hi + hi') (fun s => (fun s => s ^ j * ge x s) s * (fun s => s ^ i * ge y s) s) (fun q => (fun q => qs q ^ j * ge x (qs q)) q * (fun q => qs q ^ i * ge y (qs q)) q) fun q => (fun q => qs q ^ j * ge x (qs q)) q * (fun q => qs q ^ i * ge y (qs q)) q
    | term i y a b c => apply (term (j+i) (x+y) (add_le_add p a) (add_le_add q b) (add_le_add r c)).c <;> intro _ <;> rw [ge_add] <;> ring
lemma gauss {a} (p : lo ≤ a) (q : a ≤ hi) : Mj 0 lo hi (ge a) (fun q => ge a (qs q)) (fun q => ge a (qs q)) := by simpa using term 0 a le_rfl p q
lemma pow (h : Mj 0 lo hi A f g) (k) : Mj k lo hi (fun s => s^k*A s) (fun q => qs q^k*f q) (fun q => qs q^k*g q) := by
  simpa [ge] using (term k 0 le_rfl le_rfl le_rfl).mul h
lemma cont (h : Mj n lo hi A f g) : Continuous A := by
  induction h with
  --> ⊢ Continuous 0
  | zero => exact continuous_const
  --> a✝² : k✝ ≤ n;  a✝¹ : lo ≤ a✝³;  a✝ : a✝³ ≤ hi  ⊢ Continuous fun s => s ^ k✝ * ge a✝³ s
  | term => fun_prop
  --> a✝¹ : Mj n lo hi F✝ f✝ g✝;  a✝ : Mj n lo hi F'✝ f'✝ g'✝;  a : Continuous F✝;  b : Continuous F'✝
  --> ⊢ Continuous (F✝ + F'✝)
  | add _ _ a b => exact a.add b
  --> c : ℝ;  a✝ : Mj n lo hi F✝ f✝ g✝;  a : Continuous F✝  ⊢ Continuous (c • F✝)
  | smul c _ a => exact a.const_smul c
lemma dom (h : Mj n lo hi A f g) {b} (p : b<lo) (c l m) : Rf c l m A ∈ Dom (gs b 0) := by
  induction h with
  --> ⊢ (Rf c l m) 0 ∈ Dom (gs b 0)
  | zero => simp
  --> k : ℕ;  x : ℝ;  a✝ : k ≤ n;  q : lo ≤ x;  r : x ≤ hi
  --> ⊢ ((Rf c l m) fun s => s ^ k * ge x s) ∈ Dom (gs b 0)
  | term k x _ q r => exact Rf_dom _ _ _ _ (p.trans_le q)
  --> p : b✝ < lo;  a✝¹ : Mj n lo hi F✝ f✝ g✝;  a✝ : Mj n lo hi F'✝ f'✝ g'✝
  --> a : (Rf c l m) F✝ ∈ Dom (gs b✝ 0);  b : (Rf c l m) F'✝ ∈ Dom (gs b✝ 0)
  --> ⊢ (Rf c l m) (F✝ + F'✝) ∈ Dom (gs b✝ 0)
  | add _ _ a b => rw [map_add]; /-> ⊢ (Rf c l m) F✝ + (Rf c l m) F'✝ ∈ Dom (gs b✝ 0) -/ exact add_mem a b
  --> c : ℝ;  a✝ : Mj n lo hi F✝ f✝ g✝;  a : (Rf c✝ l m) F✝ ∈ Dom (gs b 0)
  --> ⊢ (Rf c✝ l m) (c • F✝) ∈ Dom (gs b 0)
  | smul c _ a => rw [map_smul]; /-> ⊢ c • (Rf c✝ l m) F✝ ∈ Dom (gs b 0) -/ exact Submodule.smul_mem _ _ a
lemma bd (h : Mj n lo hi A f g) (p : 0<lo) (c l m) : Bd (Rf c l m A) := dom_mono (h.dom p c l m) (gs_le le_rfl _)
end Mj
lemma qp_pos (n q) : 0 < qp n q := by unfold qp qw qs; /-> ⊢ 0 < 25390625e-9 * √(rexp (5078125e-8 * ↑q - 83.25)) ^ 3 * rexp (5078125e-8 * ↑q - 83.25) ^ n -/ positivity
lemma quad_cell (K n : ℕ) (s : Finset ℕ) {a d D : ℝ} (ha : 0<a) (hd : 0≤d) (hD : d ≤ D) :
    |Tl (a+d) 0 (2*n+2)-∑ q ∈ s, qp n q*ge (a+d) (qs q)| ≤ ∑ k ∈ range K, D^k/k.factorial* |Tl a 0 (2*(n+k)+2)-∑ q ∈ s, qp (n+k) q*ge a (qs q)|
    +D^K/K.factorial*(Tl a 0 (2*(n+K)+2)+∑ q ∈ s, qp (n+K) q*ge a (qs q)) := by
  have p (n q) : 0 < qp n q*ge a (qs q) := mul_pos (qp_pos _ _) (exp_pos _)
  have A := sum_tay s (fun q => qp n q*ge a (qs q)) qs (fun _ _ => (exp_pos _).le) K hd
  --> A : |∑ i ∈ s, qp n i * ge a (qs i) * rexp (-(qs i * d)) - ∑ k ∈ range K, (-d) ^ k / ↑k.factorial * ∑ i ∈ s, qp n i * ge a (qs i) * qs i ^ k| ≤ d ^ K / ↑K.factorial * ∑ i ∈ s, |qp n i * ge a (qs i)| * qs i ^ K
  have e (q k) : qp n q*ge a (qs q)*qs q^k = qp (n+k) q*ge a (qs q) := by unfold qp; /-> ⊢ qw q * qs q ^ n * ge a (qs q) * qs q ^ k = qw q * qs q ^ (n + k) * ge a (qs q) -/ ring
  have e2 (q) : qp n q*ge a (qs q)*exp (-(qs q*d)) = qp n q*ge (a+d) (qs q) := by rw [ge_add]; unfold ge; /-> ⊢ qp n q * rexp (-a * qs q) * rexp (-(qs q * d)) = qp n q * (rexp (-a * qs q) * rexp (-d * qs q)) -/ ring_nf
  simp only [abs_of_pos (p _ _), e, e2] at A
  --> A : |∑ x ∈ s, qp n x * ge (a + d) (qs x) - ∑ x ∈ range K, (-d) ^ x / ↑x.factorial * ∑ x_1 ∈ s, qp (n + x) x_1 * ge a (qs x_1)| ≤ d ^ K / ↑K.factorial * ∑ x ∈ s, qp (n + K) x * ge a (qs x)
  have I := (hi_Tl (a := a+d) (by linarith) 0 (2*n+2)).sub (HI.sum (range K) fun k _ => (hi_Tl ha 0 (2*(n+k)+2)).mul ((-d)^k/k.factorial))
  --> I : HI (volume.restrict (Set.Ioi 0)) (fun x => x ^ (2 * n + 2) * rexp (-(a + d) * x ^ 2) - ∑ i ∈ range K, (-d) ^ i / ↑i.factorial * (x ^ (2 * (n + i) + 2) * rexp (-a * x ^ 2))) (Tl (a + d) 0 (2 * n + 2) - ∑ i ∈ range K, (-d) ^ i / ↑i.factorial * Tl a 0 (2 * (n + i) + 2))
  have J := (hi_Tl ha 0 (2*(n+K)+2)).mul (d^K/K.factorial)
  --> J : HI (volume.restrict (Set.Ioi 0)) (fun x => d ^ K / ↑K.factorial * (x ^ (2 * (n + K) + 2) * rexp (-a * x ^ 2))) (d ^ K / ↑K.factorial * Tl a 0 (2 * (n + K) + 2))
  have I := I.c (g := fun x => (x^2)^(n+1)*exp (-a*x^2)*(exp (-(d*x^2))-∑ k ∈ range K, (-(d*x^2))^k/k.factorial)) (fun x => by
    --> x : ℝ
    --> ⊢ (x ^ 2) ^ (n + 1) * rexp (-a * x ^ 2) * (rexp (-(d * x ^ 2)) - ∑ k ∈ range K, (-(d * x ^ 2)) ^ k / ↑k.factorial) = x ^ (2 * n + 2) * rexp (-(a + d) * x ^ 2) - ∑ i ∈ range K, (-d) ^ i / ↑i.factorial * (x ^ (2 * (n + i) + 2) * rexp (-a * x ^ 2))
    rw [mul_sub, mul_sum]; congr 1
    --> ⊢ (x ^ 2) ^ (n + 1) * rexp (-a * x ^ 2) * rexp (-(d * x ^ 2)) = x ^ (2 * n + 2) * rexp (-(a + d) * x ^ 2)
    · rw [mul_assoc, ← exp_add]; /-> ⊢ (x ^ 2) ^ (n + 1) * rexp (-a * x ^ 2 + -(d * x ^ 2)) = x ^ (2 * n + 2) * rexp (-(a + d) * x ^ 2) -/ ring_nf
    --> ⊢ ∑ i ∈ range K, … * ((-(d * x ^ 2)) ^ i / ↑i.factorial) = …
    · sc k hk; rw [← neg_mul, mul_pow]; ring) rfl
  --> I : HI (volume.restrict (Set.Ioi 0)) (fun x => (x ^ 2) ^ (n + 1) * rexp (-a * x ^ 2) * (rexp (-(d * x ^ 2)) - ∑ k ∈ range K, (-(d * x ^ 2)) ^ k / ↑k.factorial)) …
  have B := I.e ▸ J.e ▸ norm_integral_le_of_norm_le (f := fun x => (x^2)^(n+1)*exp (-a*x^2)*(exp (-(d*x^2))-∑ k ∈ range K, (-(d*x^2))^k/k.factorial)) J.i (.of_forall fun x => by
    --> x : ℝ
    --> ⊢ ‖(x ^ 2) ^ (n + 1) * rexp (-a * x ^ 2) * (rexp (-(d * x ^ 2)) - ∑ k ∈ range K, (-(d * x ^ 2)) ^ k / ↑k.factorial)‖ ≤ d ^ K / ↑K.factorial * (x ^ (2 * (n + K) + 2) * rexp (-a * x ^ 2))
    rw [norm_mul, norm_of_nonneg (by positivity)]
    --> ⊢ … * ‖rexp (-(d * x ^ 2)) - …‖ ≤ …
    exact (mul_le_mul_of_nonneg_left (exp_tay K (by positivity)) (by positivity)).trans (le_of_eq (by ring)))
  --> B : ‖Tl (a + d) 0 (2 * n + 2) - ∑ i ∈ range K, (-d) ^ i / ↑i.factorial * Tl a 0 (2 * (n + i) + 2)‖ ≤ d ^ K / ↑K.factorial * Tl a 0 (2 * (n + K) + 2)
  have C : |∑ k ∈ range K, (-d)^k/k.factorial*(Tl a 0 (2*(n+k)+2)-∑ q ∈ s, qp (n+k) q*ge a (qs q))| ≤ ∑ k ∈ range K, D^k/k.factorial* |Tl a 0 (2*(n+k)+2)-∑ q ∈ s, qp (n+k) q*ge a (qs q)| :=
    (abs_sum_le_sum_abs _ _).trans (sum_le_sum fun k _ => by rw [abs_mul, abs_div, abs_pow, abs_neg, abs_of_nonneg hd, Nat.abs_cast]; /-> k : ℕ;  x✝ : k ∈ range K  ⊢ d ^ k / ↑k.factorial * … ≤ D ^ k / ↑k.factorial * |Tl a 0 (2 * (n + k) + 2) - ∑ q ∈ s, qp (n + k) q * ge a (qs q)| -/ gcongr)
  have E := mul_le_mul_of_nonneg_right (show d^K/K.factorial ≤ D^K/K.factorial by gcongr) (add_nonneg (Tl_pos ha (2*(n+K)+2)).le (sum_nonneg (s := s) fun q _ => (p (n+K) q).le))
  --> E : d ^ K / ↑K.factorial * (Tl a 0 (2 * (n + K) + 2) + ∑ i ∈ s, qp (n + K) i * ge a (qs i)) ≤ D ^ K / ↑K.factorial * (Tl a 0 (2 * (n + K) + 2) + ∑ i ∈ s, qp (n + K) i * ge a (qs i))
  simp only [mul_sub, sum_sub_distrib] at C
  --> C : |∑ x ∈ range K, (-d) ^ x / ↑x.factorial * Tl a 0 (2 * (n + x) + 2) - ∑ x ∈ range K, (-d) ^ x / ↑x.factorial * ∑ q ∈ s, qp (n + x) q * ge a (qs q)| ≤ …
  rw [Real.norm_eq_abs] at B
  --> B : |Tl (a + d) 0 (2 * n + 2) - ∑ i ∈ range K, (-d) ^ i / ↑i.factorial * Tl a 0 (2 * (n + i) + 2)| ≤ d ^ K / ↑K.factorial * Tl a 0 (2 * (n + K) + 2)
  rw [abs_le] at A B C ⊢
  --> A : -(d ^ K / ↑K.factorial * ∑ x ∈ s, qp (n + K) x * ge a (qs x)) ≤ … ∧ ∑ x ∈ s, qp n x * ge (a + d) (qs x) - ∑ x ∈ range K, (-d) ^ x / ↑x.factorial * ∑ x_1 ∈ s, qp (n + x) x_1 * ge a (qs x_1) ≤ …
  --> B : -(d ^ K / ↑K.factorial * Tl a 0 (2 * (n + K) + 2)) ≤ … ∧ Tl (a + d) 0 (2 * n + 2) - ∑ i ∈ range K, (-d) ^ i / ↑i.factorial * Tl a 0 (2 * (n + i) + 2) ≤ …
  --> C : -… ≤ ∑ x ∈ range K, (-d) ^ x / ↑x.factorial * Tl a 0 (2 * (n + x) + 2) - ∑ x ∈ range K, (-d) ^ x / ↑x.factorial * ∑ q ∈ s, qp (n + x) q * ge a (qs q) ∧ ∑ x ∈ range K, (-d) ^ x / ↑x.factorial * Tl a 0 (2 * (n + x) + 2) - ∑ x ∈ range K, (-d) ^ x / ↑x.factorial * ∑ q ∈ s, qp (n + x) q * ge a (qs q) ≤ ∑ k ∈ range K, D ^ k / ↑k.factorial * |Tl a 0 (2 * (n + k) + 2) - ∑ q ∈ s, qp (n + k) q * ge a (qs q)|
  --> ⊢ -(… + …) ≤ Tl (a + d) 0 (2 * n + 2) - ∑ q ∈ s, qp n q * ge (a + d) (qs q) ∧ Tl (a + d) 0 (2 * n + 2) - ∑ q ∈ s, qp n q * ge (a + d) (qs q) ≤ ∑ k ∈ range K, D ^ k / ↑k.factorial * |Tl a 0 (2 * (n + k) + 2) - ∑ q ∈ s, qp (n + k) q * ge a (qs q)| + D ^ K / ↑K.factorial * (Tl a 0 (2 * (n + K) + 2) + ∑ q ∈ s, qp (n + K) q * ge a (qs q))
  constructor <;> linarith [A.1, A.2, B.1, B.2, C.1, C.2]
lemma tol_pos : 0 < tol := by unfold tol; /-> ⊢ 0 < 4e-32 -/ norm_num
lemma Facts.quadr (F : Facts) {A f g} (h : Mj 34 0.04 400000000000000 A f g) {l} (hl : l<17) :
    ∃ v, HI rm (fun r => r^(2*l+2)*A (r^2)) v ∧ |v-∑ q ∈ range 1816, qp l q*f q| ≤ tol*∑ q ∈ range 1816, qp l q*g q := by
  induction h with
  --> ⊢ ∃ v, HI rm (fun r => r ^ (2 * l + 2) * 0 (r ^ 2)) v ∧ |v - ∑ q ∈ range 1816, qp l q * (fun x => 0) q| ≤ tol * ∑ q ∈ range 1816, qp l q * (fun x => 0) q
  | zero => exact ⟨0, ⟨by simp, by simp⟩, by simp⟩
  | add _ _ a b =>
    --> a✝¹ : Mj 34 4e-2 400000000000000 F✝ f✝ g✝;  a✝ : Mj 34 4e-2 400000000000000 F'✝ f'✝ g'✝
    --> a : ∃ v, HI rm (fun r => r ^ (2 * l + 2) * F✝ (r ^ 2)) v ∧ |v - ∑ q ∈ range 1816, qp l q * f✝ q| ≤ tol * ∑ q ∈ range 1816, qp l q * g✝ q
    --> b : ∃ v, HI rm (fun r => r ^ (2 * l + 2) * F'✝ (r ^ 2)) v ∧ |v - ∑ q ∈ range 1816, qp l q * f'✝ q| ≤ tol * ∑ q ∈ range 1816, qp l q * g'✝ q
    --> ⊢ ∃ v, HI rm (fun r => r ^ (2 * l + 2) * (F✝ + F'✝) (r ^ 2)) v ∧ |v - ∑ q ∈ range 1816, qp l q * (fun q => f✝ q + f'✝ q) q| ≤ tol * ∑ q ∈ range 1816, qp l q * (fun q => g✝ q + g'✝ q) q
    obtain ⟨v, a, p⟩ := a; obtain ⟨w, b, q⟩ := b
    --> v : ℝ;  a : HI rm (fun r => r ^ (2 * l + 2) * F✝ (r ^ 2)) v
    --> p : |v - ∑ q ∈ range 1816, qp l q * f✝ q| ≤ tol * ∑ q ∈ range 1816, qp l q * g✝ q;  w : ℝ
    --> b : HI rm (fun r => r ^ (2 * l + 2) * F'✝ (r ^ 2)) w
    --> q : |w - ∑ q ∈ range 1816, qp l q * f'✝ q| ≤ tol * ∑ q ∈ range 1816, qp l q * g'✝ q
    refine ⟨_, (a.add b).c (by simp [mul_add]) rfl, ?_⟩
    --> ⊢ |v + w - …| ≤ …
    simp only [mul_add, sum_add_distrib]; rw [add_sub_add_comm]; /-> ⊢ |v - ∑ x ∈ range 1816, qp l x * f✝ x + (w - ∑ x ∈ range 1816, qp l x * f'✝ x)| ≤ tol * ∑ x ∈ range 1816, qp l x * g✝ x + tol * ∑ x ∈ range 1816, qp l x * g'✝ x -/ exact (abs_add_le _ _).trans (add_le_add p q)
  | smul c _ a =>
    --> c : ℝ;  a✝ : Mj 34 4e-2 400000000000000 F✝ f✝ g✝
    --> a : ∃ v, HI rm (fun r => r ^ (2 * l + 2) * F✝ (r ^ 2)) v ∧ |v - ∑ q ∈ range 1816, qp l q * f✝ q| ≤ tol * ∑ q ∈ range 1816, qp l q * g✝ q
    --> ⊢ ∃ v, HI rm (fun r => r ^ (2 * l + 2) * (c • F✝) (r ^ 2)) v ∧ |v - ∑ q ∈ range 1816, qp l q * (fun q => c * f✝ q) q| ≤ tol * ∑ q ∈ range 1816, qp l q * (fun q => |c| * g✝ q) q
    obtain ⟨v, a, p⟩ := a
    --> v : ℝ;  a : HI rm (fun r => r ^ (2 * l + 2) * F✝ (r ^ 2)) v
    --> p : |v - ∑ q ∈ range 1816, qp l q * f✝ q| ≤ tol * ∑ q ∈ range 1816, qp l q * g✝ q
    refine ⟨_, (a.mul c).c (by simp [mul_left_comm]) rfl, ?_⟩
    --> ⊢ |c * v - …| ≤ …
    simp only [mul_left_comm (qp _ _), ← mul_sum]; rw [← mul_sub, abs_mul, mul_left_comm]; /-> ⊢ |c| * |v - ∑ i ∈ range 1816, qp l i * f✝ i| ≤ |c| * (tol * ∑ i ∈ range 1816, qp l i * g✝ i) -/ exact mul_le_mul_of_nonneg_left p (abs_nonneg _)
  | term k a p q r =>
    --> k : ℕ;  a : ℝ;  p : k ≤ 34;  q : 4e-2 ≤ a;  r : a ≤ 400000000000000
    --> ⊢ ∃ v, HI rm (fun r => r ^ (2 * l + 2) * (fun s => s ^ k * ge a s) (r ^ 2)) v ∧ |v - ∑ q ∈ range 1816, qp l q * (fun q => qs q ^ k * ge a (qs q)) q| ≤ tol * ∑ q ∈ range 1816, qp l q * (fun q => qs q ^ k * ge a (qs q)) q
    refine ⟨_, (hi_Tl (a := a) (by linarith) 0 (2*(l+k)+2)).c (fun x => by simp only [ge]; ring) rfl, ?_⟩
    --> ⊢ |Tl a 0 (2 * (l + k) + 2) - …| ≤ …
    have e (q) : qp l q*qs q^k = qp (l+k) q := by unfold qp; /-> ⊢ qw q * qs q ^ l * qs q ^ k = qw q * qs q ^ (l + k) -/ ring
    simp only [← mul_assoc, e]
    --> ⊢ |Tl a 0 (2 * (l + k) + 2) - ∑ x ∈ range 1816, qp (l + k) x * ge a (qs x)| ≤ tol * ∑ x ∈ range 1816, qp (l + k) x * ge a (qs x)
    obtain ⟨i, hi, x, y⟩ := (cell qa 608 (x := a) (by simpa [qa] using q)).resolve_right (not_le.2 (r.trans_lt F.f_quad.2))
    --> i : ℕ;  hi : i < 608;  x : qa i ≤ a;  y : a ≤ qa (i + 1)
    have P : 0 < qa i := by unfold qa; /-> ⊢ 0 < 4e-2 * 1.0625 ^ i -/ positivity
    have A := quad_cell 70 (l+k) (range 1816) P (sub_nonneg.2 x) (sub_le_sub_right y _)
    --> A : |Tl (qa i + (a - qa i)) 0 (2 * (l + k) + 2) - ∑ q ∈ range 1816, qp (l + k) q * ge (qa i + (a - qa i)) (qs q)| ≤ ∑ k_1 ∈ range 70, (qa (i + 1) - qa i) ^ k_1 / ↑k_1.factorial * |Tl (qa i) 0 (2 * (l + k + k_1) + 2) - ∑ q ∈ range 1816, qp (l + k + k_1) q * ge (qa i) (qs q)| + (qa (i + 1) - qa i) ^ 70 / ↑(Nat.factorial 70) * (Tl (qa i) 0 (2 * (l + k + 70) + 2) + ∑ q ∈ range 1816, qp (l + k + 70) q * ge (qa i) (qs q))
    have B := F.f_quad.1 i hi (l+k) (by omega)
    --> B : ∑ k_1 ∈ range 70, (qa (i + 1) - qa i) ^ k_1 / ↑k_1.factorial * |qi i (l + k + k_1) - qm i (l + k + k_1)| + (qa (i + 1) - qa i) ^ 70 / ↑(Nat.factorial 70) * (qi i (l + k + 70) + qm i (l + k + 70)) ≤ tol * qm (i + 1) (l + k)
    simp only [qi, Ntl P, qm, qe] at B
    --> B : ∑ x ∈ range 70, (qa (i + 1) - qa i) ^ x / ↑x.factorial * |Tl (qa i) 0 (2 * (l + k + x) + 2) - ∑ q ∈ range 1816, qp (l + k + x) q * ge (qa i) (qs q)| + … * (Tl (qa i) 0 (2 * (l + k + 70) + 2) + ∑ q ∈ range 1816, qp (l + k + 70) q * ge (qa i) (qs q)) ≤ tol * ∑ q ∈ range 1816, qp (l + k) q * ge (qa (i + 1)) (qs q)
    rw [add_sub_cancel] at A
    --> A : |Tl a 0 (2 * (l + k) + 2) - ∑ q ∈ range 1816, qp (l + k) q * ge a (qs q)| ≤ …
    exact (A.trans B).trans (mul_le_mul_of_nonneg_left (sum_le_sum fun q _ => mul_le_mul_of_nonneg_left (exp_le_exp.2 (mul_le_mul_of_nonneg_right (neg_le_neg y) (exp_pos _).le)) (qp_pos _ _).le) tol_pos.le)
end
end
section
open MeasureTheory Finset Real
noncomputable section
open Numerics hiding df gf pc gv tl
def Tay (f : ℝ → ℝ) (T : ℕ → ℝ → ℝ) : Prop := ∀ s x, 0 ≤ x → |f (s+x)-∑ k ∈ range 8, (-x)^k/k.factorial*T k s| ≤ x^8/(8:ℕ).factorial*T 8 s ∧ T 9 s ≤ f (s+x)
lemma Tay.t {c a} (h : 0 ≤ a) : Tay (fun s => c*ge a s) (fun o s => tm o s c a) := by
  intro s x p
  --> s x : ℝ;  p : 0 ≤ x
  --> ⊢ |(fun s => c * ge a s) (s + x) - ∑ k ∈ range 8, (-x) ^ k / ↑k.factorial * (fun o s => tm o s c a) k s| ≤ x ^ 8 / ↑(Nat.factorial 8) * (fun o s => tm o s c a) 8 s ∧ (fun o s => tm o s c a) 9 s ≤ (fun s => c * ge a s) (s + x)
  by_cases z : c=0; /-> z : c = 0 -/ simp [tm, z]
  --> z : ¬c = 0
  constructor
  --> ⊢ |(fun s => c * ge a s) (s + x) - ∑ k ∈ range 8, (-x) ^ k / ↑k.factorial * (fun o s => tm o s c a) k s| ≤ x ^ 8 / ↑(Nat.factorial 8) * (fun o s => tm o s c a) 8 s
  · have := sum_tay {()} (fun _ => c*ge a s) (fun _ => a) (fun _ _ => h) 8 p
    --> this : |∑ i ∈ {()}, c * ge a s * rexp (-(a * x)) - ∑ k ∈ range 8, (-x) ^ k / ↑k.factorial * ∑ i ∈ {()}, c * ge a s * a ^ k| ≤ x ^ 8 / ↑(Nat.factorial 8) * ∑ i ∈ {()}, |c * ge a s| * a ^ 8
    simp only [sum_singleton] at this
    --> this : |c * ge a s * rexp (-(a * x)) - ∑ x_1 ∈ range 8, (-x) ^ x_1 / ↑x_1.factorial * (c * ge a s * a ^ x_1)| ≤ x ^ 8 / ↑(Nat.factorial 8) * (|c * ge a s| * a ^ 8)
    refine le_trans (le_of_eq ?_) (this.trans (by simp [tm, z]))
    --> ⊢ … = |c * ge a s * rexp (-(a * x)) - ∑ x_1 ∈ range 8, (-x) ^ x_1 / ↑x_1.factorial * (c * ge a s * a ^ x_1)|
    congr 2
    --> ⊢ (fun s => c * ge a s) (s + x) = c * ge a s * rexp (-(a * x))
    · simp only [ge, mul_assoc, ← exp_add]; /-> ⊢ c * rexp (-a * (s + x)) = c * rexp (-a * s + -(a * x)) -/ ring_nf
    --> ⊢ ∑ k ∈ range 8, (-x) ^ k / ↑k.factorial * (fun o s => tm o s c a) k s = ∑ x_1 ∈ range 8, (-x) ^ x_1 / ↑x_1.factorial * (c * ge a s * a ^ x_1)
    · sc k hk; /-> k : ℕ;  hk : k ∈ range 8  ⊢ (-x) ^ k / ↑k.factorial * (fun o s => tm o s c a) k s = (-x) ^ k / ↑k.factorial * (c * ge a s * a ^ k) -/ simp [tm, z, mr hk]
  --> ⊢ (fun o s => tm o s c a) 9 s ≤ (fun s => c * ge a s) (s + x)
  · by_cases e : a=0; /-> e : a = 0 -/ simp [tm, z, e, ge]
    --> e : ¬a = 0
    have : tm 9 s c a = -|c| *ge a s := by simp [tm, z, e]
    have k : ge a (s+x) ≤ ge a s := exp_le_exp.2 (by nlinarith)
    have m : 0 < ge a (s+x) := exp_pos _
    simp only [this]; /-> ⊢ -|c| * ge a s ≤ c * ge a (s + x) -/ nlinarith [neg_abs_le c, abs_nonneg c]
lemma Tay.add {f g S T} (a : Tay f S) (b : Tay g T) : Tay (fun s => f s+g s) (fun o s => S o s+T o s) := fun s x p =>
  ⟨by simp only [mul_add, sum_add_distrib]; rw [add_sub_add_comm]; exact (abs_add_le _ _).trans (add_le_add (a s x p).1 (b s x p).1), add_le_add (a s x p).2 (b s x p).2⟩
lemma Tay.sum {n} {f : ℝ → ℕ → ℝ} {T : ℕ → ℝ → ℕ → ℝ} (h : ∀ i<n, Tay (fun s => f s i) (fun o s => T o s i)) :
    Tay (fun s => ∑ i ∈ range n, f s i) (fun o s => ∑ i ∈ range n, T o s i) := by
  induction n with
  --> h : ∀ i < 0, Tay (fun s => f s i) fun o s => T o s i
  --> ⊢ Tay (fun s => ∑ i ∈ range 0, f s i) fun o s => ∑ i ∈ range 0, T o s i
  | zero => simp [Tay]
  --> ih : (∀ i < n, Tay (fun s => f s i) fun o s => T o s i) → Tay (fun s => ∑ i ∈ range n, f s i) fun o s => ∑ i ∈ range n, T o s i
  --> h : ∀ i < n + 1, Tay (fun s => f s i) fun o s => T o s i
  --> ⊢ Tay (fun s => ∑ i ∈ range (n + 1), f s i) fun o s => ∑ i ∈ range (n + 1), T o s i
  | succ n ih => simp only [sum_range_succ]; /-> ⊢ Tay (fun s => ∑ i ∈ range n, f s i + f s n) fun o s => ∑ i ∈ range n, T o s i + T o s n -/ exact (ih fun i k => h i (by omega)).add (h n (by omega))
lemma Tay.lo {f k c t} (h : Tay f (tay k c t)) {x y r : ℝ} (p : 0 ≤ x) (a : x ≤ r) (q : r ≤ y) (b) : low k c t x y b ≤ f (r^2)+b*(r^2-x^2) := by
  have d0 : 0 ≤ r^2-x^2 := by nlinarith
  have d1 : r^2-x^2 ≤ y^2-x^2 := by nlinarith
  have A := (abs_le.1 (h (x^2) _ d0).1).1
  --> A : -((r ^ 2 - x ^ 2) ^ 8 / ↑(Nat.factorial 8) * tay k c t 8 (x ^ 2)) ≤ f (x ^ 2 + (r ^ 2 - x ^ 2)) - ∑ k_1 ∈ range 8, (-(r ^ 2 - x ^ 2)) ^ k_1 / ↑k_1.factorial * tay k c t k_1 (x ^ 2)
  rw [add_sub_cancel] at A
  --> A : … ≤ f (r ^ 2) - …
  unfold low
  --> ⊢ tay k c t 0 (x ^ 2) + min 0 ((b - tay k c t 1 (x ^ 2)) * (y ^ 2 - x ^ 2)) - ∑ o ∈ range 7, (y ^ 2 - x ^ 2) ^ (o + 2) / ↑(o + 2).factorial * |tay k c t (o + 2) (x ^ 2)| ≤ f (r ^ 2) + b * (r ^ 2 - x ^ 2)
  generalize r^2-x^2 = d at *; generalize y^2-x^2 = D at *; generalize tay k c t = T at *
  --> d : ℝ;  d0 : 0 ≤ d;  D : ℝ;  d1 : d ≤ D;  T : ℕ → ℝ → ℝ;  h : Tay f T
  --> A : -(d ^ 8 / ↑(Nat.factorial 8) * T 8 (x ^ 2)) ≤ f (r ^ 2) - ∑ k ∈ range 8, (-d) ^ k / ↑k.factorial * T k (x ^ 2)
  --> ⊢ T 0 (x ^ 2) + min 0 ((b - T 1 (x ^ 2)) * D) - ∑ o ∈ range 7, D ^ (o + 2) / ↑(o + 2).factorial * |T (o + 2) (x ^ 2)| ≤ f (r ^ 2) + b * d
  have m (u : ℝ) : min 0 (u*D) ≤ u*d := by
    rcases le_total 0 u with h | h
    --> h : 0 ≤ u
    exacts [min_le_of_left_le (mul_nonneg h d0), min_le_of_right_le (mul_le_mul_of_nonpos_left d1 h)]
  have B (n) : -(D^n* |T n (x^2)|) ≤ d^n*T n (x^2) ∧ d^n*T n (x^2) ≤ D^n* |T n (x^2)| := abs_le.1 (by rw [abs_mul, abs_pow, abs_of_nonneg d0]; /-> n : ℕ  ⊢ d ^ n * |T n (x ^ 2)| ≤ D ^ n * |T n (x ^ 2)| -/ gcongr)
  simp only [sum_range_succ, sum_range_zero] at A ⊢
  --> A : … ≤ f (r ^ 2) - (0 + (-d) ^ 0 / ↑(Nat.factorial 0) * T 0 (x ^ 2) + (-d) ^ 1 / ↑(Nat.factorial 1) * T 1 (x ^ 2) + (-d) ^ 2 / ↑(Nat.factorial 2) * T 2 (x ^ 2) + (-d) ^ 3 / ↑(Nat.factorial 3) * T 3 (x ^ 2) + (-d) ^ 4 / ↑(Nat.factorial 4) * T 4 (x ^ 2) + (-d) ^ 5 / ↑(Nat.factorial 5) * T 5 (x ^ 2) + (-d) ^ 6 / ↑(Nat.factorial 6) * T 6 (x ^ 2) + (-d) ^ 7 / ↑(Nat.factorial 7) * T 7 (x ^ 2))
  --> ⊢ (long)
  norm_num [Nat.factorial] at A ⊢
  --> A : T 0 (x ^ 2) + -(d * T 1 (x ^ 2)) + d ^ 2 / 2 * T 2 (x ^ 2) + (-d) ^ 3 / 6 * T 3 (x ^ 2) + d ^ 4 / 24 * T 4 (x ^ 2) + (-d) ^ 5 / 120 * T 5 (x ^ 2) + d ^ 6 / 720 * T 6 (x ^ 2) + (-d) ^ 7 / 5040 * T 7 (x ^ 2) ≤ f (r ^ 2) + d ^ 8 / 40320 * T 8 (x ^ 2)
  --> ⊢ … ≤ f (r ^ 2) + b * d + (D ^ 2 / 2 * |T 2 (x ^ 2)| + D ^ 3 / 6 * |T 3 (x ^ 2)| + D ^ 4 / 24 * |T 4 (x ^ 2)| + D ^ 5 / 120 * |T 5 (x ^ 2)| + D ^ 6 / 720 * |T 6 (x ^ 2)| + D ^ 7 / 5040 * |T 7 (x ^ 2)| + D ^ 8 / 40320 * |T 8 (x ^ 2)|)
  linarith [m (b-T 1 (x^2)), (B 2).1, (B 3).2, (B 4).1, (B 5).2, (B 6).1, (B 7).2, (B 8).2]
lemma Tay.lo0 {f k c t} (h : Tay f (tay k c t)) {x y r : ℝ} (p : 0 ≤ x) (a : x ≤ r) (q : r ≤ y) : low k c t x y 0 ≤ f (r^2) := by simpa using h.lo p a q 0
lemma Tay.tail {f T} (h : Tay f T) {x r : ℝ} (p : 0 ≤ x) (a : x ≤ r) : T 9 (x^2) ≤ f (r^2) := by have := (h (x^2) (r^2-x^2) (by nlinarith)).2; /-> this : T 9 (x ^ 2) ≤ f (x ^ 2 + (r ^ 2 - x ^ 2)) -/ rwa [add_sub_cancel] at this
lemma rr_nn (i) : 0 ≤ rr i := mul_nonneg (by norm_num) (sub_nonneg.2 (one_le_pow₀ (by norm_num)))
lemma rf_nn (i) : 0 ≤ rf i := by unfold rf; /-> ⊢ 0 ≤ if i = 0 then 0 else 5e-7 * 1.0015 ^ i -/ positivity
lemma rg_nn (i) : 0 ≤ rg i := by unfold rg; /-> ⊢ 0 ≤ if i = 0 then 0 else rexp (rl i) -/ positivity
lemma rf_pos (i) : 0 < rf (i+1) := by rw [rf, if_neg (by omega)]; /-> ⊢ 0 < 5e-7 * 1.0015 ^ (i + 1) -/ positivity
lemma rg_pos (i) : 0 < rg (i+1) := by rw [rg, if_neg (by omega)]; /-> ⊢ 0 < rexp (rl (i + 1)) -/ positivity
lemma rr_lt (i) : rr i < rr (i+1) := by
  unfold rr; gcongr; norm_num; /-> ⊢ i < i + 1 -/ omega
lemma rr0 : rr 0 = 0 := by simp [rr]
lemma rf0 : rf 0 = 0 := by simp [rf]
lemma rg0 : rg 0 = 0 := by simp [rg]
def Th (c t : ℕ) (s : ℝ) := ∑ j ∈ range 9, thc c t j*ge (the c t j) s
def Uc (c : ℕ) (s : ℝ) := ∑ u ∈ range nu, (if uz (u+1)=c then uc (u+1) else 0)*ge (ue (u+1)) s
def Vc (c : ℕ) (s : ℝ) := ∑ d ∈ range 2, ∑ t ∈ range nt, ∑ n ∈ range 12, ∑ j ∈ range 9, vc d t c n j*ge (ve d t n j) s
  +∑ t ∈ range nt, ∑ j ∈ range 9, wc c t j*ge (we c t j) s
@[fun_prop] lemma Uc_c (c) : Continuous (Uc c) := by unfold Uc; /-> ⊢ Continuous fun s => ∑ u ∈ range nu, (if uz (u + 1) = c then uc (u + 1) else 0) * ge (ue (u + 1)) s -/ fun_prop
@[fun_prop] lemma Vc_c (c) : Continuous (Vc c) := by unfold Vc; /-> ⊢ Continuous fun s => ∑ d ∈ range 2, ∑ t ∈ range nt, ∑ n ∈ range 12, ∑ j ∈ range 9, vc d t c n j * ge (ve d t n j) s + ∑ t ∈ range nt, ∑ j ∈ range 9, wc c t j * ge (we c t j) s -/ fun_prop
def Fr (c l j : ℕ) (s : ℝ) := ∑ n ∈ range (nf c), fr c l j n*ge (be c l n) s
@[fun_prop] lemma Fr_c (c l j) : Continuous (Fr c l j) := by unfold Fr; /-> ⊢ Continuous fun s => ∑ n ∈ range (nf c), fr c l j n * ge (be c l n) s -/ fun_prop
lemma th_nn (c) : 0 ≤ th c := by unfold th; /-> ⊢ 0 ≤ if c = 0 then 0.35 else 0.14997 -/ positivity
lemma hi_cell {a x y : ℝ} (h : 0<a) (p : x ≤ y) (n) : HI (volume.restrict (Set.Ioc x y)) (fun r => r^n*ge a (r^2)) (Numerics.tl n a x-Numerics.tl n a y) :=
  (hint p (by fun_prop)).c (fun _ => rfl) (by
    --> ⊢ Numerics.tl n a x - Numerics.tl n a y = ∫ (r : ℝ) in x..y, r ^ n * ge a (r ^ 2)
    rw [Ntl h, Ntl h, sub_eq_iff_eq_add]; /-> ⊢ Tl a x n = (∫ (r : ℝ) in x..y, r ^ n * ge a (r ^ 2)) + Tl a y n -/ exact (intervalIntegral.integral_interval_add_Ioi (hi_Tl h x n).i (hi_Tl h y n).i).symm)
namespace Facts
variable (F : Facts) {c t : ℕ} {r : ℝ}
include F
lemma tay0 (hc : c<2) (ht : t<nt) : Tay (Th c t) (tay 0 c t) := Tay.sum fun j h => .t (F.f_the c hc t ht j h)
lemma tay1 (hc : c<2) (ht : t<nt) : Tay (fun s => -Th c t s) (tay 1 c t) := by
  simp only [Th, ← sum_neg_distrib, ← neg_mul]; /-> ⊢ Tay (fun s => ∑ x ∈ range 9, -thc c t x * ge (the c t x) s) (tay 1 c t) -/ exact Tay.sum fun j h => .t (F.f_the c hc t ht j h)
lemma tay3 (c) : Tay (fun s => -Uc c s) (tay 3 c 0) := by
  simp only [Uc, ← sum_neg_distrib, ← neg_mul]; /-> ⊢ Tay (fun s => ∑ x ∈ range nu, (-if uz (x + 1) = c then uc (x + 1) else 0) * ge (ue (x + 1)) s) (tay 3 c 0) -/ exact Tay.sum fun j h => .t (F.f_u.1 _ (by omega)).1
lemma tay4 (hc : c<2) : Tay (fun s => Uc c s+Vc c s) (tay 4 c 0) :=
  (Tay.sum fun j h => .t (F.f_u.1 _ (by omega)).1).add ((Tay.sum fun d hd => .sum fun t ht => .sum fun n hn => .sum fun j hj => .t (by
    --> ⊢ 0 ≤ ve d t n j
    have := (F.f_t t ht).1; have := F.f_the d hd t ht j hj; have := (F.f_he d hd t ht n hn).2.1; unfold ve red; positivity)).add
    (.sum fun t ht => .sum fun j hj => .t (by have := (F.f_t t ht).1; have := F.f_the c hc t ht j hj; unfold we red; /-> this✝ : 0 < tb t;  this : 0 ≤ the c t j  ⊢ 0 ≤ the c t j * (tb t + tb t) / (the c t j + (tb t + tb t)) -/ positivity)))
lemma Th_nn (hc : c<2) (ht : t<nt) (p : 0 ≤ r) : 0 ≤ Th c t (r^2) := by
  obtain ⟨i, h, a, b⟩ | a := cell rr 1200 (rr0.trans_le p)
  --> i : ℕ;  h : i < 1200;  a : rr i ≤ r;  b : r ≤ rr (i + 1)
  · exact ((F.f_th0 c hc t ht).1 i h).trans ((F.tay0 hc ht).lo0 (rr_nn _) a b)
  --> a : rr 1200 ≤ r
  · exact (F.f_th0 c hc t ht).2.trans ((F.tay0 hc ht).tail (rr_nn _) a)
lemma Th_le (ht : t<nt) (z : Space) : Th 0 t (‖z-RC 0‖^2)+Th 1 t (‖z-RC 1‖^2) ≤ 1 := by
  have k (c) (hc : c<2) {r} (p : 0 ≤ r) : ∃ i<1201, Th c t (r^2) ≤ Numerics.hi c t i ∧ (i<1200 → r ≤ rr (i+1)) := by
    obtain ⟨i, h, a, b⟩ | a := cell rr 1200 (rr0.trans_le p)
    --> i : ℕ;  h : i < 1200;  a : rr i ≤ r;  b : r ≤ rr (i + 1)
    · exact ⟨i, by omega, by rw [Numerics.hi, if_pos h, le_neg]; exact (F.tay1 hc ht).lo0 (rr_nn _) a b, fun _ => b⟩
    --> a : rr 1200 ≤ r
    · exact ⟨1200, by omega, by rw [Numerics.hi, if_neg (by omega), le_neg]; exact (F.tay1 hc ht).tail (rr_nn _) a, by omega⟩
  obtain ⟨i, h, a, b⟩ := k 0 (by omega) (norm_nonneg (z-RC 0))
  --> i : ℕ;  h : i < 1201;  a : Th 0 t (‖z - RC 0‖ ^ 2) ≤ hi 0 t i;  b : i < 1200 → ‖z - RC 0‖ ≤ rr (i + 1)
  obtain ⟨j, g, c, d⟩ := k 1 (by omega) (norm_nonneg (z-RC 1))
  --> j : ℕ;  g : j < 1201;  c : Th 1 t (‖z - RC 1‖ ^ 2) ≤ hi 1 t j;  d : j < 1200 → ‖z - RC 1‖ ≤ rr (j + 1)
  obtain ⟨x, y, w⟩ | w := F.f_th1 t ht i h j g
  --> x : i < 1200;  y : j < 1200;  w : rr (i + 1) + rr (j + 1) < 3.857
  · have : ‖RC 0-RC 1‖ = 3.857 := by rw [← sq_eq_sq₀ (norm_nonneg _) (by norm_num), RC, RC, ax_d]; /-> ⊢ (zc 0 - zc 1) ^ 2 = 3.857 ^ 2 -/ norm_num [zc]
    linarith [b x, d y, norm_sub_le_norm_sub_add_norm_sub (RC 0) z (RC 1), norm_sub_rev z (RC 0)]
  --> w : hi 0 t i + hi 1 t j ≤ 1
  · linarith
lemma coul (p : 0<r) : ∑ t ∈ range nt, cw t*gv (tb t+tb t)*ge (red (tb t) (tb t)) (r^2) ≤ 1/r := by
  have P (t) (h : t<nt) : 0 < red (tb t) (tb t) := by have := (F.f_t t h).1; unfold red; /-> this : 0 < tb t  ⊢ 0 < tb t * tb t / (tb t + tb t) -/ positivity
  obtain ⟨i, h, a, b⟩ | a := cell rf 18000 (rf0.trans_le p.le)
  --> i : ℕ;  h : i < 18000;  a : rf i ≤ r;  b : r ≤ rf (i + 1)
  · have T : Tay (fun s => ∑ t ∈ range nt, -(cw t*gv (tb t+tb t))*ge (red (tb t) (tb t)) s) (tay 2 0 0) := .sum fun t h => .t (P t h).le
    have A := T.lo (rf_nn _) a b (-1/(2*rf (i+1)^3))
    --> A : low 2 0 0 (rf i) (rf (i + 1)) (-1 / (2 * rf (i + 1) ^ 3)) ≤ ∑ t ∈ range nt, -(cw t * gv (tb t + tb t)) * ge (red (tb t) (tb t)) (r ^ 2) + -1 / (2 * rf (i + 1) ^ 3) * (r ^ 2 - rf i ^ 2)
    have B := F.f_ee.1 i h
    --> B : 0 ≤ 3 / (2 * rf (i + 1)) - rf i ^ 2 / (2 * rf (i + 1) ^ 3) + low 2 0 0 (rf i) (rf (i + 1)) (-1 / (2 * rf (i + 1) ^ 3))
    have y0 := rf_pos i
    --> y0 : 0 < rf (i + 1)
    simp only [neg_mul, sum_neg_distrib] at A
    --> A : … ≤ -∑ x ∈ range nt, cw x * gv (tb x + tb x) * ge (red (tb x) (tb x)) (r ^ 2) + …
    generalize rf (i+1) = y at *
    --> y : ℝ;  b : r ≤ y
    --> B : 0 ≤ 3 / (2 * y) - rf i ^ 2 / (2 * y ^ 3) + low 2 0 0 (rf i) y (-1 / (2 * y ^ 3));  y0 : 0 < y
    --> A : low 2 0 0 (rf i) y (-1 / (2 * y ^ 3)) ≤ … + -1 / (2 * y ^ 3) * (r ^ 2 - rf i ^ 2)
    have : 1/r = 3/(2*y)-rf i^2/(2*y^3)+ -1/(2*y^3)*(r^2-rf i^2)+(r-y)^2*(r+2*y)/(2*r*y^3) := by field_simp; /-> ⊢ 2 * y ^ 3 = r * (3 * y ^ 2 - rf i ^ 2 + -(r ^ 2 - rf i ^ 2)) + (r - y) ^ 2 * (r + 2 * y) -/ ring
    linarith [show 0 ≤ (r-y)^2*(r+2*y)/(2*r*y^3) by positivity]
  --> a : rf 18000 ≤ r
  · rw [show 1/r = r/r^2 by field_simp, le_div_iff₀ (by positivity), sum_mul]
    --> ⊢ ∑ i ∈ range nt, cw i * gv (tb i + tb i) * ge (red (tb i) (tb i)) (r ^ 2) * r ^ 2 ≤ r
    refine (sum_le_sum fun t h => ?_).trans (F.f_ee.2.trans a)
    --> t : ℕ;  h : t ∈ range nt
    --> ⊢ cw t * gv (tb t + tb t) * ge (red (tb t) (tb t)) (r ^ 2) * r ^ 2 ≤ cw t * Numerics.gv (tb t + tb t) / red (tb t) (tb t)
    rw [mul_assoc, div_eq_mul_one_div]
    --> ⊢ cw t * gv (tb t + tb t) * (ge (red (tb t) (tb t)) (r ^ 2) * r ^ 2) ≤ cw t * Numerics.gv (tb t + tb t) * (1 / red (tb t) (tb t))
    refine mul_le_mul_of_nonneg_left ?_ (mul_nonneg (F.f_t t (mr h)).2 (by unfold gv; /-> ⊢ 0 ≤ √(π / (tb t + tb t)) ^ 3 -/ positivity))
    --> ⊢ ge (red (tb t) (tb t)) (r ^ 2) * r ^ 2 ≤ 1 / red (tb t) (tb t)
    rw [ge, neg_mul, exp_neg, inv_mul_eq_div, div_le_div_iff₀ (exp_pos _) (P t (mr h))]
    --> ⊢ r ^ 2 * red (tb t) (tb t) ≤ 1 * rexp (red (tb t) (tb t) * r ^ 2)
    linarith [add_one_le_exp (red (tb t) (tb t)*r^2)]
lemma nucl (hc : c<2) (p : 0<r) : r^2*(zz c/r-(k0 c+(Uc c (r^2)+Vc c (r^2)))) ≤ 0.00003/8 := by
  have z : 0 < zz c := by unfold zz; /-> ⊢ 0 < if c = 0 then 15 else 4 -/ positivity
  have k {a b : ℝ} (h : a ≤ b) : r^2*(a-b) ≤ 0.00003/8 := by nlinarith [sq_nonneg r]
  obtain ⟨i, h, a, b⟩ | a := cell rg 4000 (rg0.trans_le p.le)
  --> i : ℕ;  h : i < 4000;  a : rg i ≤ r;  b : r ≤ rg (i + 1)
  · have B := (F.f_nuc c hc).1 i h
    --> B : if rg i * zz c < 15e-6 then 2 * zz c ^ 2 / 3e-5 ≤ k0 c + low 4 c 0 (rg i) (rg (i + 1)) 0 else zz c / rg i ≤ k0 c + low 4 c 0 (rg i) (rg (i + 1)) (zz c / (rg i * rg (i + 1) * (rg i + rg (i + 1))))
    split_ifs at B with e
    --> e : rg i * zz c < 15e-6;  B : 2 * zz c ^ 2 / 3e-5 ≤ k0 c + low 4 c 0 (rg i) (rg (i + 1)) 0
    · have A := (F.tay4 hc).lo0 (rg_nn _) a b
      --> A : low 4 c 0 (rg i) (rg (i + 1)) 0 ≤ Uc c (r ^ 2) + Vc c (r ^ 2)
      have := mul_le_mul_of_nonneg_left (B.trans (add_le_add le_rfl A)) (sq_nonneg r)
      --> this : r ^ 2 * (2 * zz c ^ 2 / 3e-5) ≤ r ^ 2 * (k0 c + (Uc c (r ^ 2) + Vc c (r ^ 2)))
      have e : r^2*(zz c/r) = zz c*r := by field_simp
      rw [mul_sub, e]
      --> ⊢ zz c * r - r ^ 2 * (k0 c + (Uc c (r ^ 2) + Vc c (r ^ 2))) ≤ 3e-5 / 8
      norm_num at this ⊢
      --> this : r ^ 2 * (2 * zz c ^ 2 / (3 / 100000)) ≤ r ^ 2 * (k0 c + (Uc c (r ^ 2) + Vc c (r ^ 2)))
      --> ⊢ zz c * r ≤ 3 / 800000 + r ^ 2 * (k0 c + (Uc c (r ^ 2) + Vc c (r ^ 2)))
      linarith [sq_nonneg (zz c*r-3/400000)]
    --> e : ¬rg i * zz c < 15e-6
    --> B : zz c / rg i ≤ k0 c + low 4 c 0 (rg i) (rg (i + 1)) (zz c / (rg i * rg (i + 1) * (rg i + rg (i + 1))))
    · have A := (F.tay4 hc).lo (rg_nn _) a b (zz c/(rg i*rg (i+1)*(rg i+rg (i+1))))
      --> A : low 4 c 0 (rg i) (rg (i + 1)) (zz c / (rg i * rg (i + 1) * (rg i + rg (i + 1)))) ≤ Uc c (r ^ 2) + Vc c (r ^ 2) + zz c / (rg i * rg (i + 1) * (rg i + rg (i + 1))) * (r ^ 2 - rg i ^ 2)
      have x0 : 0 < rg i := by by_contra! h; /-> h : rg i ≤ 0  ⊢ False -/ nlinarith
      have y0 := rg_pos i
      --> y0 : 0 < rg (i + 1)
      generalize rg (i+1) = y at *; generalize rg i = x at *
      --> y : ℝ;  b : r ≤ y;  y0 : 0 < y;  x : ℝ;  a : x ≤ r;  e : ¬x * zz c < 15e-6;  x0 : 0 < x
      --> B : zz c / x ≤ k0 c + low 4 c 0 x y (zz c / (x * y * (x + y)))
      --> A : low 4 c 0 x y (zz c / (x * y * (x + y))) ≤ Uc c (r ^ 2) + Vc c (r ^ 2) + zz c / (x * y * (x + y)) * (r ^ 2 - x ^ 2)
      have := sub_nonneg.2 a; have := sub_nonneg.2 b
      --> this✝ : 0 ≤ r - x;  this : 0 ≤ y - r
      have q : 0 ≤ zz c*(r-x)*(y-r)*(r+x+y)/(r*x*y*(x+y)) := by positivity
      have : zz c/x-zz c/(x*y*(x+y))*(r^2-x^2)-zz c/r = zz c*(r-x)*(y-r)*(r+x+y)/(r*x*y*(x+y)) := by field_simp; /-> ⊢ r * (y * (x + y) - (r ^ 2 - x ^ 2)) - x * y * (x + y) = (r - x) * (y - r) * (r + x + y) -/ ring
      apply k; /-> ⊢ zz c / r ≤ k0 c + (Uc c (r ^ 2) + Vc c (r ^ 2)) -/ linarith
  --> a : rg 4000 ≤ r
  · exact k ((div_le_div_of_nonneg_left z.le (rg_pos 3999) a).trans ((F.f_nuc c hc).2.trans (add_le_add le_rfl ((F.tay4 hc).tail (rg_nn _) a))))
lemma Vcell {i} (a : rr i ≤ r) (b : r ≤ rr (i+1)) : Numerics.vl c i ≤ kap c-Uc c (r^2) :=
  add_le_add le_rfl ((F.tay3 c).lo0 (rr_nn _) a b)
lemma Vtail (hc : c<2) (a : rr 1200 ≤ r) : 0 ≤ kap c-Uc c (r^2) :=
  (F.f_vl c hc).2.trans (add_le_add le_rfl ((F.tay3 c).tail (rr_nn _) a))
lemma Vhigh (hc : c<2) (r) (p : 0 ≤ r) : 0 ≤ 20*th c+r^2*(kap c-Uc c (r^2)) := by
  have := th_nn c
  --> this : 0 ≤ th c
  rcases le_or_gt 0 (kap c-Uc c (r^2)) with e | e; /-> e : 0 ≤ kap c - Uc c (r ^ 2) -/ positivity
  --> e : kap c - Uc c (r ^ 2) < 0
  obtain ⟨i, h, a, b⟩ | a := cell rr 1200 (rr0.trans_le p)
  --> i : ℕ;  h : i < 1200;  a : rr i ≤ r;  b : r ≤ rr (i + 1)
  · linarith [(F.f_vl c hc).1 i h, mul_le_mul_of_nonneg_left (F.Vcell (c := c) a b) (sq_nonneg (rr (i+1))), mul_le_mul_of_nonpos_left (pow_le_pow_left₀ p b 2) e.le]
  --> a : rr 1200 ≤ r
  · linarith [F.Vtail hc a]
lemma radial (hc : c<2) (l) (hl : l<4) : RadOK (th c) (fun r => kap c-Uc c (r^2)) l 8 fun j r => r^(l+1)*Fr c l j (r^2) := by
  obtain ⟨nf1, h1, h2⟩ := F.f_rad c hc l hl
  --> nf1 : nf c ≤ nb c l;  h1 : ∀ i < 1200, 31 * |ww c l i| * (rr (i + 1) - rr i) ^ 2 ≤ th c / 8
  --> h2 : ∑ j ∈ range 8, (∑ i ∈ range 1200, i2 c l j i * (rr (i + 1) - rr i) ^ 2 + tau c l j ^ 2) ≤ th c / 16
  have P {n} (h : n ∈ range (nf c)) : 0 < Numerics.be c l n := lt_of_lt_of_le (by norm_num) (F.f_be c hc l (by omega) n ((mr h).trans_le nf1)).1
  refine radOK (N := 1200) rr (ww c l) (tau c l) (th_nn c) (by fun_prop) (by fun_prop) rr0 (fun i _ => ⟨rr_nn i, rr_lt i⟩) ?_ (fun i _ x a b => ?_) (fun x => F.Vtail hc) (fun j _ R h => ?_) h1 (le_trans (le_of_eq ?_) h2) fun u u0 => ?_
  --> ⊢ 1 ≤ rr 1200
  · rw [rr, show 1200 = 100*12 from rfl, pow_mul]; /-> ⊢ 1 ≤ 1e-5 * ((1.015 ^ 100) ^ 12 - 1) -/ norm_num
  --> i : ℕ;  x✝ : i < 1200;  x : ℝ;  a : rr i ≤ x;  b : x ≤ rr (i + 1)
  --> ⊢ ww c l i * x ^ 2 ≤ th c * (↑l * (↑l + 1)) + x ^ 2 * (kap c - Uc c (x ^ 2))
  · have := th_nn c
    --> this : 0 ≤ th c
    have k : th c*(l*(l+1))/rr (i+1)^2*x^2 ≤ th c*(l*(l+1)) := by
      rw [div_mul_comm]; /-> ⊢ x ^ 2 / rr (i + 1) ^ 2 * (th c * (↑l * (↑l + 1))) ≤ th c * (↑l * (↑l + 1)) -/ exact mul_le_of_le_one_left (by positivity) (div_le_one_of_le₀ (pow_le_pow_left₀ ((rr_nn _).trans a) b 2) (sq_nonneg _))
    unfold ww; refine (mul_le_mul_of_nonneg_right (min_le_right _ _) (sq_nonneg x)).trans ?_; /-> ⊢ (th c * (↑l * (↑l + 1)) / rr (i + 1) ^ 2 + vl c i) * x ^ 2 ≤ … -/ linarith [mul_le_mul_of_nonneg_left (F.Vcell (c := c) a b) (sq_nonneg x)]
  --> j : ℕ;  x✝ : j < 8;  R : ℝ;  h : rr 1200 ≤ R
  --> ⊢ ∫ (x : ℝ) in rr 1200..R, |x ^ (l + 1) * Fr c l j (x ^ 2)| * x ≤ tau c l j
  · refine ((hint h (by fun_prop)).ale (HI.sum (range (nf c)) fun n hn => (hi_cell (P hn) h (l+2)).mul |fr c l j n|) (ae_restrict_of_forall_mem measurableSet_Ioc fun x hx => ?_)).trans (sum_le_sum fun n hn => ?_)
    --> x : ℝ;  hx : x ∈ Set.Ioc (rr 1200) R
    --> ⊢ … ≤ ∑ i ∈ range (nf c), |fr c l j i| * (x ^ (l + 2) * ge (be c l i) (x ^ 2))
    · have x0 := (rr_nn _).trans hx.1.le
      --> x0 : 0 ≤ x
      rw [Fr, mul_sum]; refine (mul_le_mul_of_nonneg_right (abs_sum_le_sum_abs _ _) x0).trans (le_of_eq ?_)
      --> ⊢ (∑ i ∈ range (nf c), |x ^ (l + 1) * (fr c l j i * ge (be c l i) (x ^ 2))|) * x = …
      simp only [sum_mul, abs_mul, abs_pow, abs_of_nonneg x0, ge, abs_exp]; /-> ⊢ ∑ i ∈ range (nf c), x ^ (l + 1) * (|fr c l j i| * rexp (-be c l i * x ^ 2)) * x = ∑ i ∈ range (nf c), |fr c l j i| * (x ^ (l + 2) * rexp (-be c l i * x ^ 2)) -/ scr
    --> n : ℕ;  hn : n ∈ range (nf c)
    --> ⊢ |fr c l j n| * (Numerics.tl (l + 2) (be c l n) (rr 1200) - Numerics.tl (l + 2) (be c l n) R) ≤ |fr c l j n| * Numerics.tl (l + 2) (be c l n) (rr 1200)
    · refine mul_le_mul_of_nonneg_left (sub_le_self _ ?_) (abs_nonneg _)
      --> ⊢ 0 ≤ Numerics.tl (l + 2) (be c l n) R
      rw [Ntl (P hn)]; /-> ⊢ 0 ≤ Tl (be c l n) R (l + 2) -/ exact setIntegral_nonneg measurableSet_Ioi fun x (k : R<x) => by have := ((rr_nn _).trans h).trans k.le; /-> x : ℝ;  k : R < x;  this : 0 ≤ x  ⊢ 0 ≤ x ^ (l + 2) * rexp (-be c l n * x ^ 2) -/ positivity
  --> ⊢ ∑ j ∈ range 8, (∑ i ∈ range 1200, (∫ (x : ℝ) in rr i..rr (i + 1), (x ^ (l + 1) * Fr c l j (x ^ 2)) ^ 2) * (rr (i + 1) - rr i) ^ 2 + tau c l j ^ 2) = ∑ j ∈ range 8, (∑ i ∈ range 1200, i2 c l j i * (rr (i + 1) - rr i) ^ 2 + tau c l j ^ 2)
  · sc j hj; rw [add_left_inj]; sc i hi; congr 1
    --> j : ℕ;  hj : j ∈ range 8;  i : ℕ;  hi : i ∈ range 1200
    --> ⊢ ∫ (x : ℝ) in rr i..rr (i + 1), (x ^ (l + 1) * Fr c l j (x ^ 2)) ^ 2 = i2 c l j i
    rw [intervalIntegral.integral_of_le (rr_lt i).le]
    --> ⊢ ∫ (x : ℝ) in Set.Ioc (rr i) (rr (i + 1)), (x ^ (l + 1) * Fr c l j (x ^ 2)) ^ 2 ∂volume = i2 c l j i
    refine ((HI.sum (range (nf c)) fun n hn => HI.sum (range (nf c)) fun m hm => (hi_cell (add_pos (P hn) (P hm)) (rr_lt i).le (2*l+2)).mul (fr c l j n*fr c l j m)).c (fun x => ?_) rfl).e
    --> x : ℝ
    --> ⊢ … = ∑ i ∈ range (nf c), ∑ i_1 ∈ range (nf c), fr c l j i * fr c l j i_1 * (x ^ (2 * l + 2) * ge (be c l i + be c l i_1) (x ^ 2))
    rw [sq, Fr, mul_sum _ _ (x^(l+1)), sum_mul_sum]; simp only [ge_add]; /-> ⊢ ∑ i ∈ range (nf c), ∑ j_1 ∈ range (nf c), x ^ (l + 1) * (fr c l j i * ge (be c l i) (x ^ 2)) * (x ^ (l + 1) * (fr c l j j_1 * ge (be c l j_1) (x ^ 2))) = ∑ x_1 ∈ range (nf c), ∑ x_2 ∈ range (nf c), fr c l j x_1 * fr c l j x_2 * (x ^ (2 * l + 2) * (ge (be c l x_1) (x ^ 2) * ge (be c l x_2) (x ^ 2))) -/ scr
  --> u : ℕ → ℝ;  u0 : u 0 = 0
  --> ⊢ 0 ≤ ∑ i ∈ range 1200, (3 / 4 * th c / (rr (i + 1) - rr i) * (u (i + 1) - u i) ^ 2 + (rr (i + 1) - rr i) * (ww c l i - |ww c l i| / 30) * u i ^ 2) + ∑ j ∈ range 8, 1 / 2 * (∑ i ∈ range 1200, (∫ (x : ℝ) in rr i..rr (i + 1), x ^ (l + 1) * Fr c l j (x ^ 2)) * u i) ^ 2
  · have A := F.f_rad2 c hc l hl u
    let D (k i : ℕ) : ℝ := (if i=k+1 then 1 else 0)-(if i=k then 1 else 0)
    have I (j i) (h : i<1200) : ∫ x in rr i..rr (i+1), x^(l+1)*Fr c l j (x^2) = i1 c l j i := by
      rw [intervalIntegral.integral_of_le (rr_lt i).le, i1, if_pos h]
      --> ⊢ ∫ (x : ℝ) in Set.Ioc (rr i) (rr (i + 1)), x ^ (l + 1) * Fr c l j (x ^ 2) ∂volume = ∑ n ∈ range (nf c), fr c l j n * (t1 c l i n - t1 c l (i + 1) n)
      exact ((HI.sum (range (nf c)) fun n hn => (hi_cell (P hn) (rr_lt i).le (l+1)).mul (fr c l j n)).c (fun x => by rw [Fr, mul_sum]; scr) rfl).e
    have B : 0 ≤ qf 1201 (fun i j => ∑ k ∈ range 1200, 3/4*th c/(rr (k+1)-rr k)*D k i*D k j+(if i=j then rd c l i else 0)+∑ k ∈ range 8, 1/2*i1 c l k i*i1 c l k j) u := by
      refine A.trans (le_of_eq ?_); unfold qf; sc i hi; sc j hj
      --> i : ℕ;  hi : i ∈ range 1201;  j : ℕ;  hj : j ∈ range 1201
      --> ⊢ u i * (fun i j => (((if 0 < i then dw c (i - 1) j else 0) - if i < 1200 then dw c i j else 0) + if i = j then rd c l i else 0) + …) i j * u j = u i * (fun i j => (∑ k ∈ range 1200, 3 / 4 * th c / (rr (k + 1) - rr k) * D k i * D k j + if i = j then rd c l i else 0) + ∑ k ∈ range 8, 1 / 2 * i1 c l k i * i1 c l k j) i j * u j
      have : ∑ k ∈ range 1200, 3/4*th c/(rr (k+1)-rr k)*D k i*D k j = ∑ k ∈ range 1200, D k i*dw c k j := by simp only [D, dw]; /-> ⊢ ∑ x ∈ range 1200, 3 / 4 * th c / (rr (x + 1) - rr x) * ((if i = x + 1 then 1 else 0) - if i = x then 1 else 0) * ((if j = x + 1 then 1 else 0) - if j = x then 1 else 0) = ∑ k ∈ range 1200, ((if i = k + 1 then 1 else 0) - if i = k then 1 else 0) * (3 / 4 * th c / (rr (k + 1) - rr k) * ((if j = k + 1 then 1 else 0) - if j = k then 1 else 0)) -/ scr
      simp only [this]; have := mr hi
      --> this : i < 1201
      --> ⊢ u i * (… + …) * u j = u i * ((∑ k ∈ range 1200, D k i * dw c k j + if i = j then rd c l i else 0) + …) * u j
      rcases i with _ | i
      --> hi : 0 ∈ range 1201
      --> this✝ : ∑ k ∈ range 1200, 3 / 4 * th c / (rr (k + 1) - rr k) * D k 0 * D k j = ∑ k ∈ range 1200, D k 0 * dw c k j
      --> this : 0 < 1201
      --> ⊢ u 0 * ((((if 0 < 0 then dw c (0 - 1) j else 0) - if 0 < 1200 then dw c 0 j else 0) + if 0 = j then rd c l 0 else 0) + ∑ k ∈ range 8, 1 / 2 * i1 c l k 0 * i1 c l k j) * u j = u 0 * ((∑ k ∈ range 1200, D k 0 * dw c k j + if 0 = j then rd c l 0 else 0) + ∑ k ∈ range 8, 1 / 2 * i1 c l k 0 * i1 c l k j) * u j
      · simp [D, sub_mul]
      --> hi : i + 1 ∈ range 1201
      --> this✝ : ∑ k ∈ range 1200, 3 / 4 * th c / (rr (k + 1) - rr k) * D k (i + 1) * D k j = ∑ k ∈ range 1200, D k (i + 1) * dw c k j
      --> this : i + 1 < 1201
      --> ⊢ u (i + 1) * ((((if 0 < i + 1 then dw c (i + 1 - 1) j else 0) - if i + 1 < 1200 then dw c (i + 1) j else 0) + if i + 1 = j then rd c l (i + 1) else 0) + ∑ k ∈ range 8, 1 / 2 * i1 c l k (i + 1) * i1 c l k j) * u j = u (i + 1) * ((∑ k ∈ range 1200, D k (i + 1) * dw c k j + if i + 1 = j then rd c l (i + 1) else 0) + ∑ k ∈ range 8, 1 / 2 * i1 c l k (i + 1) * i1 c l k j) * u j
      · simp [D, sub_mul, show i<1200 by omega]
    rw [qf_add, qf_add, qf_gram, qf_gram, qf_diag] at B
    --> B : 0 ≤ ∑ k ∈ range 1200, 3 / 4 * th c / (rr (k + 1) - rr k) * (∑ i ∈ range 1201, D k i * u i) ^ 2 + ∑ i ∈ range 1201, rd c l i * u i ^ 2 + ∑ k ∈ range 8, 1 / 2 * (∑ i ∈ range 1201, i1 c l k i * u i) ^ 2
    refine B.trans (le_of_eq ?_); rw [sum_add_distrib]
    --> ⊢ ∑ k ∈ range 1200, 3 / 4 * th c / (rr (k + 1) - rr k) * (∑ i ∈ range 1201, D k i * u i) ^ 2 + ∑ i ∈ range 1201, rd c l i * u i ^ 2 + ∑ k ∈ range 8, 1 / 2 * (∑ i ∈ range 1201, i1 c l k i * u i) ^ 2 = ∑ x ∈ range 1200, 3 / 4 * th c / (rr (x + 1) - rr x) * (u (x + 1) - u x) ^ 2 + ∑ x ∈ range 1200, (rr (x + 1) - rr x) * (ww c l x - |ww c l x| / 30) * u x ^ 2 + …
    refine congrArg₂ _ (congrArg₂ _ ?_ ?_) ?_
    --> ⊢ ∑ k ∈ range 1200, 3 / 4 * th c / (rr (k + 1) - rr k) * (∑ i ∈ range 1201, D k i * u i) ^ 2 = ∑ x ∈ range 1200, 3 / 4 * th c / (rr (x + 1) - rr x) * (u (x + 1) - u x) ^ 2
    · sc k hk; have := mr hk; /-> k : ℕ;  hk : k ∈ range 1200;  this : k < 1200  ⊢ … = 3 / 4 * th c / (rr (k + 1) - rr k) * (u (k + 1) - u k) ^ 2 -/ simp [D, sub_mul, show k<1201 by omega, show k+1<1201 by omega]
    --> ⊢ ∑ i ∈ range 1201, rd c l i * u i ^ 2 = ∑ x ∈ range 1200, (rr (x + 1) - rr x) * (ww c l x - |ww c l x| / 30) * u x ^ 2
    · rw [sum_range_succ, show rd c l 1200 = 0 by simp [rd], zero_mul, add_zero]; sc i hi
      --> i : ℕ;  hi : i ∈ range 1200
      --> ⊢ rd c l i * u i ^ 2 = (rr (i + 1) - rr i) * (ww c l i - |ww c l i| / 30) * u i ^ 2
      by_cases e : i=0; simp [e, u0]; /-> e : ¬i = 0 -/ simp [rd, e, mr hi]
    --> ⊢ ∑ k ∈ range 8, 1 / 2 * (∑ i ∈ range 1201, i1 c l k i * u i) ^ 2 = ∑ j ∈ range 8, 1 / 2 * (∑ i ∈ range 1200, (∫ (x : ℝ) in rr i..rr (i + 1), x ^ (l + 1) * Fr c l j (x ^ 2)) * u i) ^ 2
    · sc j hj; /-> j : ℕ;  hj : j ∈ range 8  ⊢ 1 / 2 * (∑ i ∈ range 1201, i1 c l j i * u i) ^ 2 = … -/ rw [sum_range_succ, show i1 c l j 1200 = 0 by simp [i1], zero_mul, add_zero, sum_congr rfl fun i hi => by rw [← I j i (mr hi)]]
end Facts
end
end
section
open MeasureTheory Finset Real
noncomputable section
open Numerics hiding df gf pc gv tl
open RealInnerProductSpace
open HS (ix)
abbrev Ix := Σ _ : ℕ, ℕ
lemma ix1 {A} {a : Ix} (h : a ∈ ix A) (k : A ≤ 17 := by omega) : a.1 < 17 := (mr (mem_sigma.1 h).1).trans_le k
lemma ix2 {A} {a : Ix} (h : a ∈ ix A) : a.2 ∈ ms a.1 := (mem_sigma.1 h).2
lemma ixs {M} [AddCommMonoid M] (A) (f : Ix → M) : ∑ a ∈ ix A, f a = ∑ l ∈ range A, ∑ m ∈ ms l, f ⟨l, m⟩ := sum_sigma _ _ _
def RF (c l : ℕ) : (ℕ → ℝ) →ₗ[ℝ] ℝ → ℝ where
  toFun x := ∑ n ∈ range (nb c l), x n • ge (be c l n)
  map_add' _ _ := by simp [add_smul, sum_add_distrib]
  map_smul' _ _ := by simp [mul_smul, smul_sum]
lemma RF_eq (c l x) : RF c l x = ∑ n ∈ range (nb c l), x n • ge (be c l n) := rfl
abbrev Ph (c : ℕ) (a : Ix) (x : ℕ → ℝ) := Rf c a.1 a.2 (RF c a.1 x)
def SS (c l : ℕ) (x y : ℕ → ℝ) := ∑ n ∈ range (nb c l), ∑ m ∈ range (nb c l), x n*y m*sb c l n m
def Rr (ψ : HH) (c l : ℕ) := ∑ m ∈ ms l, ψ.ga.compl₁₂ (Rf c l m) (Rf c l m)
lemma Rr_eq (ψ c l A B) : Rr ψ c l A B = ∑ m ∈ ms l, ψ.ga (Rf c l m A) (Rf c l m B) := by simp [Rr]
def Gk (c l k : ℕ) : ℝ → ℝ := ∑ t ∈ range nt, ∑ n ∈ range 12, hc c t l k n • ∑ j ∈ range 9, gc c t l n j • ge (gx c t n j)
def Hf (c l k a b : ℕ) (w u : ℕ → ℕ → ℝ) (i : ℕ) : ℝ → ℝ :=
  (fun s => s^((l+a-b)/2)*(Gk c l k s*RF c a (w i) s))+∑ j ∈ range 3, (-SS c a (w j) (w i)/(2*pp c l k)) • RF c b (u j)
def Zr (c h n : ℕ) : ℝ → ℝ := ∑ l ∈ range 17, ∑ a ∈ range 17, ∑ b ∈ range 2, if (b≠h ∧ a≠h) ∨ om l a b=0 then 0 else
  (if b=h then ∑ i ∈ range 3, (om l a b/(2*b+1)*oc c b i n) • ∑ k ∈ range 24, Hf c l k a b (xx c l k a b) (oc c b) i else 0)+
  (if a=h then ∑ i ∈ range 3, ∑ k ∈ range 24, (-om l a b/(2*a+1)*xx c l k a b i n) • Hf c l k b a (oc c b) (xx c l k a b) i else 0)
def NL (ψ : HH) (c : ℕ) := ∑ l ∈ range 17, ∑ n ∈ range (nb c l), Rr ψ c l (Zr c l n) (ge (be c l n))
  -∑ s ∈ range (ns c), vn c s*∑ a ∈ ix 17, ψ.ga (Ph c a (sa c s a.1)) (Ph c a (sa c s a.1))
def Half (ψ : HH) (c l k a b : ℕ) (w u : ℕ → ℕ → ℝ) := ∑ i ∈ range 3, Rr ψ c b (Hf c l k a b w u i) (RF c b (u i))
lemma rot3 {M α β γ} [AddCommMonoid M] (s : Finset α) (t : Finset β) (u : Finset γ) (f : α → β → γ → M) :
    ∑ a ∈ s, ∑ b ∈ t, ∑ c ∈ u, f a b c = ∑ b ∈ t, ∑ c ∈ u, ∑ a ∈ s, f a b c := by rw [sum_comm]; sc b hb; rw [sum_comm]
lemma Zr_sum (ψ c) : ∑ l ∈ range 17, ∑ n ∈ range (nb c l), Rr ψ c l (Zr c l n) (ge (be c l n)) =
    ∑ l ∈ range 17, ∑ k ∈ range 24, ∑ a ∈ range 17, ∑ b ∈ range 2, (om l a b/(2*b+1)*Half ψ c l k a b (xx c l k a b) (oc c b)+ -om l a b/(2*a+1)*Half ψ c l k b a (oc c b) (xx c l k a b)) := by
  let T (Z : ℕ → ℕ → ℝ → ℝ) := ∑ l ∈ range 17, ∑ n ∈ range (nb c l), Rr ψ c l (Z l n) (ge (be c l n))
  have S (N) (Z : ℕ → ℕ → ℕ → ℝ → ℝ) : T (fun h n => ∑ i ∈ range N, Z h n i) = ∑ i ∈ range N, T fun h n => Z h n i := by
    simp only [T, map_sum, LinearMap.sum_apply]; symm; rw [sum_comm]; sc l hl; /-> l : ℕ;  hl : l ∈ range 17  ⊢ ∑ x ∈ range N, ∑ x_1 ∈ range (nb c l), ((Rr ψ c l) (Z l x_1 x)) (ge (be c l x_1)) = ∑ x ∈ range (nb c l), ∑ d ∈ range N, ((Rr ψ c l) (Z l x d)) (ge (be c l x)) -/ rw [sum_comm]
  change T (fun h n => Zr c h n) = _
  --> ⊢ (T fun h n => Zr c h n) = …
  simp only [Zr, S]; sc l hl; rw [rot3 (range 24)]; sc a ha; sc b hb
  --> l : ℕ;  hl : l ∈ range 17;  a : ℕ;  ha : a ∈ range 17;  b : ℕ;  hb : b ∈ range 2  ⊢ (long)
  have A (X Y : ℕ → ℝ → ℝ) : T (fun h n => if b≠h ∧ a≠h then 0 else (if b=h then X n else 0)+(if a=h then Y n else 0)) =
      ∑ n ∈ range (nb c b), Rr ψ c b (X n) (ge (be c b n))+∑ n ∈ range (nb c a), Rr ψ c a (Y n) (ge (be c a n)) := by
    trans ∑ h ∈ range 17, ((if b=h then ∑ n ∈ range (nb c h), Rr ψ c h (X n) (ge (be c h n)) else 0)+(if a=h then ∑ n ∈ range (nb c h), Rr ψ c h (Y n) (ge (be c h n)) else 0))
    --> ⊢ … = ∑ h ∈ range 17, ((if b = h then ∑ n ∈ range (nb c h), ((Rr ψ c h) (X n)) (ge (be c h n)) else 0) + if a = h then ∑ n ∈ range (nb c h), ((Rr ψ c h) (Y n)) (ge (be c h n)) else 0)
    · sc h hh; /-> h : ℕ;  hh : h ∈ range 17  ⊢ ∑ n ∈ range (nb c h), ((Rr ψ c h) ((fun h n => …) h n)) (ge (be c h n)) = … + … -/ by_cases x : b=h <;> by_cases y : a=h <;> simp [x, y, sum_add_distrib]
    --> ⊢ ∑ h ∈ range 17, ((if b = h then ∑ n ∈ range (nb c h), ((Rr ψ c h) (X n)) (ge (be c h n)) else 0) + if a = h then ∑ n ∈ range (nb c h), ((Rr ψ c h) (Y n)) (ge (be c h n)) else 0) = …
    · simp [sum_add_distrib, mr ha, show b<17 by grind]
  by_cases z : om l a b=0; /-> z : om l a b = 0  ⊢ (long) -/ simp [z, T]
  --> z : ¬om l a b = 0  ⊢ (long)
  simp only [z, or_false]; rw [A, sum_add_distrib]
  simp only [Half, RF_eq, map_sum, map_smul, LinearMap.sum_apply, LinearMap.smul_apply, smul_eq_mul, mul_sum]
  refine congrArg₂ _ ?_ ?_ <;> rw [rot3, sum_comm] <;> scr
lemma reord (L A B) (f : ℕ → Ix → Ix → ℝ) : ∑ M ∈ ms L, ∑ b ∈ ix A, ∑ c ∈ ix B, f M b c =
    ∑ b ∈ range A, ∑ c ∈ range B, ∑ k ∈ ms c, ∑ M ∈ ms L, ∑ n ∈ ms b, f M ⟨b, n⟩ ⟨c, k⟩ := by
  simp only [ixs]; rw [sum_comm]; sc b hb; rw [← rot3]; sc c hc; /-> b : ℕ;  hb : b ∈ range A;  c : ℕ;  hc : c ∈ range B  ⊢ ∑ b_1 ∈ ms L, ∑ c_1 ∈ ms b, ∑ m ∈ ms c, f b_1 ⟨b, c_1⟩ ⟨c, m⟩ = … -/ rw [← rot3]
abbrev Fam := ℕ → ℕ → ℕ → ℕ → ℝ
namespace Facts
variable (F : Facts) (ψ : HH) {c l : ℕ}
abbrev G (l m : ℕ) (a b : Ix) := F.H.G l m a.1 a.2 b.1 b.2
def Top (E : F1 →ₗ[ℝ] F1 →ₗ[ℝ] HH) (c l m A B : ℕ) (w u : Fam) : HH :=
  ∑ a ∈ ix A, ∑ b ∈ ix B, F.G l m a b • ∑ i ∈ range 3, E (Ph c a (w a.1 b.1 i)) (Ph c b (u a.1 b.1 i))
def O (c l m A B : ℕ) (w u : Fam) (Q : F1 → F1 → ℝ) : ℝ :=
  ∑ a ∈ ix A, ∑ b ∈ ix B, F.G l m a b*∑ i ∈ range 3, Q (Ph c a (w a.1 b.1 i)) (Ph c b (u a.1 b.1 i))
lemma O_flip (c l m A B w u Q) : F.O c l m A B w u Q = F.O c l m B A (fun a b => u b a) (fun a b => w b a) fun f h => Q h f := by
  rw [O, sum_comm, O]; sc a ha; sc b hb; /-> a : (_ : ℕ) × ℕ;  ha : a ∈ ix B;  b : (_ : ℕ) × ℕ;  hb : b ∈ ix A  ⊢ F.G l m b a * ∑ i ∈ range 3, Q (Ph c b (w b.fst a.fst i)) (Ph c a (u b.fst a.fst i)) = F.G l m a b * ∑ i ∈ range 3, Q (Ph c b (w b.fst a.fst i)) (Ph c a (u b.fst a.fst i)) -/ rw [G, HS.G23]
lemma O_add (c l m A B w u) (Q P : F1 → F1 → ℝ) : F.O c l m A B w u (fun f h => Q f h+P f h) = F.O c l m A B w u Q+F.O c l m A B w u P := by simp only [O, mul_add, sum_add_distrib]
lemma O_sub (c l m A B w u) (Q P : F1 → F1 → ℝ) : F.O c l m A B w u (fun f h => Q f h-P f h) = F.O c l m A B w u Q-F.O c l m A B w u P := by simp only [O, mul_sub, sum_sub_distrib]
lemma Top_sq (E c l m A B w u) : ‖F.Top E c l m A B w u‖^2 = F.O c l m A B w u fun f h => F.O c l m A B w u fun f' h' => ⟪E f' h', E f h⟫ := by
  rw [← real_inner_self_eq_norm_sq]; nth_rw 2 [Top]
  --> ⊢ ⟪F.Top E c l m A B w u, ∑ a ∈ ix A, ∑ b ∈ ix B, F.G l m a b • ∑ i ∈ range 3, (E (Ph c a (w a.fst b.fst i))) (Ph c b (u a.fst b.fst i))⟫ = …
  simp only [inner_sum, real_inner_smul_right]; /-> ⊢ ∑ x ∈ ix A, ∑ x_1 ∈ ix B, F.G l m x x_1 * ∑ i ∈ range 3, ⟪F.Top E c l m A B w u, (E (Ph c x (w x.fst x_1.fst i))) (Ph c x_1 (u x.fst x_1.fst i))⟫ = … -/ simp only [Top, O, sum_inner, real_inner_smul_left]
include F
lemma mjb (h : c<2) (hl : l<17) (x) : Mj 0 0.02 100000000000000 (RF c l x) (fun q => ∑ n ∈ range (nb c l), x n*eq q (cl c l n)) (fun q => ∑ n ∈ range (nb c l), |x n| *eq q (cl c l n)) :=
  Mj.sum fun n hn => .smul _ (.gauss (F.f_be c h l hl n (mr hn)).1 (F.f_be c h l hl n (mr hn)).2.1)
lemma mjg (h : c<2) (l k) : Mj 0 0.000000000001 100000000000000 (Gk c l k) (fun q => gg q 0 c l k) (fun q => gg q 1 c l k) := by
  simp only [gg, hq, ab, if_true, one_ne_zero, if_false, Gk]
  --> ⊢ Mj 0 1e-12 100000000000000 (∑ t ∈ range nt, ∑ n ∈ range 12, hc c t l k n • ∑ j ∈ range 9, gc c t l n j • ge (gx c t n j)) (fun q => ∑ x ∈ range nt, ∑ x_1 ∈ range 12, hc c x l k x_1 * ∑ x_2 ∈ range 9, gc c x l x_1 x_2 * gq q c x x_1 x_2) fun q => ∑ x ∈ range nt, ∑ x_1 ∈ range 12, |hc c x l k x_1| * ∑ x_2 ∈ range 9, |gc c x l x_1 x_2| * gq q c x x_1 x_2
  exact Mj.sum fun t ht => .sum fun n hn => .smul _ (.sum fun j hj => .smul _ (have := (F.f_he c h t (mr ht) n (mr hn)).2.2 j (mr hj); .gauss this.1 this.2))
lemma Ph_mem (h : c<2) {a : Ix} (hl : a.1<17) (x) : Ph c a x ∈ N1 := (F.mjb h hl x).dom (by norm_num) _ _ _
lemma be_pos (h : c<2) (hl : l<17) {n} (hn : n<nb c l) : 0<be c l n := lt_of_lt_of_le (by norm_num) (F.f_be c h l hl n hn).1
lemma IP_Ph (h : c<2) {A a b} (hA : A ≤ 17) (ha : a ∈ ix A) (hb : b ∈ ix A) (x y) : IP (Ph c a x) (Ph c b y) = if a=b then SS c a.1 x y else 0 := by
  rw [IP_eq, pre (F.Ph_mem h (ix1 ha) _), pre (F.Ph_mem h (ix1 hb) _)]
  --> ⊢ ip (Ph c a x) (Ph c b y) = if a = b then SS c a.fst x y else 0
  refine ((HI.sum (range (nb c a.1)) fun n hn => HI.sum (range (nb c b.1)) fun m hm => (F.orthg (ix1 ha) (ix2 ha) (ix1 hb) (ix2 hb) c (add_pos (F.be_pos h (ix1 ha) (mr hn)) (F.be_pos h (ix1 hb) (mr hm)))).mul (x n*y m)).c (fun z => ?_) ?_).e
  --> z : Space
  --> ⊢ Ph c a x z * Ph c b y z = ∑ i ∈ range (nb c a.fst), ∑ i_1 ∈ range (nb c b.fst), x i * y i_1 * ((Rf c a.fst a.snd) (ge (be c a.fst i)) z * (Rf c b.fst b.snd) (ge (be c b.fst i_1)) z)
  · simp only [Ph, RF_eq, map_sum, map_smul, Finset.sum_apply, Pi.smul_apply, smul_eq_mul, sum_mul_sum]; /-> ⊢ ∑ i ∈ range (nb c a.fst), ∑ j ∈ range (nb c b.fst), x i * … * (y j * (Rf c b.fst b.snd) (ge (be c b.fst j)) z) = ∑ i ∈ range (nb c a.fst), ∑ i_1 ∈ range (nb c b.fst), x i * y i_1 * ((Rf c a.fst a.snd) (ge (be c a.fst i)) z * …) -/ scr
  --> ⊢ (if a = b then SS c a.fst x y else 0) = ∑ i ∈ range (nb c a.fst), ∑ i_1 ∈ range (nb c b.fst), x i * y i_1 * if a.fst = b.fst ∧ a.snd = b.snd then 4 * π * Numerics.tl (2 * a.fst + 2) (be c a.fst i + be c b.fst i_1) 0 else 0
  · by_cases e : a=b; /-> e : a = b -/ simp [e, SS, sb]
    --> e : ¬a = b
    have : ¬(a.1=b.1 ∧ a.2=b.2) := fun k => e (Sigma.ext k.1 (heq_of_eq k.2))
    simp only [if_neg e, if_neg this, mul_zero, sum_const_zero]
lemma GG {a B} (hl : l<17) (ha : a<17) (hB : B ≤ 17) {b d} (hb : b ∈ ix B) (hd : d ∈ ix B) :
    ∑ m ∈ ms l, ∑ n ∈ ms a, F.G l m ⟨a, n⟩ b*F.G l m ⟨a, n⟩ d = F.H.Om l a b.1/(2*b.1+1)*if b=d then 1 else 0 := by
  refine (HI.sum (ms l) fun m _ => HI.sum (ms a) fun n _ => (F.H.hG l m a n d.1 d.2).mul (F.H.G l m a n b.1 b.2)).e.symm.trans (((F.H.ox hB b hb d hd).mul _).c (fun w => ?_) rfl).e
  --> w : ↑Sp
  --> ⊢ ∑ i ∈ ms l, ∑ i_1 ∈ ms a, F.H.G l i a i_1 b.fst b.snd * (F.H.y l i w * F.H.y a i_1 w * F.H.y d.fst d.snd w) = F.H.Om l a b.fst / (2 * ↑b.fst + 1) * (F.H.y b.fst b.snd w * F.H.y d.fst d.snd w)
  rw [← mul_assoc, ← F.H.GY hl ha (ix1 hb) (ix2 hb)]; simp only [sum_mul]; /-> ⊢ … = ∑ x ∈ ms l, ∑ i ∈ ms a, F.H.G l x a i b.fst b.snd * (F.H.y l x w * F.H.y a i w) * F.H.y d.fst d.snd w -/ scr
lemma GR {a b k} (hl : l<17) (ha : a<17) (hb : b<17) (hk : k ∈ ms b) (o : F.H.Om l a b=0 ∨ l+a=2*((l+a-b)/2)+b) (A B) :
    ∑ m ∈ ms l, ∑ n ∈ ms a, F.H.G l m a n b k • (Rf c l m A*Rf c a n B) = (F.H.Om l a b/(2*b+1)) • Rf c b k fun s => s^((l+a-b)/2)*(A s*B s) := by
  ext x; simp only [Finset.sum_apply, Pi.smul_apply, Pi.mul_apply, smul_eq_mul, Rf_ap]
  --> x : Space
  --> ⊢ ∑ c_1 ∈ ms l, ∑ c_2 ∈ ms a, F.H.G l c_1 a c_2 b k * ((ev (x - RC c)) (YY l c_1) * A (‖x - RC c‖ ^ 2) * ((ev (x - RC c)) (YY a c_2) * B (‖x - RC c‖ ^ 2))) = F.H.Om l a b / (2 * ↑b + 1) * ((ev (x - RC c)) (YY b k) * ((‖x - RC c‖ ^ 2) ^ ((l + a - b) / 2) * (A (‖x - RC c‖ ^ 2) * B (‖x - RC c‖ ^ 2))))
  generalize x-RC c = x
  --> ⊢ ∑ c ∈ ms l, ∑ c_1 ∈ ms a, F.H.G l c a c_1 b k * ((ev x) (YY l c) * A (‖x‖ ^ 2) * ((ev x) (YY a c_1) * B (‖x‖ ^ 2))) = F.H.Om l a b / (2 * ↑b + 1) * ((ev x) (YY b k) * ((‖x‖ ^ 2) ^ ((l + a - b) / 2) * (A (‖x‖ ^ 2) * B (‖x‖ ^ 2))))
  obtain ⟨t, w, rfl⟩ : ∃ (t : ℝ) (w : Sp), x = t • w.1 := by
    by_cases e : x=0
    --> e : x = 0
    · exact ⟨0, ⟨ee 0, by simp [ee]⟩, by simp [e]⟩
    --> e : ¬x = 0
    · exact ⟨‖x‖, ⟨‖x‖⁻¹ • x, by simp [norm_smul, e]⟩, by simp [e]⟩
  --> ⊢ ∑ c ∈ ms l, ∑ c_1 ∈ ms a, F.H.G l c a c_1 b k * ((ev (t • ↑w)) (YY l c) * A (‖t • ↑w‖ ^ 2) * ((ev (t • ↑w)) (YY a c_1) * B (‖t • ↑w‖ ^ 2))) = F.H.Om l a b / (2 * ↑b + 1) * ((ev (t • ↑w)) (YY b k) * ((‖t • ↑w‖ ^ 2) ^ ((l + a - b) / 2) * (A (‖t • ↑w‖ ^ 2) * B (‖t • ↑w‖ ^ 2))))
  simp only [spn, ev_smul (YY_hom _ _)]
  --> ⊢ ∑ x ∈ ms l, ∑ x_1 ∈ ms a, F.H.G l x a x_1 b k * (t ^ l * (ev ↑w) (YY l x) * A (t ^ 2) * (t ^ a * (ev ↑w) (YY a x_1) * B (t ^ 2))) = F.H.Om l a b / (2 * ↑b + 1) * (t ^ b * (ev ↑w) (YY b k) * ((t ^ 2) ^ ((l + a - b) / 2) * (A (t ^ 2) * B (t ^ 2))))
  have := congrArg (fun z => t^(l+a)*A (t^2)*B (t^2)*z) (F.H.GY hl ha hb hk w)
  --> this : t ^ (l + a) * A (t ^ 2) * B (t ^ 2) * ∑ m ∈ ms l, ∑ n ∈ ms a, F.H.G l m a n b k * (F.H.y l m w * F.H.y a n w) = t ^ (l + a) * A (t ^ 2) * B (t ^ 2) * (F.H.Om l a b / (2 * ↑b + 1) * F.H.y b k w)
  simp only [mul_sum, HS.y, show F.H.Y = YY from rfl] at this
  --> this : ∑ x ∈ ms l, ∑ i ∈ ms a, t ^ (l + a) * A (t ^ 2) * B (t ^ 2) * (F.H.G l x a i b k * ((ev ↑w) (YY l x) * (ev ↑w) (YY a i))) = t ^ (l + a) * A (t ^ 2) * B (t ^ 2) * (F.H.Om l a b / (2 * ↑b + 1) * (ev ↑w) (YY b k))
  refine Eq.trans (by scr) (this.trans ?_)
  --> ⊢ t ^ (l + a) * A (t ^ 2) * B (t ^ 2) * (F.H.Om l a b / (2 * ↑b + 1) * (ev ↑w) (YY b k)) = …
  generalize (l+a-b)/2 = j at *
  --> j : ℕ;  o : F.H.Om l a b = 0 ∨ l + a = 2 * j + b
  --> ⊢ … = F.H.Om l a b / (2 * ↑b + 1) * (t ^ b * (ev ↑w) (YY b k) * ((t ^ 2) ^ j * (A (t ^ 2) * B (t ^ 2))))
  rcases o with o | o <;> rw [o] <;> ring
lemma half (h : c<2) (hl : l<17) (k) {A B} (hA : A ≤ 17) (hB : B ≤ 17) (o : ∀ a<A, ∀ b<B, F.H.Om l a b=0 ∨ l+a=2*((l+a-b)/2)+b) (w u) :
    ∑ m ∈ ms l, F.O c l m A B w u (fun f h => ψ.ga (Rf c l m (Gk c l k)*f) h)-1/(2*pp c l k)*∑ m ∈ ms l, F.O c l m A B w u (fun f h => F.O c l m A B w u fun f' h' => IP f' f*ψ.ga h' h)
    = ∑ a ∈ range A, ∑ b ∈ range B, F.H.Om l a b/(2*b+1)*Half ψ c l k a b (w a b) (u a b) := by
  unfold O; rw [reord, reord, mul_sum, ← sum_sub_distrib]; sc a ha; rw [mul_sum, ← sum_sub_distrib]; sc b hb
  --> a : ℕ;  ha : a ∈ range A;  b : ℕ;  hb : b ∈ range B  ⊢ (long)
  simp only [Half, Rr_eq]; rw [sum_comm (s := range 3), mul_sum, mul_sum, ← sum_sub_distrib]; sc q hq
  --> q : ℕ;  hq : q ∈ ms b  ⊢ (long)
  have a7 := (mr ha).trans_le hA
  --> a7 : a < 17  ⊢ (long)
  simp only [Hf, map_add, LinearMap.add_apply, sum_add_distrib]
  rw [mul_add, sub_eq_add_neg]; refine congrArg₂ _ ?_ ?_
  --> ⊢ ∑ x ∈ ms l, ∑ x_1 ∈ ms a, F.G l x ⟨a, x_1⟩ ⟨b, q⟩ * ∑ x_2 ∈ range 3, (ψ.ga ((Rf c l x) (Gk c l k) * Ph c ⟨a, x_1⟩ (w a b x_2))) (Ph c ⟨b, q⟩ (u a b x_2)) = F.H.Om l a b / (2 * ↑b + 1) * ∑ x ∈ range 3, (ψ.ga ((Rf c b q) fun s => s ^ ((l + a - b) / 2) * (Gk c l k s * (RF c a) (w a b x) s))) ((Rf c b q) ((RF c b) (u a b x)))
  · simp only [mul_sum]; rw [← rot3]; sc i hi
    --> i : ℕ;  hi : i ∈ range 3
    --> ⊢ ∑ b_1 ∈ ms l, ∑ c_1 ∈ ms a, F.G l b_1 ⟨a, c_1⟩ ⟨b, q⟩ * (ψ.ga ((Rf c l b_1) (Gk c l k) * Ph c ⟨a, c_1⟩ (w a b i))) (Ph c ⟨b, q⟩ (u a b i)) = F.H.Om l a b / (2 * ↑b + 1) * (ψ.ga ((Rf c b q) fun s => s ^ ((l + a - b) / 2) * (Gk c l k s * (RF c a) (w a b i) s))) ((Rf c b q) ((RF c b) (u a b i)))
    simpa only [map_sum, map_smul, LinearMap.sum_apply, LinearMap.smul_apply, smul_eq_mul] using
      congrArg (fun f => ψ.ga f (Ph c ⟨b, q⟩ (u a b i))) (F.GR (c := c) hl a7 ((mr hb).trans_le hB) hq (o a (mr ha) b (mr hb)) (Gk c l k) (RF c a (w a b i)))
  · let Q (d : Ix) := ∑ i ∈ range 3, ∑ j ∈ range 3, SS c a (w a d.1 j) (w a b i)*ψ.ga (Ph c d (u a d.1 j)) (Ph c ⟨b, q⟩ (u a b i))
    have mb : ⟨b, q⟩ ∈ ix B := mem_sigma.2 ⟨hb, hq⟩
    trans -(1/(2*pp c l k)*∑ m ∈ ms l, ∑ n ∈ ms a, ∑ d ∈ ix B, F.G l m ⟨a, n⟩ ⟨b, q⟩*F.G l m ⟨a, n⟩ d*Q d)
    --> ⊢ -(1 / (2 * pp c l k) * ∑ x ∈ ms l, ∑ x_1 ∈ ms a, F.G l x ⟨a, x_1⟩ ⟨b, q⟩ * ∑ x_2 ∈ range 3, ∑ x_3 ∈ ix A, ∑ x_4 ∈ ix B, F.G l x x_3 x_4 * ∑ x ∈ range 3, (IP (Ph c x_3 (w x_3.fst x_4.fst x))) (Ph c ⟨a, x_1⟩ (w a b x_2)) * (ψ.ga (Ph c x_4 (u x_3.fst x_4.fst x))) (Ph c ⟨b, q⟩ (u a b x_2))) = -(1 / (2 * pp c l k) * ∑ m ∈ ms l, ∑ n ∈ ms a, ∑ d ∈ ix B, F.G l m ⟨a, n⟩ ⟨b, q⟩ * F.G l m ⟨a, n⟩ d * Q d)
    · congr 2; sc m hm; sc n hn
      --> m : ℕ;  hm : m ∈ ms l;  n : ℕ;  hn : n ∈ ms a
      --> ⊢ F.G l m ⟨a, n⟩ ⟨b, q⟩ * ∑ x ∈ range 3, ∑ x_1 ∈ ix A, ∑ x_2 ∈ ix B, F.G l m x_1 x_2 * ∑ x_3 ∈ range 3, (IP (Ph c x_1 (w x_1.fst x_2.fst x_3))) (Ph c ⟨a, n⟩ (w a b x)) * (ψ.ga (Ph c x_2 (u x_1.fst x_2.fst x_3))) (Ph c ⟨b, q⟩ (u a b x)) = …
      have ma : ⟨a, n⟩ ∈ ix A := mem_sigma.2 ⟨ha, hn⟩
      rw [rot3, sum_eq_single_of_mem _ ma fun d hd e => by simp [F.IP_Ph h hA hd ma, e]]
      --> ⊢ F.G l m ⟨a, n⟩ ⟨b, q⟩ * ∑ c_1 ∈ ix B, ∑ a_1 ∈ range 3, F.G l m ⟨a, n⟩ c_1 * ∑ x ∈ range 3, (IP (Ph c ⟨a, n⟩ (w ⟨a, n⟩.fst c_1.fst x))) (Ph c ⟨a, n⟩ (w a b a_1)) * (ψ.ga (Ph c c_1 (u ⟨a, n⟩.fst c_1.fst x))) (Ph c ⟨b, q⟩ (u a b a_1)) = …
      simp only [F.IP_Ph h hA ma ma, if_true, Q, mul_sum]; /-> ⊢ ∑ x ∈ ix B, ∑ x_1 ∈ range 3, ∑ i ∈ range 3, F.G l m ⟨a, n⟩ ⟨b, q⟩ * (F.G l m ⟨a, n⟩ x * (SS c a (w a x.fst i) (w a b x_1) * (ψ.ga (Ph c x (u a x.fst i))) (Ph c ⟨b, q⟩ (u a b x_1)))) = ∑ x ∈ ix B, ∑ x_1 ∈ range 3, ∑ i ∈ range 3, F.G l m ⟨a, n⟩ ⟨b, q⟩ * F.G l m ⟨a, n⟩ x * (SS c a (w a x.fst i) (w a b x_1) * (ψ.ga (Ph c x (u a x.fst i))) (Ph c ⟨b, q⟩ (u a b x_1))) -/ scr
    --> ⊢ -(1 / (2 * pp c l k) * ∑ m ∈ ms l, ∑ n ∈ ms a, ∑ d ∈ ix B, F.G l m ⟨a, n⟩ ⟨b, q⟩ * F.G l m ⟨a, n⟩ d * Q d) = F.H.Om l a b / (2 * ↑b + 1) * ∑ x ∈ range 3, (ψ.ga ((Rf c b q) (∑ j ∈ range 3, (-SS c a (w a b j) (w a b x) / (2 * pp c l k)) • (RF c b) (u a b j)))) ((Rf c b q) ((RF c b) (u a b x)))
    · rw [← rot3]; simp only [← sum_mul]
      --> ⊢ -(1 / (2 * pp c l k) * ∑ x ∈ ix B, (∑ i ∈ ms l, ∑ i_1 ∈ ms a, F.G l i ⟨a, i_1⟩ ⟨b, q⟩ * F.G l i ⟨a, i_1⟩ x) * Q x) = …
      rw [sum_congr rfl fun d hd => by rw [F.GG hl a7 hB mb hd]]
      --> ⊢ -(1 / (2 * pp c l k) * ∑ d ∈ ix B, (F.H.Om l a ⟨b, q⟩.fst / (2 * ↑⟨b, q⟩.fst + 1) * if ⟨b, q⟩ = d then 1 else 0) * Q d) = …
      simp only [mul_ite, ite_mul, mul_zero, zero_mul, sum_ite_eq, if_pos mb]
      --> ⊢ -(1 / (2 * pp c l k) * (F.H.Om l a b / (2 * ↑b + 1) * 1 * Q ⟨b, q⟩)) = …
      simp only [Q, map_sum, map_smul, LinearMap.sum_apply, LinearMap.smul_apply, smul_eq_mul, mul_sum, ← sum_neg_distrib, Ph]; /-> ⊢ ∑ x ∈ range 3, ∑ x_1 ∈ range 3, -(1 / (2 * pp c l k) * (F.H.Om l a b / (2 * ↑b + 1) * 1 * (SS c a (w a b x_1) (w a b x) * (ψ.ga ((Rf c b q) ((RF c b) (u a b x_1)))) ((Rf c b q) ((RF c b) (u a b x)))))) = ∑ x ∈ range 3, ∑ i ∈ range 3, F.H.Om l a b / (2 * ↑b + 1) * (-SS c a (w a b i) (w a b x) / (2 * pp c l k) * (ψ.ga ((Rf c b q) ((RF c b) (u a b i)))) ((Rf c b q) ((RF c b) (u a b x)))) -/ scr
omit F in
lemma hi_norm {ι} (s : Finset ι) (v : ι → HH) {f : ι → Sp → ℝ} {M : ι → ι → ℝ} (h : ∀ a ∈ s, ∀ b ∈ s, HI sm (fun w => f a w*f b w) (M a b)) :
    HI sm (fun w => ‖∑ a ∈ s, f a w • v a‖^2) (∑ a ∈ s, ∑ b ∈ s, ⟪v a, v b⟫*M a b) :=
  (HI.sum s fun a ha => HI.sum s fun b hb => (h a ha b hb).mul _).c (fun w => by
    --> ⊢ ‖∑ a ∈ s, f a w • v a‖ ^ 2 = ∑ i ∈ s, ∑ i_1 ∈ s, ⟪v i, v i_1⟫ * (f i w * f i_1 w)
    rw [← real_inner_self_eq_norm_sq, sum_inner]; simp only [inner_sum, real_inner_smul_left, real_inner_smul_right]; scr) rfl
lemma sep (h : c<2) (p : Pauli 9 ψ.1) (s) : ∑ q ∈ ix 17, ‖F.Top ψ.E.flip c q.1 q.2 17 2 (fun a b i => sv c s b i • sa c s a) (fun _ => oc c)‖^2
    ≤ 2*(vn c s*∑ a ∈ ix 17, ψ.ga (Ph c a (sa c s a.1)) (Ph c a (sa c s a.1))) := by
  let A (w : Sp) := ∑ a ∈ ix 17, F.H.y a.1 a.2 w • Ph c a (sa c s a.1)
  let V (w : Sp) := ∑ b ∈ ix 2, F.H.y b.1 b.2 w • ∑ i ∈ range 3, sv c s b.1 i • Ph c b (oc c b.1 i)
  let B (q : Ix) := F.Top ψ.E.flip c q.1 q.2 17 2 (fun a b i => sv c s b i • sa c s a) (fun _ => oc c)
  have v (w) : IP (V w) (V w) = vn c s := by
    trans ∑ b ∈ ix 2, F.H.y b.1 b.2 w*F.H.y b.1 b.2 w*∑ i ∈ range 3, ∑ j ∈ range 3, sv c s b.1 i*sv c s b.1 j*so c b.1 i j
    --> ⊢ (IP (V w)) (V w) = ∑ b ∈ ix 2, F.H.y b.fst b.snd w * F.H.y b.fst b.snd w * ∑ i ∈ range 3, ∑ j ∈ range 3, sv c s b.fst i * sv c s b.fst j * so c b.fst i j
    · simp only [V]; rw [LinearMap.map_sum₂]; sc b hb
      --> b : (_ : ℕ) × ℕ;  hb : b ∈ ix 2
      --> ⊢ (IP (F.H.y b.fst b.snd w • ∑ i ∈ range 3, sv c s b.fst i • Ph c b (oc c b.fst i))) (∑ b ∈ ix 2, F.H.y b.fst b.snd w • ∑ i ∈ range 3, sv c s b.fst i • Ph c b (oc c b.fst i)) = …
      rw [map_sum, sum_eq_single_of_mem b hb fun d hd e => by simp [F.IP_Ph h (by omega) hb hd, e.symm], sum_comm]
      --> ⊢ … (F.H.y b.fst b.snd w • …) = … * ∑ y ∈ range 3, ∑ x ∈ range 3, sv c s b.fst x * sv c s b.fst y * so c b.fst x y
      simp only [map_sum, map_smul, LinearMap.sum_apply, LinearMap.smul_apply, smul_eq_mul, F.IP_Ph h (by omega) hb hb, if_true, mul_sum, show ∀ l i j, so c l i j = SS c l (oc c l i) (oc c l j) from fun _ _ _ => rfl]; /-> ⊢ ∑ x ∈ range 3, ∑ i ∈ range 3, F.H.y b.fst b.snd w * (sv c s b.fst x * (F.H.y b.fst b.snd w * (sv c s b.fst i * SS c b.fst (oc c b.fst i) (oc c b.fst x)))) = ∑ x ∈ range 3, ∑ i ∈ range 3, … * (sv c s b.fst i * sv c s b.fst x * SS c b.fst (oc c b.fst i) (oc c b.fst x)) -/ scr
    --> ⊢ ∑ b ∈ ix 2, F.H.y b.fst b.snd w * F.H.y b.fst b.snd w * ∑ i ∈ range 3, ∑ j ∈ range 3, sv c s b.fst i * sv c s b.fst j * so c b.fst i j = vn c s
    · rw [ixs, vn]; sc l hl; dsimp only; /-> l : ℕ;  hl : l ∈ range 2  ⊢ ∑ m ∈ ms l, F.H.y l m w * F.H.y l m w * ∑ i ∈ range 3, ∑ j ∈ range 3, sv c s l i * sv c s l j * so c l i j = (2 * ↑l + 1) * ∑ i ∈ range 3, ∑ j ∈ range 3, sv c s l i * sv c s l j * so c l i j -/ rw [← sum_mul, F.H.diag (by grind)]
  have a : HI sm (fun w => ψ.ga (A w) (A w)) (∑ a ∈ ix 17, ψ.ga (Ph c a (sa c s a.1)) (Ph c a (sa c s a.1))) :=
    (HI.sum _ fun a ha => HI.sum _ fun b hb => (F.H.ox le_rfl a ha b hb).mul (ψ.ga (Ph c b (sa c s b.1)) (Ph c a (sa c s a.1)))).c
      (fun w => by simp only [A, map_sum, map_smul, LinearMap.sum_apply, LinearMap.smul_apply, smul_eq_mul, mul_sum]; scr) (by sc a ha; /-> a : (_ : ℕ) × ℕ;  ha : a ∈ ix 17  ⊢ … = ∑ i ∈ ix 17, (ψ.ga (Ph c i (sa c s i.fst))) (Ph c a (sa c s a.fst)) * if a = i then 1 else 0 -/ simp [ha])
  have b (q : Ix) (z : HH) : HI sm (fun w => F.H.y q.1 q.2 w*⟪ψ.E (V w) (A w), z⟫) ⟪B q, z⟫ := by
    refine (HI.sum (ix 17) fun a _ => HI.sum (ix 2) fun b _ => HI.sum (range 3) fun i _ => (F.H.hG q.1 q.2 a.1 a.2 b.1 b.2).mul (sv c s b.1 i*⟪ψ.E (Ph c b (oc c b.1 i)) (Ph c a (sa c s a.1)), z⟫)).c (fun w => ?_) ?_ <;>
    simp only [A, V, B, Top, G, Ph, map_sum, map_smul, LinearMap.sum_apply, LinearMap.smul_apply, LinearMap.flip_apply, sum_inner, real_inner_smul_left, mul_sum] <;> scr
  have := (((HI.sum (ix 17) fun q _ => b q (B q)).mul 2).sub ((hi_norm _ B (F.H.ox le_rfl)).c (b := ∑ q ∈ ix 17, ‖B q‖^2) (fun _ => rfl) (by sc a ha; simp [ha, real_inner_self_eq_norm_sq]))).le ((a.mul (vn c s)).mul 2) fun w => by
    --> w : ↑Sp
    --> ⊢ 2 * ∑ i ∈ ix 17, F.H.y i.fst i.snd w * ⟪(ψ.E (V w)) (A w), B i⟫ - ‖∑ a ∈ ix 17, F.H.y a.fst a.snd w • B a‖ ^ 2 ≤ 2 * (vn c s * (ψ.ga (A w)) (A w))
    have := ψ.pauli p (V w) (A w)
    --> this : ‖(ψ.E (V w)) (A w)‖ ^ 2 ≤ 2 * ((IP (V w)) (V w) * (ψ.ga (A w)) (A w))
    have k := sq_nonneg ‖ψ.E (V w) (A w)-∑ q ∈ ix 17, F.H.y q.1 q.2 w • B q‖
    --> k : 0 ≤ ‖(ψ.E (V w)) (A w) - ∑ q ∈ ix 17, F.H.y q.fst q.snd w • B q‖ ^ 2
    rw [v] at this; simp only [norm_sub_sq_real, inner_sum, real_inner_smul_right] at k; /-> this : ‖(ψ.E (V w)) (A w)‖ ^ 2 ≤ 2 * (vn c s * (ψ.ga (A w)) (A w));  k : 0 ≤ ‖(ψ.E (V w)) (A w)‖ ^ 2 - 2 * ∑ x ∈ ix 17, F.H.y x.fst x.snd w * ⟪(ψ.E (V w)) (A w), B x⟫ + ‖…‖ ^ 2 -/ linarith
  --> this : 2 * ∑ i ∈ ix 17, ⟪B i, B i⟫ - ∑ q ∈ ix 17, ‖B q‖ ^ 2 ≤ 2 * (vn c s * ∑ a ∈ ix 17, (ψ.ga (Ph c a (sa c s a.fst))) (Ph c a (sa c s a.fst)))
  simp only [real_inner_self_eq_norm_sq, B] at this; /-> this : 2 * ∑ x ∈ ix 17, ‖F.Top ψ.E.flip c x.fst x.snd 17 2 (fun a b i => sv c s b i • sa c s a) fun x => oc c‖ ^ 2 - ∑ x ∈ ix 17, ‖F.Top ψ.E.flip c x.fst x.snd 17 2 (fun a b i => sv c s b i • sa c s a) fun x => oc c‖ ^ 2 ≤ … -/ linarith
def XX (c l m k : ℕ) : HH := F.Top ψ.E c l m 17 2 (xx c l k) (fun _ => oc c)-F.Top ψ.E.flip c l m 17 2 (xx c l k) (fun _ => oc c)
lemma xi_le (h : c<2) (hl : l<17) (B : ℕ → HH) : ∑ k ∈ range 24, 1/(pp c l k*(1-pp c l k))*‖∑ s ∈ range (ns c), xi c l k s • B s‖^2 ≤ ∑ s ∈ range (ns c), ‖B s‖^2 := by
  simp only [← real_inner_self_eq_norm_sq]
  --> ⊢ ∑ x ∈ range 24, 1 / (pp c l x * (1 - pp c l x)) * ⟪∑ s ∈ range (ns c), xi c l x s • B s, ∑ s ∈ range (ns c), xi c l x s • B s⟫ ≤ ∑ x ∈ range (ns c), ⟪B x, B x⟫
  refine (HI.sum _ fun k _ => (HH.hi _ _).mul _).le (HI.sum _ fun s _ => HH.hi _ _) fun x => ?_
  --> x : Cf
  --> ⊢ ∑ i ∈ range 24, 1 / (pp c l i * (1 - pp c l i)) * ((HH.at x) (∑ s ∈ range (ns c), xi c l i s • B s) * (HH.at x) (∑ s ∈ range (ns c), xi c l i s • B s)) ≤ ∑ i ∈ range (ns c), (HH.at x) (B i) * (HH.at x) (B i)
  have : 0 ≤ qf _ _ _ := F.f_xi c h l hl fun s => HH.at x (B s)
  --> this : 0 ≤ qf (ns c) (fun s u => (if s = u then 1 else 0) - ∑ k ∈ range 24, 1 / (pp c l k * (1 - pp c l k)) * xi c l k s * xi c l k u) fun i => (HH.at x) (B i)
  rw [qf_sub, qf_gram, qf_diag] at this
  --> this : 0 ≤ ∑ i ∈ range (ns c), 1 * (HH.at x) (B i) ^ 2 - ∑ k ∈ range 24, 1 / (pp c l k * (1 - pp c l k)) * (∑ i ∈ range (ns c), xi c l k i * (HH.at x) (B i)) ^ 2
  simpa [sq] using this
lemma fluct (h : c<2) (p : Pauli 9 ψ.1) : ∃ v, NL ψ c ≤ v ∧ HI volume (fun x => ∑ q ∈ ix 17, ∑ k ∈ range 24,
    ((∑ i, Rf c q.1 q.2 (Gk c q.1 k) (x i))*ψ.1 x*HH.at x (F.XX ψ c q.1 q.2 k)-1/2*(HH.at x (F.XX ψ c q.1 q.2 k)*HH.at x (F.XX ψ c q.1 q.2 k)))) v := by
  let O (l m k) := F.O c l m 17 2 (xx c l k) (fun _ => oc c)
  let B (l m k) := F.Top ψ.E.flip c l m 17 2 (xx c l k) (fun _ => oc c)
  let P (l m k) := O l m k (fun f h => ψ.ga (Rf c l m (Gk c l k)*f) h-ψ.ga (Rf c l m (Gk c l k)*h) f)
  let Q (l m k) := O l m k fun f h => O l m k fun f' h' => IP f' f*ψ.ga h' h-IP h' h*ψ.ga f' f
  have I (l m k) : HI volume (fun x => (∑ i, Rf c l m (Gk c l k) (x i))*ψ.1 x*HH.at x (F.XX ψ c l m k)) (P l m k) := by
    refine (HI.sum (ix 17) fun a ha => HI.sum (ix 2) fun b hb => (HI.sum (range 3) fun i _ => ψ.mulX ((F.mjg h l k).bd (by norm_num) c l m) (F.Ph_mem h (ix1 ha) (xx c l k a.1 b.1 i)) (F.Ph_mem h (ix1 hb) (oc c b.1 i))).mul (F.G l m a b)).c (fun x => ?_) rfl
    --> x : Fin 18 → Space
    --> ⊢ … = ∑ i ∈ ix 17, ∑ i_1 ∈ ix 2, F.G l m i i_1 * ∑ i_2 ∈ range 3, (∑ i, (Rf c l m) (Gk c l k) (x i)) * ↑ψ x * (HH.at x) ((ψ.E (Ph c i (xx c l k i.fst i_1.fst i_2))) (Ph c i_1 (oc c i_1.fst i_2)) - (ψ.E (Ph c i_1 (oc c i_1.fst i_2))) (Ph c i (xx c l k i.fst i_1.fst i_2)))
    generalize (∑ i, Rf c l m (Gk c l k) (x i))*ψ.1 x = z
    --> z : ℝ
    --> ⊢ z * (HH.at x) (F.XX ψ c l m k) = ∑ i ∈ ix 17, ∑ i_1 ∈ ix 2, F.G l m i i_1 * ∑ i_2 ∈ range 3, z * …
    simp only [XX, Top, LinearMap.flip_apply, map_sub, map_sum, map_smul, smul_eq_mul, mul_sum, ← sum_sub_distrib]; scr
  refine ⟨_, ?_, HI.sum _ fun q _ => HI.sum _ fun k _ => (I _ _ _).sub ((HH.hi _ _).mul _)⟩
  --> ⊢ NL ψ c ≤ ∑ i ∈ ix 17, ∑ i_1 ∈ range 24, (P i.fst i.snd i_1 - 1 / 2 * ⟪F.XX ψ c i.fst i.snd i_1, F.XX ψ c i.fst i.snd i_1⟫)
  trans ∑ q ∈ ix 17, ∑ k ∈ range 24, (P q.1 q.2 k-1/(2*pp c q.1 k)*Q q.1 q.2 k)-1/2*∑ q ∈ ix 17, ∑ k ∈ range 24, 1/(pp c q.1 k*(1-pp c q.1 k))*‖B q.1 q.2 k‖^2
  --> ⊢ NL ψ c ≤ ∑ q ∈ ix 17, ∑ k ∈ range 24, (P q.fst q.snd k - 1 / (2 * pp c q.fst k) * Q q.fst q.snd k) - 1 / 2 * ∑ q ∈ ix 17, ∑ k ∈ range 24, 1 / (pp c q.fst k * (1 - pp c q.fst k)) * ‖B q.fst q.snd k‖ ^ 2
  · refine sub_le_sub (le_of_eq ?_) ?_
    --> ⊢ ∑ l ∈ range 17, ∑ n ∈ range (nb c l), ((Rr ψ c l) (Zr c l n)) (ge (be c l n)) = …
    · rw [Zr_sum, ixs]; sc l hl; rw [sum_comm (s := ms l)]; sc k hk
      --> l : ℕ;  hl : l ∈ range 17;  k : ℕ;  hk : k ∈ range 24
      --> ⊢ ∑ a ∈ range 17, ∑ b ∈ range 2, (om l a b / (2 * ↑b + 1) * Half ψ c l k a b (xx c l k a b) (oc c b) + -om l a b / (2 * ↑a + 1) * Half ψ c l k b a (oc c b) (xx c l k a b)) = ∑ x ∈ ms l, (P ⟨l, x⟩.fst ⟨l, x⟩.snd k - 1 / (2 * pp c ⟨l, x⟩.fst k) * Q ⟨l, x⟩.fst ⟨l, x⟩.snd k)
      have hl := mr hl
      --> hl : l < 17
      have a := F.half ψ h hl k (A := 17) (B := 2) le_rfl (by omega) (fun a ha b hb => by rw [F.Om hl ha (by omega)]; exact (F.f_om l hl a ha b hb).imp id (by omega)) (xx c l k) (fun _ => oc c)
      --> a : ((∑ m ∈ ms l, F.O c l m 17 2 (xx c l k) (fun x => oc c) fun f h => (ψ.ga ((Rf c l m) (Gk c l k) * f)) h) - 1 / (2 * pp c l k) * ∑ m ∈ ms l, F.O c l m 17 2 (xx c l k) (fun x => oc c) fun f h => F.O c l m 17 2 (xx c l k) (fun x => oc c) fun f' h' => (IP f') f * (ψ.ga h') h) = ∑ a ∈ range 17, ∑ b ∈ range 2, F.H.Om l a b / (2 * ↑b + 1) * Half ψ c l k a b (xx c l k a b) (oc c b)
      have b := F.half ψ h hl k (A := 2) (B := 17) (by omega) le_rfl (fun b hb a ha => by rw [HS.Om23, F.Om hl ha (by omega)]; exact (F.f_om l hl a ha b hb).imp id (by omega)) (fun b _ => oc c b) (fun b a => xx c l k a b)
      simp only [F.O_flip c l _ 2 17] at b
      refine Eq.trans ?_ ((congrArg₂ (·-·) a b).symm.trans ?_)
      --> ⊢ … = ∑ a ∈ range 17, ∑ b ∈ range 2, F.H.Om l a b / (2 * ↑b + 1) * Half ψ c l k a b (xx c l k a b) (oc c b) - ∑ a ∈ range 2, ∑ b ∈ range 17, F.H.Om l a b / (2 * ↑b + 1) * Half ψ c l k a b (oc c a) (xx c l k b a)
      · rw [sum_comm (s := range 2)]; simp only [← sum_sub_distrib]; sc a ha; sc b hb
        --> a : ℕ;  ha : a ∈ range 17;  b : ℕ;  hb : b ∈ range 2
        --> ⊢ … + … = … - F.H.Om l b a / (2 * ↑a + 1) * Half ψ c l k b a (oc c b) (xx c l k a b)
        rw [F.H.Om23 l b, F.Om hl (mr ha) (show b<17 from (mr hb).trans (by omega))]; /-> ⊢ … = om l a b / (2 * ↑b + 1) * … - om l a b / (2 * ↑a + 1) * … -/ ring
      · simp only [P, Q, O, O_sub, sum_sub_distrib, ← mul_sum]; ring
    --> ⊢ … ≤ ∑ s ∈ range (ns c), vn c s * ∑ a ∈ ix 17, (ψ.ga (Ph c a (sa c s a.fst))) (Ph c a (sa c s a.fst))
    · have := sum_le_sum (s := range (ns c)) fun s _ => F.sep ψ h p s
      --> this : ∑ i ∈ range (ns c), ∑ q ∈ ix 17, ‖F.Top ψ.E.flip c q.fst q.snd 17 2 (fun a b i_1 => sv c i b i_1 • sa c i a) fun x => oc c‖ ^ 2 ≤ ∑ i ∈ range (ns c), 2 * (vn c i * ∑ a ∈ ix 17, (ψ.ga (Ph c a (sa c i a.fst))) (Ph c a (sa c i a.fst)))
      rw [← mul_sum, sum_comm] at this
      --> this : ∑ y ∈ ix 17, ∑ x ∈ range (ns c), ‖F.Top ψ.E.flip c y.fst y.snd 17 2 (fun a b i => sv c x b i • sa c x a) fun x => oc c‖ ^ 2 ≤ 2 * ∑ i ∈ range (ns c), vn c i * …
      rw [one_div, inv_mul_le_iff₀ two_pos]
      --> ⊢ ∑ q ∈ ix 17, ∑ k ∈ range 24, 1 / (pp c q.fst k * (1 - pp c q.fst k)) * ‖B q.fst q.snd k‖ ^ 2 ≤ 2 * ∑ s ∈ range (ns c), vn c s * ∑ a ∈ ix 17, (ψ.ga (Ph c a (sa c s a.fst))) (Ph c a (sa c s a.fst))
      refine le_trans (sum_le_sum fun q hq => le_trans (le_of_eq ?_) (F.xi_le h (ix1 hq) _)) this
      --> q : (_ : ℕ) × ℕ;  hq : q ∈ ix 17
      --> ⊢ … = ∑ k ∈ range 24, 1 / (pp c q.fst k * (1 - pp c q.fst k)) * ‖∑ s ∈ range (ns c), xi c q.fst k s • F.Top ψ.E.flip c q.fst q.snd 17 2 (fun a b i => sv c s b i • sa c s a) fun x => oc c‖ ^ 2
      sc k hk; congr 3
      --> k : ℕ;  hk : k ∈ range 24  ⊢ B q.fst q.snd k = …
      have this (a b i) : xx c q.1 k a b i = ∑ s ∈ range (ns c), xi c q.1 k s • sv c s b i • sa c s a := by ext n; /-> n : ℕ  ⊢ xx c q.fst k a b i n = (∑ s ∈ range (ns c), xi c q.fst k s • sv c s b i • sa c s a) n -/ simp [xx, mul_assoc]
      simp only [B, Top, Ph, this, map_sum, map_smul, LinearMap.sum_apply, LinearMap.smul_apply, smul_sum]
      rw [rot3 (range (ns c))]; sc a ha; sc b hb; rw [sum_comm]; sc s hs; sc i hi; rw [smul_comm]
  --> ⊢ ∑ q ∈ ix 17, ∑ k ∈ range 24, (P q.fst q.snd k - 1 / (2 * pp c q.fst k) * Q q.fst q.snd k) - 1 / 2 * ∑ q ∈ ix 17, ∑ k ∈ range 24, 1 / (pp c q.fst k * (1 - pp c q.fst k)) * ‖B q.fst q.snd k‖ ^ 2 ≤ …
  · rw [mul_sum, ← sum_sub_distrib]; refine sum_le_sum fun q hq => ?_
    --> q : (_ : ℕ) × ℕ;  hq : q ∈ ix 17
    --> ⊢ … - 1 / 2 * … ≤ ∑ i ∈ range 24, (P q.fst q.snd i - 1 / 2 * ⟪F.XX ψ c q.fst q.snd i, F.XX ψ c q.fst q.snd i⟫)
    rw [mul_sum, ← sum_sub_distrib]; refine sum_le_sum fun k hk => ?_
    --> k : ℕ;  hk : k ∈ range 24
    --> ⊢ P q.fst q.snd k - … - 1 / 2 * (… * ‖B q.fst q.snd k‖ ^ 2) ≤ P q.fst q.snd k - 1 / 2 * ⟪F.XX ψ c q.fst q.snd k, F.XX ψ c q.fst q.snd k⟫
    obtain ⟨p0, p1⟩ := F.f_pp c h q.1 (ix1 hq) k (mr hk)
    --> p0 : 0 < pp c q.fst k;  p1 : pp c q.fst k < 1
    have K (T B : HH) (P Q p : ℝ) (p0 : 0<p) (p1 : 0<1-p) (e : ‖T‖^2 = ‖B‖^2+Q) : P-1/(2*p)*Q-1/2*(1/(p*(1-p))*‖B‖^2) ≤ P-1/2*⟪T-B, T-B⟫ := by
      rw [← sub_nonneg]; refine le_trans (by positivity : 0 ≤ ‖(1-p) • T+p • B‖^2/(2*p*(1-p))) (le_of_eq ?_)
      --> ⊢ ‖(1 - p) • T + p • B‖ ^ 2 / (2 * p * (1 - p)) = P - 1 / 2 * ⟪T - B, T - B⟫ - (P - 1 / (2 * p) * Q - …)
      simp only [real_inner_self_eq_norm_sq, norm_add_sq_real, norm_sub_sq_real, real_inner_smul_left, real_inner_smul_right, norm_smul, mul_pow, Real.norm_eq_abs, sq_abs, e]
      --> ⊢ ((1 - p) ^ 2 * (‖B‖ ^ 2 + Q) + 2 * (p * ((1 - p) * ⟪T, B⟫)) + p ^ 2 * ‖B‖ ^ 2) / (2 * p * (1 - p)) = P - 1 / 2 * (‖B‖ ^ 2 + Q - 2 * ⟪T, B⟫ + ‖B‖ ^ 2) - …
      field_simp; /-> ⊢ (1 - p) * ((1 - p) * (‖B‖ ^ 2 + Q) + p * 2 * ⟪T, B⟫) + p ^ 2 * ‖B‖ ^ 2 = p * (1 - p) * (2 * P - …) - ((1 - p) * (p * 2 * P - Q) - ‖B‖ ^ 2) -/ ring
    refine K _ _ _ _ _ p0 (sub_pos.2 p1) ?_
    --> ⊢ ‖F.Top ψ.E c q.fst q.snd 17 2 (xx c q.fst k) fun x => oc c‖ ^ 2 = ‖B q.fst q.snd k‖ ^ 2 + Q q.fst q.snd k
    simp only [Top_sq, B, Q, O, ← O_add, LinearMap.flip_apply, ← HH.comm]
lemma mje (h : c<2) {g n} (hg : g<17) (hn : n<nb c g) : Mj 17 0.02 200000000000000 (Zr c g n+RF c g fun m => -zd c g n m) (er 0 c g n) (er 1 c g n) := by
  have I {P : Prop} [Decidable P] {A B f f' g g'} (a : P → Mj 17 0.02 200000000000000 A f g) (b : ¬P → Mj 17 0.02 200000000000000 B f' g') :
      Mj 17 0.02 200000000000000 (if P then A else B) (fun q => if P then f q else f' q) (fun q => if P then g q else g' q) := by split_ifs with e; /-> e : P  ⊢ Mj 17 2e-2 200000000000000 A (fun q => f q) fun q => g q -/ exacts [a e, b e]
  have H (l k a b w u i) (ha : a<17) (hb : b<17) (hl : l<17) := ((((F.mjg h l k).mul (F.mjb h ha ((w : ℕ → ℕ → ℝ) i))).pow ((l+a-b)/2)).mono (n' := 17) (lo' := 0.02) (hi' := 200000000000000) (by omega) (by norm_num) (by norm_num)).add
    (Mj.sum (s := range 3) fun j _ => ((F.mjb h hb ((u : ℕ → ℕ → ℝ) j)).mono (by omega) le_rfl (by norm_num)).smul (-SS c a (w j) (w i)/(2*pp c l k)))
  unfold er Zr
  simp only [if_pos hn, yq, zq, xq, oq, ab, if_true, one_ne_zero, if_false]
  refine .add (.sum fun l hl => .sum fun a ha => .sum fun b hb => I (fun _ => .zero) fun z => ?_) ((F.mjb h hg _).mono (by omega) le_rfl (by norm_num))
  --> l : ℕ;  hl : l ∈ range 17;  a : ℕ;  ha : a ∈ range 17;  b : ℕ;  hb : b ∈ range 2
  --> z : ¬(b ≠ g ∧ a ≠ g ∨ om l a b = 0)  ⊢ (long)
  rw [mem_range] at hl ha hb
  --> hl : l < 17;  ha : a < 17;  hb : b < 2  ⊢ (long)
  have := (F.f_om l hl a ha b hb).resolve_left (not_or.1 z).2
  --> this : (l + a + b) % 2 = 0 ∧ l ≤ a + b ∧ a ≤ l + b ∧ b ≤ l + a  ⊢ (long)
  simp only [zt, if_neg (not_or.1 z).2, sx, xt, show l+(a+1-l)-1 = a by omega, show (a+1-l+1)%2 = b by omega]
  exact .add (I (fun _ => .sum fun i _ => .smul _ (.sum fun k _ => H l k a b _ _ i ha (by omega) hl)) fun _ => .zero)
    (I (fun _ => .sum fun i _ => .sum fun k _ => .smul _ (H l k b a _ _ i (by omega) ha hl)) fun _ => .zero)
end Facts
end
end
section
open MeasureTheory Finset Real
noncomputable section
open Numerics (cou red ge)
open Filter Topology
lemma cou_eq {a : ℝ} (h : 0<a) (d) : cou a d = 2*√(a/π)*Numerics.boys 0 (a*d) := by
  unfold cou; split_ifs with e; swap; /-> e : ¬123e-12 < a * d  ⊢ 2 * √(a / π) * Numerics.boys 0 (a * d) = 2 * √(a / π) * Numerics.boys 0 (a * d) -/ rfl
  --> e : 123e-12 < a * d  ⊢ √a * Numerics.erf √(a * d) / √(a * d) = 2 * √(a / π) * Numerics.boys 0 (a * d)
  have p : 0<a*d := lt_trans (by norm_num) e
  generalize a*d = x at p ⊢
  --> x : ℝ;  p : 0 < x  ⊢ √a * Numerics.erf √x / √x = 2 * √(a / π) * Numerics.boys 0 x
  have k := intervalIntegral.mul_integral_comp_mul_left (f := fun t => exp (-t^2)) (a := 0) (b := 1) (c := √x)
  --> k : √x * ∫ (x_1 : ℝ) in 0..1, rexp (-(√x * x_1) ^ 2) = ∫ (x : ℝ) in √x * 0..√x * 1, rexp (-x ^ 2)
  simp only [mul_zero, mul_one, mul_pow, sq_sqrt p.le] at k
  --> k : √x * ∫ (x_1 : ℝ) in 0..1, rexp (-(x * x_1 ^ 2)) = ∫ (x : ℝ) in 0..√x, rexp (-x ^ 2)
  rw [Numerics.erf, ← k, Numerics.boys, sqrt_div h.le]
  simp only [mul_zero, pow_zero, one_mul, neg_mul]; /-> ⊢ … = 2 * (√a / √π) * ∫ (t : ℝ) in 0..1, rexp (-(x * t ^ 2)) -/ field_simp
lemma coul_int {X} [MeasurableSpace X] {μ : Measure X} [SFinite μ] {ρ d : X → ℝ} (mρ : Measurable ρ) (md : Measurable d) (pρ : ∀ x, 0 ≤ ρ x) (pd : ∀ x, 0 ≤ d x)
    {A q D : ℝ} (hq : 0<q) (h : ∀ t, 0<t → HI μ (fun x => ρ x*ge t (d x^2)) (A*(√q/√(q+t))^3*ge (red q t) D)) : HI μ (fun x => ρ x/d x) (A*cou q D) := by
  let f (t : ℝ) := t/√(q+t^2)
  have P (t : ℝ) : 0<q+t^2 := by positivity
  have df (t) : HasDerivAt f (q/√(q+t^2)^3) t := ((hasDerivAt_id' t).fun_div (((hasDerivAt_pow 2 t).const_add q).sqrt (P t).ne') (by positivity)).congr_deriv (by
    --> t : ℝ
    --> ⊢ (1 * √(q + t ^ 2) - t * (↑2 * t ^ (2 - 1) / (2 * √(q + t ^ 2)))) / √(q + t ^ 2) ^ 2 = q / √(q + t ^ 2) ^ 3
    have := sq_sqrt (P t).le; have := sqrt_pos.2 (P t); generalize √(q+t^2) = s at *; norm_num; field_simp; /-> s : ℝ;  this✝ : s ^ 2 = q + t ^ 2;  this : 0 < s  ⊢ s ^ 2 - t ^ 2 = q -/ linarith)
  have lim : Tendsto f atTop (𝓝 1) := by
    have : Tendsto (fun t : ℝ => (√(q/t^2+1))⁻¹) atTop (𝓝 (√(0+1))⁻¹) := ((tendsto_const_nhds.div_atTop (tendsto_pow_atTop two_ne_zero)).add_const 1).sqrt.inv₀ (by simp)
    simp only [zero_add, sqrt_one, inv_one] at this
    --> this : Tendsto (fun t => (√(q / t ^ 2 + 1))⁻¹) atTop (𝓝 1)
    refine this.congr' ((eventually_gt_atTop 0).mono fun t h => ?_)
    --> t : ℝ;  h : 0 < t  ⊢ (√(q / t ^ 2 + 1))⁻¹ = f t
    simp only [f]; /-> ⊢ (√(q / t ^ 2 + 1))⁻¹ = t / √(q + t ^ 2) -/ rw [div_add_one (by positivity), sqrt_div (P t).le, sqrt_sq h.le, inv_div]
  have dG (u) := ((by fun_prop : Continuous fun u : ℝ => exp (-(q*D)*u^2)).integral_hasStrictDerivAt 0 u).hasDerivAt
  --> dG : ∀ (u : ℝ), HasDerivAt (fun u => ∫ (x : ℝ) in 0..u, rexp (-(q * D) * x ^ 2)) (rexp (-(q * D) * u ^ 2)) u
  have l2 := (dG 1).continuousAt.tendsto.comp lim
  --> l2 : Tendsto ((fun u => ∫ (x : ℝ) in 0..u, rexp (-(q * D) * x ^ 2)) ∘ f) atTop (𝓝 (∫ (x : ℝ) in 0..1, rexp (-(q * D) * x ^ 2)))
  have J : HI rm (fun t => exp (-(q*D)*f t^2)*(q/√(q+t^2)^3)) _ :=
    ⟨integrableOn_Ioi_deriv_of_nonneg' (fun t _ => (dG _).comp t (df t)) (fun _ _ => by positivity) l2, integral_Ioi_of_hasDerivAt_of_nonneg' (fun t _ => (dG _).comp t (df t)) (fun _ _ => by positivity) l2⟩
  --> J : HI rm (fun t => rexp (-(q * D) * f t ^ 2) * (q / √(q + t ^ 2) ^ 3)) ((∫ (x : ℝ) in 0..1, rexp (-(q * D) * x ^ 2)) - ((fun u => ∫ (x : ℝ) in 0..u, rexp (-(q * D) * x ^ 2)) ∘ f) 0)
  have J := J.mul (A*√q)
  --> J : HI rm (fun x => A * √q * (rexp (-(q * D) * f x ^ 2) * (q / √(q + x ^ 2) ^ 3))) (A * √q * …)
  have e : ∀ᵐ t ∂rm, A*√q*(exp (-(q*D)*f t^2)*(q/√(q+t^2)^3)) = ∫ x, ρ x*ge (t^2) (d x^2) ∂μ := ae_restrict_of_forall_mem measurableSet_Ioi fun t (k : 0<t) => by
    --> t : ℝ;  k : 0 < t
    --> ⊢ A * √q * (rexp (-(q * D) * f t ^ 2) * (q / √(q + t ^ 2) ^ 3)) = ∫ (x : X), ρ x * ge (t ^ 2) (d x ^ 2) ∂μ
    rw [(h _ (by positivity)).e]; simp only [f, div_pow, ge, red]; rw [sq_sqrt (P t).le, pow_succ (√q), sq_sqrt hq.le]; /-> ⊢ A * √q * (rexp (-(q * D) * (t ^ 2 / (q + t ^ 2))) * (q / √(q + t ^ 2) ^ 3)) = A * (q * √q / √(q + t ^ 2) ^ 3) * rexp (-(q * t ^ 2 / (q + t ^ 2)) * D) -/ ring_nf
  have I : Integrable (fun p : ℝ × X => ρ p.2*ge (p.1^2) (d p.2^2)) (rm.prod μ) := by
    refine (integrable_prod_iff (Measurable.aestronglyMeasurable (by unfold ge; fun_prop))).2 ⟨ae_restrict_of_forall_mem measurableSet_Ioi fun t (k : 0<t) => (h (t^2) (by positivity)).i, J.i.congr (e.mono fun t k => k.trans ?_)⟩
    --> t : ℝ
    --> k : A * √q * (rexp (-(q * D) * f t ^ 2) * (q / √(q + t ^ 2) ^ 3)) = ∫ (x : X), ρ x * ge (t ^ 2) (d x ^ 2) ∂μ
    --> ⊢ ∫ (x : X), ρ x * ge (t ^ 2) (d x ^ 2) ∂μ = (fun x => ∫ (y : X), ‖ρ (x, y).2 * ge ((x, y).1 ^ 2) (d (x, y).2 ^ 2)‖ ∂μ) t
    congr 1; ext x; /-> x : X  ⊢ ρ x * ge (t ^ 2) (d x ^ 2) = ‖ρ (t, x).2 * ge ((t, x).1 ^ 2) (d (t, x).2 ^ 2)‖ -/ exact (norm_of_nonneg (mul_nonneg (pρ x) (exp_pos _).le)).symm
  refine ((HI.of I.integral_prod_right).mul (2/√π)).c (fun x => ?_) ?_
  --> x : X  ⊢ ρ x / d x = 2 / √π * ∫ (x_1 : ℝ), ρ (x_1, x).2 * ge ((x_1, x).1 ^ 2) (d (x_1, x).2 ^ 2) ∂rm
  · simp only [integral_const_mul, ge, show ∀ t : ℝ, -t^2*d x^2 = -d x^2*t^2 from fun _ => by ring]
    --> ⊢ ρ x / d x = 2 / √π * (ρ x * ∫ (a : ℝ), rexp (-d x ^ 2 * a ^ 2) ∂rm)
    rw [integral_gaussian_Ioi, sqrt_div pi_pos.le, sqrt_sq (pd x)]; /-> ⊢ ρ x / d x = 2 / √π * (ρ x * (√π / d x / 2)) -/ field_simp
  --> ⊢ A * cou q D = 2 / √π * ∫ (x : X), ∫ (x_1 : ℝ), ρ (x_1, x).2 * ge ((x_1, x).1 ^ 2) (d (x_1, x).2 ^ 2) ∂rm ∂μ
  · rw [← integral_prod_symm _ I, integral_prod _ I, ← integral_congr_ae e, J.e]
    --> ⊢ A * cou q D = 2 / √π * (A * √q * ((∫ (x : ℝ) in 0..1, rexp (-(q * D) * x ^ 2)) - ((fun u => ∫ (x : ℝ) in 0..u, rexp (-(q * D) * x ^ 2)) ∘ f) 0))
    simp [cou_eq hq, Numerics.boys, f, sqrt_div hq.le]; /-> ⊢ A * (2 * (√q / √π) * ∫ (t : ℝ) in 0..1, rexp (-(q * D * t ^ 2))) = 2 / √π * (A * √q * ∫ (t : ℝ) in 0..1, rexp (-(q * D * t ^ 2))) -/ ring
lemma gv_add {a b : ℝ} (p : 0<a) : gv (a+b) = gv a*(√a/√(a+b))^3 := by simp only [gv, sqrt_div pi_pos.le]; /-> ⊢ (√π / √(a + b)) ^ 3 = (√π / √a) ^ 3 * (√a / √(a + b)) ^ 3 -/ field_simp
lemma hi_nuc {a} (h : 0<a) (P C : Space) : HI volume (fun x => gs a P x/‖x-C‖) (gv a*cou a (‖P-C‖^2)) :=
  coul_int (gs_c _ _).measurable (by fun_prop) (fun _ => (gs_pos _ _ _).le) (fun _ => norm_nonneg _) h fun t k =>
    (hi_gg (add_pos h k) P C).c (fun _ => rfl) (by rw [gv_add h, mul_comm, norm_sub_rev]; /-> ⊢ ge (red a t) (‖C - P‖ ^ 2) * (gv a * (√a / √(a + t)) ^ 3) = gs (a * t / (a + t)) P C * (gv a * (√a / √(a + t)) ^ 3) -/ rfl)
lemma hi_eri {a b} (ha : 0<a) (hb : 0<b) (P Q : Space) : HI volume (fun x : Space × Space => gs a P x.1*gs b Q x.2/‖x.1-x.2‖) (gv a*gv b*cou (red a b) (‖P-Q‖^2)) := by
  refine coul_int (Continuous.measurable (by fun_prop)) (by fun_prop) (fun _ => (mul_pos (gs_pos _ _ _) (gs_pos _ _ _)).le) (fun _ => norm_nonneg _) (by unfold red; positivity) fun t k => ?_
  --> t : ℝ;  k : 0 < t
  --> ⊢ HI volume (fun x => gs a P x.1 * gs b Q x.2 * ge t (‖x.1 - x.2‖ ^ 2)) (gv a * gv b * (√(red a b) / √(red a b + t)) ^ 3 * ge (red (red a b) t) (‖P - Q‖ ^ 2))
  have A (x) := ((hi_gg (add_pos hb k) Q x).mul (gs a P x)).c (g := fun y => gs a P x*gs b Q y*ge t (‖x-y‖^2)) (fun y => by rw [mul_assoc, gs_comm t]; rfl) rfl
  --> A : ∀ (x : Space), HI volume (fun y => gs a P x * gs b Q y * ge t (‖x - y‖ ^ 2)) (gs a P x * (gs (b * t / (b + t)) Q x * gv (b + t)))
  have B := ((hi_gg (a := a) (b := b*t/(b+t)) (by positivity) P Q).mul (gv (b+t))).c (fun x => (A x).e.trans (by rw [gs_comm _ Q x, gs_comm _ x Q]; ring)) rfl
  --> B : HI volume (fun x => ∫ (x_1 : Space), gs a P x * gs b Q x_1 * ge t (‖x - x_1‖ ^ 2)) (gv (b + t) * (gs (a * (b * t / (b + t)) / (a + b * t / (b + t))) P Q * gv (a + b * t / (b + t))))
  have I : Integrable (fun x : Space × Space => gs a P x.1*gs b Q x.2*ge t (‖x.1-x.2‖^2)) (volume.prod volume) :=
    (integrable_prod_iff (Continuous.aestronglyMeasurable (by fun_prop))).2 ⟨.of_forall fun x => (A x).i, by simpa [gs, ge] using B.i⟩
  refine ⟨I, ((integral_prod _ I).trans B.e).trans ?_⟩
  --> ⊢ gv (b + t) * (gs (a * (b * t / (b + t)) / (a + b * t / (b + t))) P Q * gv (a + b * t / (b + t))) = … * ge (red (red a b) t) (‖P - Q‖ ^ 2)
  have e : a*(b*t/(b+t))/(a+b*t/(b+t)) = red (red a b) t := by unfold red; field_simp; /-> ⊢ a * b + t * (a + b) = a * (b + t) + b * t -/ ring
  have f : √(red a b)/√(red a b+t) = √b/√(b+t)*(√a/√(a+b*t/(b+t))) := by
    unfold red; rw [← sqrt_div hb.le, ← sqrt_div ha.le, ← sqrt_div (by positivity), ← sqrt_mul (by positivity)]; congr 1; field_simp; /-> ⊢ a * (b + t) + b * t = a * b + (a + b) * t -/ ring
  rw [e, f, gv_add ha, gv_add hb, gs_ge, norm_sub_rev]; /-> ⊢ gv b * (√b / √(b + t)) ^ 3 * (ge (red (red a b) t) (‖P - Q‖ ^ 2) * (gv a * (√a / √(a + b * t / (b + t))) ^ 3)) = gv a * gv b * (√b / √(b + t) * (√a / √(a + b * t / (b + t)))) ^ 3 * ge (red (red a b) t) (‖P - Q‖ ^ 2) -/ ring
lemma hi_pair {K : Space × Space → ℝ} {f : Fin 18 → Space → ℝ} {a : Fin 18 → ℝ} {v} {i j : Fin 18} (n : j ≠ i)
    (h : ∀ k, HI volume (f k) (a k)) (k : HI volume (fun x : Space × Space => K x*(f i x.1*f j x.2)) v) :
    HI volume (fun x : Cf => K (x i, x j)*∏ k, f k (x k)) (v*∏ k ∈ (univ.erase i).erase j, a k) := by
  obtain ⟨j, rfl⟩ := Fin.exists_succAbove_eq n
  --> j : Fin 17;  n : i.succAbove j ≠ i
  --> k : HI volume (fun x => K x * (f i x.1 * f (i.succAbove j) x.2)) v
  --> ⊢ HI volume (fun x => K (x i, x (i.succAbove j)) * ∏ k, f k (x k)) (v * ∏ k ∈ (univ.erase i).erase (i.succAbove j), a k)
  have p := HI.pi fun k : Fin 16 => h (i.succAbove (j.succAbove k))
  --> p : HI volume (fun x => ∏ i_1, f (i.succAbove (j.succAbove i_1)) (x i_1)) (∏ i_1, a (i.succAbove (j.succAbove i_1)))
  have A : HI (volume.prod volume) (fun z : (Space × Space) × (Fin 16 → Space) => K z.1*(f i z.1.1*f (i.succAbove j) z.1.2)*∏ k, f (i.succAbove (j.succAbove k)) (z.2 k)) (v*∏ k, a (i.succAbove (j.succAbove k))) :=
    ⟨k.i.mul_prod p.i, by rw [← k.e, ← p.e, ← integral_prod_mul]⟩
  have B := A.comp (measurePreserving_prodAssoc (volume : Measure Space) (volume : Measure Space) (volume : Measure (Fin 16 → Space))).symm
  --> B : HI (volume.prod (volume.prod volume)) (fun y => K (MeasurableEquiv.prodAssoc.symm y).1 * (f i (MeasurableEquiv.prodAssoc.symm y).1.1 * f (i.succAbove j) (MeasurableEquiv.prodAssoc.symm y).1.2) * ∏ k, f (i.succAbove (j.succAbove k)) ((MeasurableEquiv.prodAssoc.symm y).2 k)) (v * ∏ k, a (i.succAbove (j.succAbove k)))
  have C := B.comp (e := (MeasurableEquiv.refl Space).prodCongr (MeasurableEquiv.piFinSuccAbove (fun _ : Fin 17 => Space) j)) ((MeasurePreserving.id volume).prod (volume_preserving_piFinSuccAbove (fun _ : Fin 17 => Space) j))
  refine (C.comp (volume_preserving_piFinSuccAbove (fun _ : Fin 18 => Space) i)).c (fun x => ?_) ?_
  --> x : Fin (17 + 1) → Space  ⊢ (long)
  · rw [Fin.prod_univ_succAbove _ i, Fin.prod_univ_succAbove _ j]; simp only [mul_assoc]; rfl
  --> ⊢ v * ∏ k ∈ (univ.erase i).erase (i.succAbove j), a k = v * ∏ k, a (i.succAbove (j.succAbove k))
  · rw [← filter_ne', ← filter_ne', prod_filter, prod_filter, Fin.prod_univ_succAbove _ i, Fin.prod_univ_succAbove _ j]; /-> ⊢ v * ((if i ≠ i then if i ≠ i.succAbove j then a i else 1 else 1) * ((if i.succAbove j ≠ i then if i.succAbove j ≠ i.succAbove j then a (i.succAbove j) else 1 else 1) * ∏ i_1, if i.succAbove (j.succAbove i_1) ≠ i then if i.succAbove (j.succAbove i_1) ≠ i.succAbove j then a (i.succAbove (j.succAbove i_1)) else 1 else 1)) = … -/ simp
section
variable {E : Type} [NormedAddCommGroup E] [NormedSpace ℝ E] [MeasurableSpace E] [BorelSpace E] {μ : Measure E}
lemma lim_cut {χ g : E → ℝ} (c : Continuous χ) (s : HasCompactSupport χ) (i : Integrable g μ) :
    (∀ t : ℝ, Integrable (fun x => χ (t • x)*g x) μ) ∧ Tendsto (fun t : ℝ => ∫ x, χ (t • x)*g x ∂μ) (𝓝[≠] 0) (𝓝 (χ 0*∫ x, g x ∂μ)) := by
  obtain ⟨C, h⟩ := c.bounded_above_of_compact_support s
  --> C : ℝ;  h : ∀ (x : E), ‖χ x‖ ≤ C
  have I (t : ℝ) : Integrable (fun x => χ (t • x)*g x) μ := i.bdd_mul (Continuous.aestronglyMeasurable (by fun_prop)) (.of_forall fun _ => h _)
  have := continuous_of_dominated (fun t => (I t).1) (fun t => .of_forall fun x => by rw [norm_mul]; exact mul_le_mul_of_nonneg_right (h _) (norm_nonneg _)) (i.norm.const_mul C) (.of_forall fun x => by fun_prop)
  --> this : Continuous fun x => ∫ (a : E), χ (x • a) * g a ∂μ
  exact ⟨I, by simpa [integral_const_mul] using (this.tendsto 0).mono_left nhdsWithin_le_nhds⟩
lemma lim_pot {χ f V : E → ℝ} {a} (c : Continuous χ) (s : HasCompactSupport χ) (o : χ 0 = 1) (i : HI μ (fun x => V x*f x^2) a) :
    (∀ t : ℝ, Integrable (fun x => V x*(χ (t • x)*f x)^2) μ) ∧ Tendsto (fun t : ℝ => ∫ x, V x*(χ (t • x)*f x)^2 ∂μ) (𝓝[≠] 0) (𝓝 a) := by
  have e (a b c : ℝ) : a*(b*c)^2 = b*b*(a*c^2) := by ring
  simpa only [e, Pi.mul_apply, o, i.e, one_mul] using lim_cut (c.mul c) s.mul_left i.i
lemma lim_kin {χ f : E → ℝ} (v) (c : ContDiff ℝ 1 χ) (s : HasCompactSupport χ) (o : χ 0 = 1) (d : Differentiable ℝ f) (m : MemLp f 2 μ) (n : MemLp (fun x => fderiv ℝ f x v) 2 μ) :
    (∀ t : ℝ, Integrable (fun x => fderiv ℝ (fun x => χ (t • x)*f x) x v^2) μ) ∧ Tendsto (fun t : ℝ => ∫ x, fderiv ℝ (fun x => χ (t • x)*f x) x v^2 ∂μ) (𝓝[≠] 0) (𝓝 (∫ x, fderiv ℝ f x v^2 ∂μ)) := by
  have c' : Continuous fun x => fderiv ℝ χ x v := (c.continuous_fderiv one_ne_zero).clm_apply continuous_const
  have s' := s.fderiv_apply ℝ v
  --> s' : HasCompactSupport fun x => (fderiv ℝ χ x) v
  have A := lim_cut (c.continuous.mul c.continuous) s.mul_left n.integrable_sq
  --> A : (∀ (t : ℝ), Integrable (fun x => (χ * χ) (t • x) * (fderiv ℝ f x) v ^ 2) μ) ∧ Tendsto (fun t => ∫ (x : E), (χ * χ) (t • x) * (fderiv ℝ f x) v ^ 2 ∂μ) (𝓝[≠] 0) (𝓝 ((χ * χ) 0 * ∫ (x : E), (fderiv ℝ f x) v ^ 2 ∂μ))
  have B := lim_cut (c.continuous.mul c') s'.mul_left (m.integrable_mul n)
  --> B : (∀ (t : ℝ), Integrable (fun x => (χ * fun x => (fderiv ℝ χ x) v) (t • x) * (f * fun x => (fderiv ℝ f x) v) x) μ) ∧ Tendsto (fun t => ∫ (x : E), (χ * fun x => (fderiv ℝ χ x) v) (t • x) * (f * fun x => (fderiv ℝ f x) v) x ∂μ) (𝓝[≠] 0) (𝓝 ((χ * fun x => (fderiv ℝ χ x) v) 0 * ∫ (x : E), (f * fun x => (fderiv ℝ f x) v) x ∂μ))
  have C := lim_cut (c'.mul c') s'.mul_left m.integrable_sq
  --> C : (∀ (t : ℝ), Integrable (fun x => ((fun x => (fderiv ℝ χ x) v) * fun x => (fderiv ℝ χ x) v) (t • x) * f x ^ 2) μ) ∧ Tendsto (fun t => ∫ (x : E), ((fun x => (fderiv ℝ χ x) v) * fun x => (fderiv ℝ χ x) v) (t • x) * f x ^ 2 ∂μ) (𝓝[≠] 0) (𝓝 (((fun x => (fderiv ℝ χ x) v) * fun x => (fderiv ℝ χ x) v) 0 * ∫ (x : E), f x ^ 2 ∂μ))
  have I (t : ℝ) := ((HI.of (A.1 t)).add ((((HI.of (B.1 t)).mul 2).add ((HI.of (C.1 t)).mul t)).mul t)).c (g := fun x => fderiv ℝ (fun x => χ (t • x)*f x) x v^2) (fun x => by
    --> t : ℝ;  x : E
    --> ⊢ … = (χ * χ) (t • x) * (fderiv ℝ f x) v ^ 2 + t * (2 * ((χ * fun x => (fderiv ℝ χ x) v) (t • x) * (f * fun x => (fderiv ℝ f x) v) x) + t * (((fun x => (fderiv ℝ χ x) v) * fun x => (fderiv ℝ χ x) v) (t • x) * f x ^ 2))
    have := c.differentiable one_ne_zero
    --> this : Differentiable ℝ χ
    rw [fderiv_fun_mul (by fun_prop) (d x), fderiv_comp_smul]; simp; ring) rfl
  --> I : ∀ (t : ℝ), HI μ (fun x => (fderiv ℝ (fun x => χ (t • x) * f x) x) v ^ 2) (∫ (x : E), (χ * χ) (t • x) * (fderiv ℝ f x) v ^ 2 ∂μ + t * (2 * ∫ (x : E), (χ * fun x => (fderiv ℝ χ x) v) (t • x) * (f * fun x => (fderiv ℝ f x) v) x ∂μ + t * ∫ (x : E), ((fun x => (fderiv ℝ χ x) v) * fun x => (fderiv ℝ χ x) v) (t • x) * f x ^ 2 ∂μ))
  have T : Tendsto (fun t : ℝ => t) (𝓝[≠] 0) (𝓝 0) := nhdsWithin_le_nhds
  refine ⟨fun t => (I t).i, ?_⟩
  --> ⊢ Tendsto (fun t => ∫ (x : E), (fderiv ℝ (fun x => χ (t • x) * f x) x) v ^ 2 ∂μ) (𝓝[≠] 0) (𝓝 (∫ (x : E), (fderiv ℝ f x) v ^ 2 ∂μ))
  simpa only [(I _).e, zero_mul, add_zero, Pi.mul_apply, o, one_mul] using A.2.add (T.mul ((B.2.const_mul 2).add (T.mul C.2)))
end
open MvPolynomial
def pg (p : Po) (a : ℝ) (R x : Space) := ev (x-R) p*gs a R x
def pDer (a : ℝ) (k : Fin 3) (p : Po) := pderiv k p-C (2*a)*X k*p
lemma pg_cd (p a R) : ContDiff ℝ 1 (pg p a R) := ((ev_cd p).comp (contDiff_id.sub contDiff_const)).mul (contDiff_const.mul ((contDiff_id.sub contDiff_const).norm_sq ℝ)).exp
lemma pg_d (p a R k x) : fderiv ℝ (pg p a R) x (ee k) = pg (pDer a k p) a R x := by
  have i := (hasFDerivAt_id (𝕜 := ℝ) x).sub_const R
  --> i : HasFDerivAt (fun x => id x - R) (ContinuousLinearMap.id ℝ Space) x
  have : HasFDerivAt (pg p a R) _ x := (((ev_cd p).differentiable one_ne_zero _).hasFDerivAt.comp x i).mul (i.norm_sq.const_mul (-a)).exp
  --> this : HasFDerivAt (pg p a R) (((fun x => (ev x) p) ∘ fun x => id x - R) x • rexp (-a * ‖id x - R‖ ^ 2) • -a • 2 • (innerSL ℝ) (id x - R) ∘SL ContinuousLinearMap.id ℝ Space + gs a R x • fderiv ℝ (fun x => (ev x) p) (id x - R) ∘SL ContinuousLinearMap.id ℝ Space) x
  rw [this.fderiv]; simp [ev_d, pg, pDer, gs, ee, EuclideanSpace.inner_single_right]; /-> ⊢ -((ev (x - R)) p * (rexp (-(a * ‖x - R‖ ^ 2)) * (a * (2 * (x.ofLp k - R.ofLp k))))) + rexp (-(a * ‖x - R‖ ^ 2)) * (ev (x - R)) ((pderiv k) p) = ((ev (x - R)) ((pderiv k) p) - 2 * a * (x.ofLp k - R.ofLp k) * (ev (x - R)) p) * rexp (-(a * ‖x - R‖ ^ 2)) -/ ring
lemma pg_lp (p) {a} (h : 0<a) (R) : MemLp (pg p a R) 2 := (memLp_two_iff_integrable_sq (pg_cd _ _ _).continuous.aestronglyMeasurable).2
  (((hi_po (add_pos h h) 0 (p*p)).tr R).c (fun x => by simp only [pg, map_mul, gs_ge, ge_add, sub_zero]; ring) rfl).i
structure Nice (f : F1) : Prop where
  c : ContDiff ℝ 1 f
  m : MemLp f 2
  d : ∀ k, MemLp (fun x => fderiv ℝ f x (ee k)) 2
lemma Nice.D {f} (h : Nice f) : Differentiable ℝ f := h.c.differentiable one_ne_zero
lemma Test.nice {f} (h : Test f) : Nice f := ⟨h.d, h.c.memLp_of_hasCompactSupport h.s, fun _ => (h.dc.clm_apply continuous_const).memLp_of_hasCompactSupport (h.s.fderiv_apply ℝ _)⟩
lemma pg_nice (p) {a} (h : 0<a) (R) : Nice (pg p a R) := ⟨pg_cd _ _ _, pg_lp _ h _, fun k => by simp only [pg_d]; /-> ⊢ MemLp (fun x => pg (pDer a k p) a R x) 2 volume -/ exact pg_lp _ h _⟩
lemma hi_ip {f g : F1} (a : MemLp f 2) (b : MemLp g 2) : HI volume (fun x => f x*g x) (ip f g) := .of (a.integrable_mul b)
lemma pg_lap {l p} (H : Harm l p) {a} (h : 0<a) (R) : MemLp (fun x => (a*(2*l+3)-2*a^2*‖x-R‖^2)*pg p a R x) 2 ∧ ∀ f, Nice f →
    HI volume (fun x => ∑ k, 1/2*(fderiv ℝ (pg p a R) x (ee k)*fderiv ℝ f x (ee k))) (ip (fun x => (a*(2*l+3)-2*a^2*‖x-R‖^2)*pg p a R x) f) := by
  have e (x) : (a*(2*l+3)-2*a^2*‖x-R‖^2)*pg p a R x = ∑ k, -(1/2)*pg (pDer a k (pDer a k p)) a R x := by
    unfold pg; generalize x-R = y
    --> y : Space
    --> ⊢ (a * (2 * ↑l + 3) - 2 * a ^ 2 * ‖y‖ ^ 2) * ((ev y) p * gs a R x) = ∑ k, -(1 / 2) * ((ev y) (pDer a k (pDer a k p)) * gs a R x)
    have A := congrArg (ev y) H.l; have B := euler H.h y
    --> A : (ev y) (∑ i, (pderiv i) ((pderiv i) p)) = (ev y) 0
    --> B : ∑ i, y.ofLp i * (ev y) ((pderiv i) p) = ↑l * (ev y) p
    simp only [Fin.sum_univ_three, pDer, nsq, map_sub, map_add, map_mul, pderiv_mul, pderiv_C, pderiv_X_self, eval_C, eval_X, map_zero, map_one] at A B ⊢
    --> A : (ev y) ((pderiv 0) ((pderiv 0) p)) + (ev y) ((pderiv 1) ((pderiv 1) p)) + (ev y) ((pderiv 2) ((pderiv 2) p)) = 0
    --> B : y.ofLp 0 * (ev y) ((pderiv 0) p) + y.ofLp 1 * (ev y) ((pderiv 1) p) + y.ofLp 2 * (ev y) ((pderiv 2) p) = ↑l * (ev y) p
    --> ⊢ (long)
    linear_combination gs a R x*(A/2-2*a*B)
  simp only [e]
  --> ⊢ MemLp (fun x => ∑ k, -(1 / 2) * pg (pDer a k (pDer a k p)) a R x) 2 volume ∧ ∀ (f : F1), Nice f → HI volume … (ip (fun x => ∑ k, -(1 / 2) * pg (pDer a k (pDer a k p)) a R x) f)
  refine ⟨memLp_finset_sum _ fun k _ => (pg_lp _ h _).const_mul _, fun f n => (HI.sum _ fun k _ => (hi_ip ((pg_nice p h R).d k) (n.d k)).mul (1/2)).c (fun _ => rfl) ?_⟩
  --> f : F1;  n : Nice f
  --> ⊢ ip … f = ∑ i, 1 / 2 * ip (fun x => (fderiv ℝ (pg p a R) x) (ee i)) fun x => (fderiv ℝ f x) (ee i)
  refine ((HI.sum univ fun k _ => (hi_ip (pg_lp (pDer a k (pDer a k p)) h R) n.m).mul (-(1/2))).c (fun x => by simp only [sum_mul, mul_assoc]) ?_).e
  --> ⊢ (∑ i, …) = ∑ i, -(1 / 2) * ip (pg (pDer a i (pDer a i p)) a R) f
  sc k hk
  --> k : Fin 3;  hk : k ∈ univ
  --> ⊢ (1 / 2 * ip (fun x => (fderiv ℝ (pg p a R) x) (ee k)) fun x => (fderiv ℝ f x) (ee k)) = -(1 / 2) * ip (pg (pDer a k (pDer a k p)) a R) f
  have N := pg_nice (pDer a k p) h R
  --> N : Nice (pg (pDer a k p) a R)
  simp only [ip, pg_d]
  --> ⊢ 1 / 2 * ∫ (x : Space), pg (pDer a k p) a R x * (fderiv ℝ f x) (ee k) = -(1 / 2) * ∫ (x : Space), pg (pDer a k (pDer a k p)) a R x * f x
  rw [integral_mul_fderiv_eq_neg_fderiv_mul_of_integrable (hi_ip (N.d k) n.m).i (hi_ip N.m (n.d k)).i (hi_ip N.m n.m).i (fun x _ => N.D x) fun x _ => n.D x]
  --> ⊢ 1 / 2 * -∫ (x : Space), (fderiv ℝ (pg (pDer a k p) a R) x) (ee k) * f x = …
  simp [pg_d]
lemma hardy0 {f} (T : Test f) {η : ℝ} (h : 0<η) : pot (fun x => (‖x‖^2+η)⁻¹) f ≤ 8*kin f := by
  have P (x : Space) : ‖x‖^2+η ≠ 0 := by positivity
  have C : ContDiff ℝ 1 fun x : Space => (‖x‖^2+η)⁻¹ := ((contDiff_norm_sq ℝ).add contDiff_const).inv P
  let g (k : Fin 3) (x : Space) := x k*(‖x‖^2+η)⁻¹*f x
  have G (k) : Nice (g k) := Test.nice ⟨(ContDiff.mul (by fun_prop) C).mul T.d, T.s.mul_left⟩
  have n := T.nice
  --> n : Nice f
  have I (k) := ((hi_ip (G k).m (n.d k)).add (hi_ip ((G k).d k) n.m)).c (b := 0) (fun _ => rfl) (by
    --> k : Fin 3
    --> ⊢ 0 = (ip (g k) fun x => (fderiv ℝ f x) (ee k)) + ip (fun x => (fderiv ℝ (g k) x) (ee k)) f
    simp only [ip]; rw [integral_mul_fderiv_eq_neg_fderiv_mul_of_integrable (hi_ip ((G k).d k) n.m).i (hi_ip (G k).m (n.d k)).i (hi_ip (G k).m n.m).i (fun x _ => (G k).D x) fun x _ => n.D x]; /-> ⊢ 0 = (-∫ (x : Space), (fderiv ℝ (g k) x) (ee k) * f x) + ∫ (x : Space), (fderiv ℝ (g k) x) (ee k) * f x -/ ring)
  --> I : ∀ (k : Fin 3), HI volume (fun x => g k x * (fderiv ℝ f x) (ee k) + (fderiv ℝ (g k) x) (ee k) * f x) 0
  have D (k x) : fderiv ℝ (g k) x (ee k) = (‖x‖^2+η)⁻¹*(f x+x k*fderiv ℝ f x (ee k))-2*x k^2*(‖x‖^2+η)⁻¹^2*f x := by
    have : HasFDerivAt (g k) _ x := ((EuclideanSpace.proj (𝕜 := ℝ) k).hasFDerivAt.mul ((hasDerivAt_inv (P x)).comp_hasFDerivAt x ((hasFDerivAt_id (𝕜 := ℝ) x).norm_sq.add_const η))).mul (n.D x).hasFDerivAt
    --> this : HasFDerivAt (g k) ((⇑(EuclideanSpace.proj k) * Inv.inv ∘ fun x => ‖id x‖ ^ 2 + η) x • fderiv ℝ f x + f x • ((EuclideanSpace.proj k) x • -((‖x‖ ^ 2 + η) ^ 2)⁻¹ • 2 • (innerSL ℝ) (id x) ∘SL ContinuousLinearMap.id ℝ Space + (Inv.inv ∘ fun x => ‖id x‖ ^ 2 + η) x • EuclideanSpace.proj k)) x
    rw [this.fderiv]; simp [ee, EuclideanSpace.inner_single_right]; /-> ⊢ x.ofLp k * (‖x‖ ^ 2 + η)⁻¹ * (fderiv ℝ f x) (EuclideanSpace.single k 1) + (-(f x * (x.ofLp k * (((‖x‖ ^ 2 + η) ^ 2)⁻¹ * (2 * x.ofLp k)))) + f x * (‖x‖ ^ 2 + η)⁻¹) = (‖x‖ ^ 2 + η)⁻¹ * (f x + x.ofLp k * (fderiv ℝ f x) (EuclideanSpace.single k 1)) - 2 * x.ofLp k ^ 2 * ((‖x‖ ^ 2 + η) ^ 2)⁻¹ * f x -/ ring
  simpa using (T.hpot C.continuous).le ((T.hkin.mul 8).add ((HI.sum univ fun k _ => I k).mul 2)) fun x => by
    --> x : Space
    --> ⊢ (‖x‖ ^ 2 + η)⁻¹ * f x ^ 2 ≤ 8 * gr f x + 2 * ∑ i, (g i x * (fderiv ℝ f x) (ee i) + (fderiv ℝ (g i) x) (ee i) * f x)
    simp only [D, gr]; simp only [g, Fin.sum_univ_three]
    have a : ‖x‖^2*(‖x‖^2+η)⁻¹^2 ≤ (‖x‖^2+η)⁻¹ := by field_simp; /-> ⊢ ‖x‖ ^ 2 ≤ ‖x‖ ^ 2 + η -/ linarith
    generalize (‖x‖^2+η)⁻¹ = w at a ⊢
    --> w : ℝ;  a : ‖x‖ ^ 2 * w ^ 2 ≤ w  ⊢ (long)
    rw [nsq] at a
    --> a : (x.ofLp 0 ^ 2 + x.ofLp 1 ^ 2 + x.ofLp 2 ^ 2) * w ^ 2 ≤ w  ⊢ (long)
    have s (k) := sq_nonneg (2*fderiv ℝ f x (ee k)+x k*w*f x)
    --> s : ∀ (k : Fin 3), 0 ≤ (2 * (fderiv ℝ f x) (ee k) + x.ofLp k * w * f x) ^ 2  ⊢ (long)
    linarith [s 0, s 1, s 2, mul_le_mul_of_nonneg_left a (sq_nonneg (f x))]
lemma hardy {f V : F1} (T : Test f) {a e} (R : Space) (he : 0 ≤ e) (I : HI volume (fun x => V x*f x^2) a) (h : ∀ x, x ≠ R → ‖x-R‖^2*V x ≤ e/8) : a ≤ e*kin f := by
  have T' : Test fun x => f (x+R) := ⟨T.d.comp (by fun_prop), T.s.comp_homeomorph (.addRight R)⟩
  have k : kin (fun x => f (x+R)) = kin f := by simp only [kin, gr, fderiv_comp_add_right]; /-> ⊢ ∫ (x : Space), ∑ x_1, (fderiv ℝ f (x + R)) (ee x_1) ^ 2 / 2 = ∫ (x : Space), ∑ k, (fderiv ℝ f x) (ee k) ^ 2 / 2 -/ exact integral_add_right_eq_self (gr f) R
  have b {η : ℝ} (p : 0<η) (x : Space) : ‖‖x-R‖^2/(‖x-R‖^2+η)‖ ≤ 1 := by rw [norm_of_nonneg (by positivity), div_le_one (by positivity)]; /-> ⊢ ‖x - R‖ ^ 2 ≤ ‖x - R‖ ^ 2 + η -/ linarith
  have i {η : ℝ} (p : 0<η) := I.i.bdd_mul (Measurable.aestronglyMeasurable (by fun_prop)) (.of_forall (b p))
  --> i : ∀ {η : ℝ}, 0 < η → Integrable (fun x => ‖x - R‖ ^ 2 / (‖x - R‖ ^ 2 + η) * (V x * f x ^ 2)) volume
  have L : Tendsto (fun η : ℝ => ∫ x, ‖x-R‖^2/(‖x-R‖^2+η)*(V x*f x^2)) (𝓝[>] 0) (𝓝 (∫ x, V x*f x^2)) := by
    refine tendsto_integral_filter_of_dominated_convergence _ (eventually_nhdsWithin_of_forall fun _ p => (i p).1) (eventually_nhdsWithin_of_forall fun _ p => .of_forall fun x => ?_) I.i.norm ((volume.ae_ne R).mono fun x n => ?_)
    --> p : x✝ ∈ Set.Ioi 0;  x : Space
    --> ⊢ ‖‖x - R‖ ^ 2 / (‖x - R‖ ^ 2 + x✝) * (V x * f x ^ 2)‖ ≤ ‖V x * f x ^ 2‖
    · rw [norm_mul]; /-> ⊢ ‖‖x - R‖ ^ 2 / (‖x - R‖ ^ 2 + x✝)‖ * ‖V x * f x ^ 2‖ ≤ ‖V x * f x ^ 2‖ -/ exact mul_le_of_le_one_left (norm_nonneg _) (b p x)
    --> x : Space;  n : x ≠ R
    --> ⊢ Tendsto (fun n => ‖x - R‖ ^ 2 / (‖x - R‖ ^ 2 + n) * (V x * f x ^ 2)) (𝓝[>] 0) (𝓝 (V x * f x ^ 2))
    · have n : ‖x-R‖^2 ≠ 0 := by simpa [sub_eq_zero]
      have : ContinuousAt (fun η : ℝ => ‖x-R‖^2/(‖x-R‖^2+η)*(V x*f x^2)) 0 := by fun_prop (disch := rwa [add_zero])
      simpa only [add_zero, div_self n, one_mul] using this.tendsto.mono_left nhdsWithin_le_nhds
  rw [← I.e]; refine le_of_tendsto L (eventually_nhdsWithin_of_forall fun η (p : 0<η) => ?_)
  --> η : ℝ;  p : 0 < η  ⊢ ∫ (x : Space), ‖x - R‖ ^ 2 / (‖x - R‖ ^ 2 + η) * (V x * f x ^ 2) ≤ e * kin f
  have := (HI.of (i p)).ale (((T'.hpot (g := fun x => (‖x‖^2+η)⁻¹) (Continuous.inv₀ (by fun_prop) fun x => by positivity)).tr R).mul (e/8)) ((volume.ae_ne R).mono fun x n => by
    --> x : Space;  n : x ≠ R
    --> ⊢ ‖x - R‖ ^ 2 / (‖x - R‖ ^ 2 + η) * (V x * f x ^ 2) ≤ e / 8 * ((‖x - R‖ ^ 2 + η)⁻¹ * f (x - R + R) ^ 2)
    simp only [sub_add_cancel, div_eq_mul_inv (‖x-R‖^2)]
    --> ⊢ ‖x - R‖ ^ 2 * (‖x - R‖ ^ 2 + η)⁻¹ * (V x * f x ^ 2) ≤ e / 8 * ((‖x - R‖ ^ 2 + η)⁻¹ * f x ^ 2)
    linarith [mul_le_mul_of_nonneg_right (h x n) (show 0 ≤ (‖x-R‖^2+η)⁻¹*f x^2 by positivity)])
  --> this : ∫ (x : Space), ‖x - R‖ ^ 2 / (‖x - R‖ ^ 2 + η) * (V x * f x ^ 2) ≤ e / 8 * pot (fun x => (‖x‖ ^ 2 + η)⁻¹) fun x => f (x + R)
  have H := hardy0 T' p; rw [k] at H
  --> H : (pot (fun x => (‖x‖ ^ 2 + η)⁻¹) fun x => f (x + R)) ≤ 8 * kin f
  linarith [mul_le_mul_of_nonneg_left H he]
lemma sum_tri (n) (f : ℕ → ℕ → ℝ) (h : ∀ i j, f i j = f j i) : ∑ i ∈ range n, (f i i+2*∑ j ∈ range i, f i j) = ∑ i ∈ range n, ∑ j ∈ range n, f i j := …  -- left out, as it's much like another proof
end
end
section
open MeasureTheory Finset Real
noncomputable section
open Numerics hiding df gf pc gv tl
def Mo (w : F1) (A B : ℝ) (D : ℕ) (M : ℕ → ℕ → ℕ → ℝ) := ∀ a b k j, a+b+k+j ≤ D →
  HI volume (fun x : Space => x 0^a*x 1^b*(x 2-A)^k*(x 2-B)^j*w x) (df a*df b*M ((a+b)/2) k j)
def Mz (w : F1) (A : ℝ) (M : ℕ → ℕ → ℝ) := ∀ a b k,
  HI volume (fun x : Space => x 0^a*x 1^b*(x 2-A)^k*w x) (df a*df b*∑ j ∈ range (k+1), (k.choose j:ℝ)*df j*M ((a+b)/2+j/2) (k-j))
lemma Mz.g {p} (h : 0<p) (K P A) : Mz (fun x => K*gs p (ax (A+P)) x) A fun n r => K*gv p*(1/(2*p))^n*P^r := by
  intro a b k
  --> a b k : ℕ
  --> ⊢ HI volume (fun x => x.ofLp 0 ^ a * x.ofLp 1 ^ b * (x.ofLp 2 - A) ^ k * (fun x => K * gs p (ax (A + P)) x) x) (↑(df a) * ↑(df b) * ∑ j ∈ range (k + 1), ↑(k.choose j) * ↑(df j) * (fun n r => …) ((a + b) / 2 + j / 2) (k - j))
  refine (HI.sum (range (k+1)) fun j _ => ((hi_mon h 0 ![a, b, j]).tr (ax (A+P))).mul (K*P^(k-j)*k.choose j)).c (fun x => ?_) ?_
  --> x : Space
  --> ⊢ … = ∑ i ∈ range (k + 1), K * P ^ (k - i) * ↑(k.choose i) * ((∏ i_1, (x - ax (A + P)).ofLp i_1 ^ ![a, b, i] i_1) * gs p 0 (x - ax (A + P)))
  · rw [show x 2-A = (x 2-(A+P))+P by ring, add_pow, mul_sum, sum_mul]; sc j hj
    --> j : ℕ;  hj : j ∈ range (k + 1)
    --> ⊢ x.ofLp 0 ^ a * x.ofLp 1 ^ b * ((x.ofLp 2 - (A + P)) ^ j * P ^ (k - j) * ↑(k.choose j)) * … = K * P ^ (k - j) * ↑(k.choose j) * ((∏ i, (x - ax (A + P)).ofLp i ^ ![a, b, j] i) * gs p 0 (x - ax (A + P)))
    simp [Fin.prod_univ_three, ax, gs]; /-> ⊢ … * (K * rexp (-(p * ‖x - !₂[0, 0, A + P]‖ ^ 2))) = K * P ^ (k - j) * ↑(k.choose j) * (x.ofLp 0 ^ a * x.ofLp 1 ^ b * (x.ofLp 2 - (A + P)) ^ j * rexp (-(p * ‖x - !₂[0, 0, A + P]‖ ^ 2))) -/ ring
  --> ⊢ ↑(df a) * ↑(df b) * … = ∑ i ∈ range (k + 1), K * P ^ (k - i) * ↑(k.choose i) * ((∏ i_1, mom (WithLp.ofLp 0 i_1) (1 / (2 * p)) (![a, b, i] i_1)) * gv p)
  · rw [mul_sum]; sc j hj; generalize 1/(2*p) = v
    --> j : ℕ;  hj : j ∈ range (k + 1);  v : ℝ
    --> ⊢ ↑(df a) * ↑(df b) * (↑(k.choose j) * ↑(df j) * (fun n r => K * gv p * v ^ n * P ^ r) ((a + b) / 2 + j / 2) (k - j)) = K * P ^ (k - j) * ↑(k.choose j) * ((∏ i, mom (WithLp.ofLp 0 i) v (![a, b, j] i)) * gv p)
    simp only [Fin.prod_univ_three, PiLp.zero_apply, mom0, Matrix.cons_val]
    --> ⊢ ↑(df a) * ↑(df b) * (↑(k.choose j) * ↑(df j) * (K * gv p * v ^ ((a + b) / 2 + j / 2) * P ^ (k - j))) = K * P ^ (k - j) * ↑(k.choose j) * (↑(df a) * v ^ (a / 2) * (↑(df b) * v ^ (b / 2)) * (↑(df j) * v ^ (j / 2)) * gv p)
    by_cases e : a%2=1; /-> e : a % 2 = 1 -/ simp [df_odd a e]
    --> e : ¬a % 2 = 1
    rw [show (a+b)/2 = a/2+b/2 by omega]; /-> ⊢ ↑(df a) * ↑(df b) * (↑(k.choose j) * ↑(df j) * (K * gv p * v ^ (a / 2 + b / 2 + j / 2) * P ^ (k - j))) = … -/ ring
lemma Mz.sum {N A} {w : ℕ → F1} {M : ℕ → ℕ → ℕ → ℝ} (h : ∀ i<N, Mz (w i) A (M i)) : Mz (fun x => ∑ i ∈ range N, w i x) A fun n r => ∑ i ∈ range N, M i n r :=
  fun a b k => (HI.sum (range N) fun i hi => h i (mr hi) a b k).c (fun x => mul_sum _ _ _) (by simp only [mul_sum]; /-> ⊢ ∑ x ∈ range (k + 1), ∑ i ∈ range N, ↑(df a) * ↑(df b) * (↑(k.choose x) * ↑(df x) * M i ((a + b) / 2 + x / 2) (k - x)) = ∑ x ∈ range N, ∑ i ∈ range (k + 1), ↑(df a) * ↑(df b) * (↑(k.choose i) * ↑(df i) * M x ((a + b) / 2 + i / 2) (k - i)) -/ exact sum_comm)
lemma Mo.swap {w A B D M} (h : Mo w A B D M) : Mo w B A D fun n k j => M n j k := fun a b k j e => (h a b j k (by omega)).c (fun x => by ring) rfl
lemma Mo.r2 {w A B D M} (h : Mo w A B (D+2) M) : Mo (fun x => ‖x-ax A‖^2*w x) A B D fun n k j => (2*n+2:ℕ)*M (n+1) k j+M n (k+2) j := fun a b k j e =>
  (((h (a+2) b k j (by omega)).add (h a (b+2) k j (by omega))).add (h a b (k+2) j (by omega))).c (fun x => by simp only [ax_sq]; ring) (by
    --> ⊢ ↑(df a) * ↑(df b) * (fun n k j => ↑(2 * n + 2) * M (n + 1) k j + M n (k + 2) j) ((a + b) / 2) k j = ↑(df (a + 2)) * ↑(df b) * M ((a + 2 + b) / 2) k j + ↑(df a) * ↑(df (b + 2)) * M ((a + (b + 2)) / 2) k j + ↑(df a) * ↑(df b) * M ((a + b) / 2) (k + 2) j
    rw [show (a+2+b)/2 = (a+b)/2+1 by omega, show (a+(b+2))/2 = (a+b)/2+1 by omega]; simp only [df]
    --> ⊢ ↑(df a) * ↑(df b) * (↑(2 * ((a + b) / 2) + 2) * M ((a + b) / 2 + 1) k j + M ((a + b) / 2) (k + 2) j) = ↑((a + 1) * df a) * ↑(df b) * M ((a + b) / 2 + 1) k j + ↑(df a) * ↑((b + 1) * df b) * M ((a + b) / 2 + 1) k j + …
    by_cases e : a%2=1; simp [df_odd a e]
    --> e : ¬a % 2 = 1
    by_cases f : b%2=1; /-> f : b % 2 = 1 -/ simp [df_odd b f]
    --> f : ¬b % 2 = 1
    rw [show 2*((a+b)/2) = a+b by omega]; push_cast; /-> ⊢ ↑(df a) * ↑(df b) * ((↑a + ↑b + 2) * M ((a + b) / 2 + 1) k j + M ((a + b) / 2) (k + 2) j) = (↑a + 1) * ↑(df a) * ↑(df b) * M ((a + b) / 2 + 1) k j + ↑(df a) * ((↑b + 1) * ↑(df b)) * M ((a + b) / 2 + 1) k j + … -/ ring)
def ut (u : ℕ) (x : Space) := uc u*gs (ue u) (RC (uz u)) x
def UU (x : Space) := ∑ u ∈ range nu, ut (u+1) x
def eg2 (e f : ℕ) (x : Space) := gs (ce e) (RC (cc e)) x*gs (ce f) (RC (cc f)) x
lemma dz_eq (c d) : dz c d = zc c-zc d := by unfold dz; /-> ⊢ (if c = d then 0 else zc c - zc d) = zc c - zc d -/ split_ifs with h <;> simp [h]
def bs (m i : ℕ) : F1 := pg (YY (il i) m) (ce (ie i)) (RC (cc (ie i)))
def Lb (m i : ℕ) (x : Space) := (al i-bl i*‖x-RC (cc (ie i))‖^2-UU x)*bs m i x
namespace Facts
variable (F : Facts) {e f : ℕ}
include F
lemma mz (o : e ≤ f) (hf : f<ncl) (P : 0<ce e+ce f) (w) (hw : w ≤ 2) : ∃ M, Mz (fun x => UU x^w*eg2 e f x) (zc (cc e)) M ∧ ∀ n r, 2*n+r+2*w ≤ lm f+lm e+4 → bb (tri f e) w n r = M n r := by
  obtain ⟨T, n1, n2⟩ := F.f_tri
  --> T : ∀ a < 200, ∀ b < a + 1, p1 (tri a b) = a ∧ p2 (tri a b) = b;  n1 : ncl < 200;  n2 : nu < 199
  obtain ⟨q1, q2⟩ := T f (by omega) e (by omega)
  --> q1 : p1 (tri f e) = f;  q2 : p2 (tri f e) = e
  have A (u v) (hu : u ≤ nu) (hv : v ≤ u) : Mz (fun x => ut u x*ut v x*eg2 e f x) (zc (cc e)) (bt (tri f e) (tri u v)) := by
    obtain ⟨t1, t2⟩ := T u (by omega) v (by omega)
    --> t1 : p1 (tri u v) = u;  t2 : p2 (tri u v) = v
    generalize tri f e = q at *; generalize tri u v = t at *
    --> q : ℕ;  q1 : p1 q = f;  q2 : p2 q = e;  t : ℕ;  t1 : p1 t = u;  t2 : p2 t = v
    --> ⊢ Mz (fun x => ut u x * ut v x * eg2 e f x) (zc (cc e)) (bt q t)
    have p : 0<bp q t := by rw [bp, q1, q2, t1, t2]; /-> ⊢ 0 < ce e + ce f + ue u + ue v -/ linarith [(F.f_u.1 u (by omega)).1, (F.f_u.1 v (by omega)).1]
    convert Mz.g p (uc u*uc v*exp (bm q t 1*bz q t-bm q t 2)) (bz q t) (zc (cc e)) using 1
    --> ⊢ … = fun x => uc u * uc v * rexp (bm q t 1 * bz q t - bm q t 2) * gs (bp q t) (ax (zc (cc e) + bz q t)) x
    · ext x
      --> x : Space  ⊢ ut u x * ut v x * eg2 e f x = …
      have z : bz q t*bp q t = bm q t 1 := div_mul_cancel₀ _ p.ne'
      rw [ut, ut, mul_mul_mul_comm (uc u)]; simp only [eg2, gs, mul_assoc, ← exp_add]; congr 3
      --> ⊢ -ue u * ‖x - RC (uz u)‖ ^ 2 + -ue v * ‖x - RC (uz v)‖ ^ 2 + (-ce e * ‖x - RC (cc e)‖ ^ 2 + -ce f * ‖x - RC (cc f)‖ ^ 2) = bm q t 1 * bz q t - bm q t 2 + -bp q t * ‖x - ax (zc (cc e) + bz q t)‖ ^ 2
      simp only [RC, ax_sq, bm, bp, q1, q2, t1, t2, dz_eq] at z ⊢
      --> z : bz q t * (ce e + ce f + ue u + ue v) = ce f * (zc (cc f) - zc (cc e)) ^ 1 + ue u * (zc (uz u) - zc (cc e)) ^ 1 + ue v * (zc (uz v) - zc (cc e)) ^ 1
      --> ⊢ (long)
      linear_combination (bz q t-2*(x 2-zc (cc e)))*z
    --> ⊢ bt q t = fun n r => uc u * uc v * rexp (bm q t 1 * bz q t - bm q t 2) * gv (bp q t) * (1 / (2 * bp q t)) ^ n * bz q t ^ r
    · ext n r; unfold bt; split_ifs with h
      --> n r : ℕ;  h : 0 < r ∧ cc (p1 q) = cc (p2 q) ∧ uz (p1 t) = cc (p2 q) ∧ uz (p2 t) = cc (p2 q)
      --> ⊢ 0 = uc u * uc v * rexp (bm q t 1 * bz q t - bm q t 2) * gv (bp q t) * (1 / (2 * bp q t)) ^ n * bz q t ^ r
      · simp [bz, bm, dz, h.2.1, h.2.2.1, h.2.2.2, h.1.ne']
      --> n r : ℕ;  h : ¬(0 < r ∧ cc (p1 q) = cc (p2 q) ∧ uz (p1 t) = cc (p2 q) ∧ uz (p2 t) = cc (p2 q))
      --> ⊢ bk q t * bv q t ^ n * bz q t ^ r = …
      · rw [bk, bv, t1, t2, Ngv]
  have u0 (x) : ut 0 x = 1 := by simp [ut, gs, F.f_u.2.1, F.f_u.2.2]
  interval_cases w
  --> hw : 0 ≤ 2
  --> ⊢ ∃ M, Mz (fun x => UU x ^ 0 * eg2 e f x) (zc (cc e)) M ∧ ∀ (n r : ℕ), 2 * n + r + 2 * 0 ≤ lm f + lm e + 4 → bb (tri f e) 0 n r = M n r
  · exact ⟨_, by simpa only [u0, one_mul, pow_zero] using A 0 0 (by omega) le_rfl, fun n r h => by simp [bb, q1, q2, show 2*n+r ≤ lm f+lm e+4 from h]⟩
  --> hw : 1 ≤ 2
  --> ⊢ ∃ M, Mz (fun x => UU x ^ 1 * eg2 e f x) (zc (cc e)) M ∧ ∀ (n r : ℕ), 2 * n + r + 2 * 1 ≤ lm f + lm e + 4 → bb (tri f e) 1 n r = M n r
  · exact ⟨_, by simpa only [u0, mul_one, pow_one, UU, sum_mul] using Mz.sum (N := nu) fun u h => A (u+1) 0 h (by omega), fun n r h => by rw [bb, q1, q2, if_pos h]; /-> n r : ℕ;  h : 2 * n + r + 2 * 1 ≤ lm f + lm e + 4  ⊢ (if 1 = 0 then bt (tri f e) (tri 0 0) n r else if 1 = 1 then ∑ u ∈ range nu, bt (tri f e) (tri (u + 1) 0) n r else ∑ u ∈ range nu, (bt (tri f e) (tri (u + 1) (u + 1)) n r + 2 * (ba (tri f e) u ^ r * bg (tri f e) u (n + r) + ∑ v ∈ range u, if uz (v + 1) = cc e then 0 else bt (tri f e) (tri (u + 1) (v + 1)) n r))) = ∑ i ∈ range nu, bt (tri f e) (tri (i + 1) 0) n r -/ simp⟩
  --> hw : 2 ≤ 2
  --> ⊢ ∃ M, Mz (fun x => UU x ^ 2 * eg2 e f x) (zc (cc e)) M ∧ ∀ (n r : ℕ), 2 * n + r + 2 * 2 ≤ lm f + lm e + 4 → bb (tri f e) 2 n r = M n r
  · refine ⟨fun n r => ∑ u ∈ range nu, ∑ v ∈ range nu, bt (tri f e) (tri (max u v+1) (min u v+1)) n r, ?_, fun n r h => ?_⟩
    --> ⊢ Mz (fun x => UU x ^ 2 * eg2 e f x) (zc (cc e)) fun n r => ∑ u ∈ range nu, ∑ v ∈ range nu, bt (tri f e) (tri (max u v + 1) (min u v + 1)) n r
    · simp only [sq, UU, sum_mul_sum]; simp only [sum_mul]
      --> ⊢ Mz (fun x => ∑ x_1 ∈ range nu, ∑ i ∈ range nu, ut (x_1 + 1) x * ut (i + 1) x * eg2 e f x) (zc (cc e)) …
      refine .sum fun u hu => .sum fun v hv => ?_
      --> u : ℕ;  hu : u < nu;  v : ℕ;  hv : v < nu
      --> ⊢ Mz (fun x => ut (u + 1) x * ut (v + 1) x * eg2 e f x) (zc (cc e)) (bt (tri f e) (tri (max u v + 1) (min u v + 1)))
      rcases le_total u v with k | k
      --> k : u ≤ v
      · simpa only [max_eq_right k, min_eq_left k, mul_comm (ut (v+1) _)] using A (v+1) (u+1) hv (by omega)
      --> k : v ≤ u
      · simpa only [max_eq_left k, min_eq_right k] using A (u+1) (v+1) hu (by omega)
    --> n r : ℕ;  h : 2 * n + r + 2 * 2 ≤ lm f + lm e + 4
    --> ⊢ bb (tri f e) 2 n r = (fun n r => ∑ u ∈ range nu, ∑ v ∈ range nu, bt (tri f e) (tri (max u v + 1) (min u v + 1)) n r) n r
    · beta_reduce; rw [bb, q1, q2, if_pos h, if_neg (by omega), if_neg (by omega), ← sum_tri _ _ fun i j => by rw [max_comm, min_comm]]
      --> ⊢ ∑ u ∈ range nu, (bt (tri f e) (tri (u + 1) (u + 1)) n r + 2 * (ba (tri f e) u ^ r * bg (tri f e) u (n + r) + ∑ v ∈ range u, if uz (v + 1) = cc e then 0 else bt (tri f e) (tri (u + 1) (v + 1)) n r)) = ∑ i ∈ range nu, (bt (tri f e) (tri (max i i + 1) (min i i + 1)) n r + 2 * ∑ j ∈ range i, bt (tri f e) (tri (max i j + 1) (min i j + 1)) n r)
      sc u hu; rw [max_self, min_self]; congr 2
      --> u : ℕ;  hu : u ∈ range nu  ⊢ … = ∑ j ∈ range u, bt (tri f e) (tri (max u j + 1) (min u j + 1)) n r
      rw [bg, q1, q2, if_pos (by omega), mul_sum, ← sum_add_distrib]
      --> ⊢ ∑ x ∈ range u, ((ba (tri f e) u ^ r * if uz (x + 1) = cc e then bk (tri f e) (tri (u + 1) (x + 1)) * bv (tri f e) (tri (u + 1) (x + 1)) ^ (n + r) else 0) + if uz (x + 1) = cc e then 0 else bt (tri f e) (tri (u + 1) (x + 1)) n r) = …
      sc v hv; rw [max_eq_left (mr hv).le, min_eq_right (mr hv).le]
      --> v : ℕ;  hv : v ∈ range u
      --> ⊢ ((ba (tri f e) u ^ r * if uz (v + 1) = cc e then bk (tri f e) (tri (u + 1) (v + 1)) * bv (tri f e) (tri (u + 1) (v + 1)) ^ (n + r) else 0) + if uz (v + 1) = cc e then 0 else bt (tri f e) (tri (u + 1) (v + 1)) n r) = bt (tri f e) (tri (u + 1) (v + 1)) n r
      by_cases z : uz (v+1) = cc e; swap; /-> z : ¬uz (v + 1) = cc e -/ simp [z]
      --> z : uz (v + 1) = cc e
      have hu := mr hu; have hv := mr hv
      --> hu : u < nu;  hv : v < u
      obtain ⟨t1, t2⟩ := T (u+1) (by omega) (v+1) (by omega)
      --> t1 : p1 (tri (u + 1) (v + 1)) = u + 1;  t2 : p2 (tri (u + 1) (v + 1)) = v + 1
      obtain ⟨t3, t4⟩ := T (u+1) (by omega) 0 (by omega)
      --> t3 : p1 (tri (u + 1) 0) = u + 1;  t4 : p2 (tri (u + 1) 0) = 0
      have b (q t) : bt q t n r = bk q t*bv q t^n*bz q t^r := by
        unfold bt; split_ifs with h
        --> h : 0 < r ∧ cc (p1 q) = cc (p2 q) ∧ uz (p1 t) = cc (p2 q) ∧ uz (p2 t) = cc (p2 q)
        --> ⊢ 0 = bk q t * bv q t ^ n * bz q t ^ r
        · simp [bz, bm, dz, h.2.1, h.2.2.1, h.2.2.2, h.1.ne']
        --> h : ¬(0 < r ∧ cc (p1 q) = cc (p2 q) ∧ uz (p1 t) = cc (p2 q) ∧ uz (p2 t) = cc (p2 q))
        --> ⊢ bk q t * bv q t ^ n * bz q t ^ r = bk q t * bv q t ^ n * bz q t ^ r
        · rfl
      have a : bz (tri f e) (tri (u+1) (v+1)) = ba (tri f e) u*bv (tri f e) (tri (u+1) (v+1)) := by
        simp only [bz, ba, bv, bm, q1, q2, t1, t2, t3, t4, z, dz_eq, F.f_u.2.2]; /-> ⊢ (ce f * (zc (cc f) - zc (cc e)) ^ 1 + ue (u + 1) * (zc (uz (u + 1)) - zc (cc e)) ^ 1 + ue (v + 1) * (zc (cc e) - zc (cc e)) ^ 1) / bp (tri f e) (tri (u + 1) (v + 1)) = 2 * (ce f * (zc (cc f) - zc (cc e)) ^ 1 + ue (u + 1) * (zc (uz (u + 1)) - zc (cc e)) ^ 1 + 0 * (zc (uz 0) - zc (cc e)) ^ 1) * (1 / (2 * bp (tri f e) (tri (u + 1) (v + 1)))) -/ ring
      rw [if_pos z, if_pos z, b, a, mul_pow]; /-> ⊢ ba (tri f e) u ^ r * (bk (tri f e) (tri (u + 1) (v + 1)) * …) + 0 = bk (tri f e) (tri (u + 1) (v + 1)) * bv (tri f e) (tri (u + 1) (v + 1)) ^ n * (ba (tri f e) u ^ r * bv (tri f e) (tri (u + 1) (v + 1)) ^ r) -/ ring
lemma mo1 (o : e ≤ f) (hf : f<ncl) (P : 0<ce e+ce f) {w D} (hw : w ≤ 2) (hD : D+2*w ≤ lm e+lm f+4) : Mo (fun x => UU x^w*eg2 e f x) (zc (cc e)) (zc (cc f)) D (m1 w e f) := by
  obtain ⟨M, h, E⟩ := F.mz o hf P w hw
  --> M : ℕ → ℕ → ℝ;  h : Mz (fun x => UU x ^ w * eg2 e f x) (zc (cc e)) M
  --> E : ∀ (n r : ℕ), 2 * n + r + 2 * w ≤ lm f + lm e + 4 → bb (tri f e) w n r = M n r
  intro a b k j d
  --> a b k j : ℕ;  d : a + b + k + j ≤ D
  --> ⊢ HI volume (fun x => x.ofLp 0 ^ a * x.ofLp 1 ^ b * (x.ofLp 2 - zc (cc e)) ^ k * (x.ofLp 2 - zc (cc f)) ^ j * (fun x => UU x ^ w * eg2 e f x) x) (↑(df a) * ↑(df b) * m1 w e f ((a + b) / 2) k j)
  obtain ⟨q1, q2⟩ := F.f_tri.1 f (hf.trans F.f_tri.2.1) e (by omega)
  --> q1 : p1 (tri f e) = f;  q2 : p2 (tri f e) = e
  have A (i) (hi : i ≤ j) := (h a b (k+i)).c (b := df a*df b*m0 (tri f e) w ((a+b)/2) (k+i)) (fun _ => rfl) (by
    --> i : ℕ;  hi : i ≤ j
    --> ⊢ ↑(df a) * ↑(df b) * m0 (tri f e) w ((a + b) / 2) (k + i) = ↑(df a) * ↑(df b) * ∑ j ∈ range (k + i + 1), ↑((k + i).choose j) * ↑(df j) * M ((a + b) / 2 + j / 2) (k + i - j)
    rw [m0, q1, q2, if_pos (by omega)]; congr 1; sc n hn; have := mr hn; /-> n : ℕ;  hn : n ∈ range (k + i + 1);  this : n < k + i + 1  ⊢ ↑((k + i).choose n) * Numerics.df n * bb (tri f e) w ((a + b) / 2 + n / 2) (k + i - n) = ↑((k + i).choose n) * ↑(df n) * M ((a + b) / 2 + n / 2) (k + i - n) -/ rw [Ndf, E _ _ (by omega)])
  --> A : ∀ i ≤ j, HI volume (fun x => x.ofLp 0 ^ a * x.ofLp 1 ^ b * (x.ofLp 2 - zc (cc e)) ^ (k + i) * (fun x => UU x ^ w * eg2 e f x) x) (↑(df a) * ↑(df b) * m0 (tri f e) w ((a + b) / 2) (k + i))
  unfold m1; split_ifs with c
  --> c : cc e = cc f  ⊢ HI volume … (↑(df a) * ↑(df b) * m0 (tri f e) w ((a + b) / 2) (k + j))
  · exact (A j le_rfl).c (fun x => by rw [c]; ring) rfl
  --> c : ¬cc e = cc f
  --> ⊢ HI volume … (↑(df a) * ↑(df b) * ∑ i ∈ range (j + 1), sh (cc e) (cc f) j i * m0 (tri f e) w ((a + b) / 2) (k + i))
  · refine (HI.sum (range (j+1)) fun i hi => (A i (by grind)).mul (sh (cc e) (cc f) j i)).c (fun x => ?_) (by rw [mul_sum]; /-> ⊢ ∑ i ∈ range (j + 1), ↑(df a) * ↑(df b) * (sh (cc e) (cc f) j i * …) = ∑ i ∈ range (j + 1), sh (cc e) (cc f) j i * (↑(df a) * ↑(df b) * m0 (tri f e) w ((a + b) / 2) (k + i)) -/ scr)
    --> x : Space
    --> ⊢ … = ∑ i ∈ range (j + 1), sh (cc e) (cc f) j i * (x.ofLp 0 ^ a * x.ofLp 1 ^ b * (x.ofLp 2 - zc (cc e)) ^ (k + i) * (fun x => UU x ^ w * eg2 e f x) x)
    rw [← sub_add_sub_cancel (x 2) (zc (cc e)) (zc (cc f)), add_pow, mul_sum, sum_mul]; simp only [sh, dz_eq]; /-> ⊢ ∑ x_1 ∈ range (j + 1), … * ((x.ofLp 2 - zc (cc e)) ^ x_1 * (zc (cc e) - zc (cc f)) ^ (j - x_1) * ↑(j.choose x_1)) * (UU x ^ w * eg2 e f x) = ∑ x_1 ∈ range (j + 1), ↑(j.choose x_1) * (zc (cc e) - zc (cc f)) ^ (j - x_1) * (x.ofLp 0 ^ a * x.ofLp 1 ^ b * (x.ofLp 2 - zc (cc e)) ^ (k + x_1) * (UU x ^ w * eg2 e f x)) -/ scr
lemma mo4 (he : e<ncl) (hf : f<ncl) (P : 0<ce e+ce f) {w p q} (hp : p<2) (hq : q<2) (hw : w+p+q ≤ 2) :
    Mo (fun x => (‖x-RC (cc f)‖^2)^q*((‖x-RC (cc e)‖^2)^p*(UU x^w*eg2 e f x))) (zc (cc e)) (zc (cc f)) (lm e+lm f) (m4 w p q e f) := by
  have A : Mo (fun x => UU x^w*eg2 e f x) (zc (cc e)) (zc (cc f)) (lm e+lm f+2*q+2*p) (m2 w e f) := by
    unfold m2; split_ifs with o
    --> o : e ≤ f
    --> ⊢ Mo (fun x => UU x ^ w * eg2 e f x) (zc (cc e)) (zc (cc f)) (lm e + lm f + 2 * q + 2 * p) fun n k j => m1 w e f n k j
    · exact F.mo1 o hf P (by omega) (by omega)
    --> o : ¬e ≤ f
    --> ⊢ Mo (fun x => UU x ^ w * eg2 e f x) (zc (cc e)) (zc (cc f)) (lm e + lm f + 2 * q + 2 * p) fun n k j => m1 w f e n j k
    · simp only [show ∀ x, eg2 e f x = eg2 f e x from fun _ => mul_comm _ _]
      --> ⊢ Mo (fun x => UU x ^ w * eg2 f e x) (zc (cc e)) (zc (cc f)) (lm e + lm f + 2 * q + 2 * p) fun n k j => m1 w f e n j k
      exact (F.mo1 (by omega) he (by linarith) (by omega) (by omega)).swap
  have B : Mo (fun x => (‖x-RC (cc e)‖^2)^p*(UU x^w*eg2 e f x)) (zc (cc e)) (zc (cc f)) (lm e+lm f+2*q) (m3 w p e f) := by
    interval_cases p <;> simp only [pow_zero, one_mul, pow_one]; /-> hp : 0 < 2;  hw : w + 0 + q ≤ 2;  A : Mo (fun x => UU x ^ w * eg2 e f x) (zc (cc e)) (zc (cc f)) (lm e + lm f + 2 * q + 2 * 0) (m2 w e f)  ⊢ Mo (fun x => UU x ^ w * eg2 e f x) (zc (cc e)) (zc (cc f)) (lm e + lm f + 2 * q) (m3 w 0 e f) -/ exacts [A, A.r2]
  interval_cases q <;> simp only [pow_zero, one_mul, pow_one]; /-> hq : 0 < 2;  hw : w + p + 0 ≤ 2;  A : Mo (fun x => UU x ^ w * eg2 e f x) (zc (cc e)) (zc (cc f)) (lm e + lm f + 2 * 0 + 2 * p) (m2 w e f);  B : Mo … (zc (cc e)) (zc (cc f)) (lm e + lm f + 2 * 0) (m3 w p e f)  ⊢ Mo (fun x => (‖x - RC (cc e)‖ ^ 2) ^ p * (UU x ^ w * eg2 e f x)) (zc (cc e)) (zc (cc f)) (lm e + lm f) (m4 w p 0 e f) -/ exacts [B, B.swap.r2.swap]
lemma cep {m i} (hm : m<33) (hi : i<sz ((m+1)/2)) : 0<ce (ie i) := by
  obtain ⟨a, b, c, d, _⟩ := F.f_ix _ (by omega) i hi
  --> a : ic i < 2;  b : il i < 17;  c : (m + 1) / 2 ≤ il i;  d : ir i < nb (ic i) (il i)
  --> right✝ : pos (ic i) (il i) (ir i) = i
  exact lt_of_lt_of_le (by norm_num) (F.f_be _ a _ b _ d).1
lemma mats {m m' i j} (hm : m<33) (hm' : m'<33) (hi : i<sz ((m+1)/2)) (hj : j<sz ((m'+1)/2)) :
    HI volume (fun x => bs m i x*bs m' j x) ((if m=m' then 1 else 0)*mS0 ((m+1)/2) i j) ∧ HI volume (fun x => bs m i x*Lb m' j x) ((if m=m' then 1 else 0)*mL0 ((m+1)/2) i j) ∧ HI volume (fun x => Lb m i x*Lb m' j x) ((if m=m' then 1 else 0)*mR0 ((m+1)/2) i j) := by
  have X {m i} (hm : m<33) (hi : i<sz ((m+1)/2)) : il i<17 ∧ m<2*il i+1 ∧ ie i<ncl ∧ il i ≤ lm (ie i) := by
    obtain ⟨a, b, c, d, _⟩ := F.f_ix _ (by omega) i hi
    --> a : ic i < 2;  b : il i < 17;  c : (m + 1) / 2 ≤ il i;  d : ir i < nb (ic i) (il i)
    --> right✝ : pos (ic i) (il i) (ir i) = i
    have := F.f_be _ a _ b _ d
    --> this : 2e-2 ≤ be (ic i) (il i) (ir i) ∧ be (ic i) (il i) (ir i) ≤ 100000000000000 ∧ cl (ic i) (il i) (ir i) < ncl ∧ cc (cl (ic i) (il i) (ir i)) = ic i ∧ il i ≤ lm (cl (ic i) (il i) (ir i))
    exact ⟨b, by omega, this.2.2.1, this.2.2.2.2⟩
  obtain ⟨i1, i2, i3, i4⟩ := X hm hi; obtain ⟨j1, j2, j3, j4⟩ := X hm' hj
  --> i1 : il i < 17;  i2 : m < 2 * il i + 1;  i3 : ie i < ncl;  i4 : il i ≤ lm (ie i);  j1 : il j < 17
  --> j2 : m' < 2 * il j + 1;  j3 : ie j < ncl;  j4 : il j ≤ lm (ie j)
  have I (w p q) (h : p<2 ∧ q<2 ∧ w+p+q ≤ 2) : HI volume (fun x => (‖x-RC (cc (ie j))‖^2)^q*(‖x-RC (cc (ie i))‖^2)^p*UU x^w*(bs m i x*bs m' j x)) ((if m=m' then 1 else 0)*ii w p q ((m+1)/2) i j) := by
    have M := F.mo4 i3 j3 (add_pos (F.cep hm hi) (F.cep hm' hj)) h.1 h.2.1 h.2.2
    --> M : Mo (fun x => (‖x - RC (cc (ie j))‖ ^ 2) ^ q * ((‖x - RC (cc (ie i))‖ ^ 2) ^ p * (UU x ^ w * eg2 (ie i) (ie j) x))) (zc (cc (ie i))) (zc (cc (ie j))) (lm (ie i) + lm (ie j)) (m4 w p q (ie i) (ie j))
    refine ((HI.sum (range (il i+1)) fun k hk => HI.sum (range (il j+1)) fun n hn => HI.sum (range (il i-k+1)) fun a ha => HI.sum (range (il j-n+1)) fun b hb =>
      (M (a+b) (il i-k-a+(il j-n-b)) k n (by rw [mem_range] at hk hn ha hb; omega)).mul (yc (il i) m k a*yc (il j) m' n b)).mul (yn ((m+1)/2) (il i)*yn ((m'+1)/2) (il j))).c (fun x => ?_) ?_
    --> x : Space  ⊢ (long)
    · simp only [bs, pg, YY, den, map_mul, map_sum, MvPolynomial.eval_C]
      rw [mul_mul_mul_comm (yn _ _*_), mul_mul_mul_comm (yn _ _)]; simp only [sum_mul_sum]; simp only [mul_sum, sum_mul]
      sc k hk; sc n hn; sc a ha; sc b hb; simp [eg2, RC, ax]; /-> k : ℕ;  hk : k ∈ range (il i + 1);  n : ℕ;  hn : n ∈ range (il j + 1);  a : ℕ;  ha : a ∈ range (il i - k + 1);  b : ℕ;  hb : b ∈ range (il j - n + 1)  ⊢ (long) -/ ring
    · trans yn ((m+1)/2) (il i)*yn ((m'+1)/2) (il j)*∑ k ∈ range (il i+1), ∑ n ∈ range (il j+1), (if m=m' then qt ((m+1)/2) (il i) (il j) k n else 0)*m4 w p q (ie i) (ie j) ((il i-k+(il j-n))/2) k n
      --> ⊢ (if m = m' then 1 else 0) * ii w p q ((m + 1) / 2) i j = yn ((m + 1) / 2) (il i) * yn ((m' + 1) / 2) (il j) * ∑ k ∈ range (il i + 1), ∑ n ∈ range (il j + 1), (if m = m' then qt ((m + 1) / 2) (il i) (il j) k n else 0) * m4 w p q (ie i) (ie j) ((il i - k + (il j - n)) / 2) k n
      · by_cases e : m=m'; swap; /-> e : ¬m = m' -/ simp [e]
        --> e : m = m'
        simp only [e, if_true, one_mul, ii, m5, show ∀ a b : ℝ, (if a=0 then 0 else a*b) = a*b by simp +contextual]
      congr 1; sc k hk; sc n hn
      --> k : ℕ;  hk : k ∈ range (il i + 1);  n : ℕ;  hn : n ∈ range (il j + 1)
      --> ⊢ (if m = m' then qt ((m + 1) / 2) (il i) (il j) k n else 0) * m4 w p q (ie i) (ie j) ((il i - k + (il j - n)) / 2) k n = ∑ i_1 ∈ range (il i - k + 1), ∑ i_2 ∈ range (il j - n + 1), yc (il i) m k i_1 * yc (il j) m' n i_2 * (↑(df (i_1 + i_2)) * ↑(df (il i - k - i_1 + (il j - n - i_2))) * m4 w p q (ie i) (ie j) ((i_1 + i_2 + (il i - k - i_1 + (il j - n - i_2))) / 2) k n)
      rw [← F.f_qq _ i1 m i2 _ j1 m' j2 k (mr hk) n (mr hn), qq_eq]; simp only [sum_mul, Ndf]; sc a ha; sc b hb
      --> a : ℕ;  ha : a ∈ range (il i - k + 1);  b : ℕ;  hb : b ∈ range (il j - n + 1)
      --> ⊢ yc (il i) m k a * yc (il j) m' n b * (↑(df (a + b)) * ↑(df (il i - k - a + (il j - n - b)))) * … = yc (il i) m k a * yc (il j) m' n b * (↑(df (a + b)) * ↑(df (il i - k - a + (il j - n - b))) * m4 w p q (ie i) (ie j) ((a + b + (il i - k - a + (il j - n - b))) / 2) k n)
      rw [show a+b+(il i-k-a+(il j-n-b)) = il i-k+(il j-n) by rw [mem_range] at hk hn ha hb; omega]; /-> ⊢ … = yc (il i) m k a * yc (il j) m' n b * (… * m4 w p q (ie i) (ie j) ((il i - k + (il j - n)) / 2) k n) -/ ring
  have R (w p) (h : w+p<2) : HI volume (fun x => (‖x-RC (cc (ie i))‖^2)^p*UU x^w*(bs m i x*Lb m' j x)) ((if m=m' then 1 else 0)*ri w p ((m+1)/2) i j) :=
    ((((I w p 0 (by omega)).mul (al j)).sub ((I w p 1 (by omega)).mul (bl j))).sub (I (w+1) p 0 (by omega))).c (fun x => by rw [Lb]; ring) (by rw [ri]; /-> w p : ℕ;  h : w + p < 2  ⊢ (if m = m' then 1 else 0) * (al j * ii w p 0 ((m + 1) / 2) i j - bl j * ii w p 1 ((m + 1) / 2) i j - ii (w + 1) p 0 ((m + 1) / 2) i j) = al j * ((if m = m' then 1 else 0) * ii w p 0 ((m + 1) / 2) i j) - bl j * ((if m = m' then 1 else 0) * ii w p 1 ((m + 1) / 2) i j) - (if m = m' then 1 else 0) * ii (w + 1) p 0 ((m + 1) / 2) i j -/ ring)
  refine ⟨(I 0 0 0 (by omega)).c (by simp) rfl, (R 0 0 (by omega)).c (by simp) rfl,
    ((((R 0 0 (by omega)).mul (al i)).sub ((R 0 1 (by omega)).mul (bl i))).sub (R 1 0 (by omega))).c (fun x => by rw [Lb]; ring) ?_⟩
  --> ⊢ (if m = m' then 1 else 0) * mR0 ((m + 1) / 2) i j = al i * ((if m = m' then 1 else 0) * ri 0 0 ((m + 1) / 2) i j) - bl i * ((if m = m' then 1 else 0) * ri 0 1 ((m + 1) / 2) i j) - (if m = m' then 1 else 0) * ri 1 0 ((m + 1) / 2) i j
  have := F.f_row _ (by omega) i hi
  --> this : rowm (off ((m + 1) / 2) + i) = (m + 1) / 2 ∧ rowi (off ((m + 1) / 2) + i) = i
  by_cases e : m=m'; swap; simp [e]
  --> e : m = m'
  subst e; simp only [mR0, mL, mL1, this.1, this.2, if_pos hj, mL0]; ring
end Facts
end
end
section
open MeasureTheory Finset Real
noncomputable section
open Numerics hiding df gf pc gv tl
open HS (ix)
def yy (f : F1) (c l m n : ℕ) := ip (Rf c l m (ge (be c l n))) f
def QF (K : ℕ → ℕ → ℕ → ℕ → ℝ) (c : ℕ) (f : F1) := ∑ a ∈ ix 17, qf (nb c a.1) (K c a.1) (yy f c a.1 a.2)
def en (f g : F1) (x : Space) := 0.99994*∑ k, 1/2*(fderiv ℝ f x (ee k)*fderiv ℝ g x (ee k))+(kap 0+kap 1-UU x)*(f x*g x)
lemma N1_lp {f} (h : f ∈ N1) : MemLp f 2 := (memLp_two_iff_integrable_sq h.1.aestronglyMeasurable).2 (by simpa only [sq] using dom_int (dom_mul (dom_mono h w1l) h) w1i)
def bf (n : ℕ) (M : ℕ → ℕ → ℝ) (x y : ℕ → ℝ) := ∑ i ∈ range n, ∑ j ∈ range n, x i*M i j*y j
def tv (n : ℕ) (A : ℕ → ℕ → ℝ) (y : ℕ → ℝ) (k : ℕ) := ∑ i ∈ range n, A i k*y i
lemma qf_pr (n) (A B : ℕ → ℕ → ℝ) (y) : qf n (fun i j => ∑ k ∈ range n, A i k*B j k) y = ∑ k ∈ range n, tv n A y k*tv n B y k := by
  simp only [tv, sum_mul_sum]; rw [rot3]; simp only [qf, mul_sum, sum_mul]; /-> ⊢ ∑ x ∈ range n, ∑ x_1 ∈ range n, ∑ i ∈ range n, y x * (A x i * B x_1 i) * y x_1 = ∑ b ∈ range n, ∑ c ∈ range n, ∑ a ∈ range n, A b a * y b * (B c a * y c) -/ scr
lemma tv_pr (n) (M : ℕ → ℝ) (A : ℕ → ℕ → ℝ) (y : ℕ → ℝ) : ∑ i ∈ range n, (∑ k ∈ range n, M k*A i k)*y i = ∑ k ∈ range n, M k*tv n A y k := by
  simp only [tv, sum_mul, mul_sum]; rw [sum_comm]; /-> ⊢ ∑ y_1 ∈ range n, ∑ x ∈ range n, M y_1 * A x y_1 * y x = ∑ k ∈ range n, ∑ i ∈ range n, M k * (A i k * y i) -/ scr
def kk (j k : ℕ) := if ic j=ic k ∧ il j=il k then kn (ic j) (il j) (ir j) (ir k) else 0
def chi (m k : ℕ) : F1 := ∑ i ∈ range (sz ((m+1)/2)), po ((m+1)/2) k i • bs m i
abbrev ZS (m : ℕ) := range (sz ((m+1)/2))
namespace Facts
variable (F : Facts) {c : ℕ} {f : F1}
include F
lemma UU_eq (x) : UU x = Uc 0 (‖x-RC 0‖^2)+Uc 1 (‖x-RC 1‖^2) := by
  rw [UU, Uc, Uc, ← sum_add_distrib]; sc u hu
  --> u : ℕ;  hu : u ∈ range nu
  --> ⊢ ut (u + 1) x = (if uz (u + 1) = 0 then uc (u + 1) else 0) * ge (ue (u + 1)) (‖x - RC 0‖ ^ 2) + (if uz (u + 1) = 1 then uc (u + 1) else 0) * ge (ue (u + 1)) (‖x - RC 1‖ ^ 2)
  have := (F.f_u.1 (u+1) (by grind)).2
  --> this : uz (u + 1) < 2
  rcases (by omega : uz (u+1)=0 ∨ uz (u+1)=1) with h | h <;> simp [ut, h, gs_ge]
lemma Wint {g : F1} (i : Integrable g) : Integrable fun x => (kap 0+kap 1-UU x)*g x := by
  simp only [sub_mul, UU, sum_mul, ut, mul_assoc]
  --> ⊢ Integrable (fun x => (kap 0 + kap 1) * g x - ∑ x_1 ∈ range nu, uc (x_1 + 1) * (gs (ue (x_1 + 1)) (RC (uz (x_1 + 1))) x * g x)) volume
  exact (i.const_mul _).sub (integrable_finset_sum _ fun u hu => (i.bdd_mul (c := 1) (gs_c _ _).aestronglyMeasurable (.of_forall fun x => by
    --> u : ℕ;  hu : u ∈ range nu;  x : Space  ⊢ ‖gs (ue (u + 1)) (RC (uz (u + 1))) x‖ ≤ 1
    rw [norm_of_nonneg (gs_pos _ _ _).le]; exact gs_le (F.f_u.1 (u+1) (by grind)).1 _ _)).const_mul _)
lemma base1 (h : c<2) (T : Test f) : 0 ≤ 2*th c*kin f+pot (fun x => kap c-Uc c (‖x-RC c‖^2)) f+QF kn c f := by
  have T' : Test fun x => f (x+RC c) := ⟨T.d.comp (by fun_prop), T.s.comp_homeomorph (.addRight _)⟩
  refine (F.H.base (th_nn c) (V := fun s => kap c-Uc c s) (by fun_prop) (F.Vhigh h) (Fr_c c) (F.radial h) T').trans (le_of_eq (congrArg₂ _ (congrArg₂ _ (congrArg _ ?_) ?_) ?_))
  --> ⊢ (kin fun x => f (x + RC c)) = kin f
  · simp only [kin, gr, fderiv_comp_add_right]; /-> ⊢ ∫ (x : Space), ∑ x_1, (fderiv ℝ f (x + RC c)) (ee x_1) ^ 2 / 2 = ∫ (x : Space), ∑ k, (fderiv ℝ f x) (ee k) ^ 2 / 2 -/ exact integral_add_right_eq_self (gr f) _
  --> ⊢ (pot (fun x => kap c - Uc c (‖x‖ ^ 2)) fun x => f (x + RC c)) = pot (fun x => kap c - Uc c (‖x - RC c‖ ^ 2)) f
  · symm; rw [pot, ← integral_add_right_eq_self _ (RC c)]; /-> ⊢ ∫ (x : Space), (kap c - Uc c (‖x + RC c - RC c‖ ^ 2)) * f (x + RC c) ^ 2 ∂volume = pot (fun x => kap c - Uc c (‖x‖ ^ 2)) fun x => f (x + RC c) -/ simp [pot]
  --> ⊢ (∑ a ∈ ix 4, ∑ j ∈ range 8, (ip (fun x => (ev x) (F.H.Y a.fst a.snd) * Fr c a.fst j (‖x‖ ^ 2)) fun x => f (x + RC c)) ^ 2) / (4 * π) = QF kn c f
  · rw [QF, ixs, ixs, ← sum_subset (range_mono (by omega : 4 ≤ 17)) fun l _ n => by simp [qf, kn, fk, mt mem_range.2 n], sum_div]
    --> ⊢ ∑ i ∈ range 4, (∑ m ∈ ms i, ∑ j ∈ range 8, (ip (fun x => (ev x) (F.H.Y ⟨i, m⟩.fst ⟨i, m⟩.snd) * Fr c ⟨i, m⟩.fst j (‖x‖ ^ 2)) fun x => f (x + RC c)) ^ 2) / (4 * π) = ∑ x ∈ range 4, ∑ m ∈ ms x, qf (nb c ⟨x, m⟩.fst) (kn c ⟨x, m⟩.fst) (yy f c ⟨x, m⟩.fst ⟨x, m⟩.snd)
    sc l hl; rw [sum_div]; sc m hm; unfold kn; rw [qf_gram, sum_div]; sc j hj
    --> l : ℕ;  hl : l ∈ range 4;  m : ℕ;  hm : m ∈ ms l;  j : ℕ;  hj : j ∈ range 8
    --> ⊢ (ip (fun x => (ev x) (F.H.Y ⟨l, m⟩.fst ⟨l, m⟩.snd) * Fr c ⟨l, m⟩.fst j (‖x‖ ^ 2)) fun x => f (x + RC c)) ^ 2 / (4 * π) = 1 / (4 * π) * (∑ i ∈ range (nb c ⟨l, m⟩.fst), fk c ⟨l, m⟩.fst j i * yy f c ⟨l, m⟩.fst ⟨l, m⟩.snd i) ^ 2
    rw [one_div, inv_mul_eq_div]; congr 2
    --> ⊢ … = ∑ i ∈ range (nb c ⟨l, m⟩.fst), …
    rw [← sum_subset (range_mono (F.f_rad c h l (mr hl)).1) fun n _ k => by simp [fk, mt mem_range.2 k]]
    --> ⊢ … = ∑ x ∈ range (nf c), fk c ⟨l, m⟩.fst j x * yy f c ⟨l, m⟩.fst ⟨l, m⟩.snd x
    refine (((HI.sum (range (nf c)) fun n _ => (T.hip (Rf_c c l m (ge_c (be c l n)))).mul (fk c l j n)).tr (-RC c)).c (fun x => ?_) rfl).e
    --> x : Space
    --> ⊢ … x * (fun x => f (x + RC c)) x = ∑ i ∈ range (nf c), fk c l j i * ((Rf c l m) (ge (be c l i)) (x - -RC c) * f (x - -RC c))
    simp only [Fr, mul_sum, sum_mul]; sc n hn; simp [fk, mr hl, mr hn, Rf_ap, Facts.H]; /-> n : ℕ;  hn : n ∈ range (nf c)  ⊢ (ev x) (YY l m) * (fr c l j n * ge (be c l n) (‖x‖ ^ 2)) * f (x + RC c) = fr c l j n * ((ev x) (YY l m) * ge (be c l n) (‖x‖ ^ 2) * f (x + RC c)) -/ ring
lemma blp {l n} (h : c<2) (hl : l<17) (hn : n<nb c l) (m) : MemLp (Rf c l m (ge (be c l n))) 2 := pg_lp _ (F.be_pos h hl hn) _
lemma hen {g} (N : Nice f) (M : Nice g) : HI volume (en f g) (0.99994*∑ k, 1/2*(∫ x, fderiv ℝ f x (ee k)*fderiv ℝ g x (ee k))+∫ x, (kap 0+kap 1-UU x)*(f x*g x)) :=
  ((HI.sum _ fun k _ => (hi_ip (N.d k) (M.d k)).mul _).mul _).add (.of (F.Wint (hi_ip N.m M.m).i))
open Filter Topology in
lemma base2 (N : Nice f) : 0 ≤ (∫ x, en f f x)+∑ c ∈ range 2, QF kn c f := by
  let χ : ContDiffBump (0:Space) := default
  have o : χ 0 = 1 := χ.one_of_mem_closedBall (by simpa using χ.rIn_pos.le)
  have s := χ.hasCompactSupport
  --> s : HasCompactSupport ↑χ
  have K (k) := lim_kin (ee k) χ.contDiff s o N.D N.m (N.d k)
  --> K : ∀ (k : Fin 3), (∀ (t : ℝ), Integrable (fun x => (fderiv ℝ (fun x => ↑χ (t • x) * f x) x) (ee k) ^ 2) volume) ∧ Tendsto (fun t => ∫ (x : Space), (fderiv ℝ (fun x => ↑χ (t • x) * f x) x) (ee k) ^ 2 ∂volume) (𝓝[≠] 0) (𝓝 (∫ (x : Space), (fderiv ℝ f x) (ee k) ^ 2 ∂volume))
  have P := (lim_pot χ.continuous s o (.of (F.Wint N.m.integrable_sq))).2
  --> P : Tendsto (fun t => ∫ (x : Space), (kap 0 + kap 1 - UU x) * (↑χ (t • x) * f x) ^ 2) (𝓝[≠] 0) (𝓝 (∫ (x : Space), (kap 0 + kap 1 - UU x) * f x ^ 2))
  have Y {c l n} (h : c<2) (hl : l<17) (hn : n<nb c l) (m) : Tendsto (fun t : ℝ => yy (fun x => χ (t • x)*f x) c l m n) (𝓝[≠] 0) (𝓝 (yy f c l m n)) := by
    simpa only [yy, ip, o, one_mul, mul_left_comm (χ _)] using (lim_cut χ.continuous s (hi_ip (F.blp h hl hn m) N.m).i).2
  have Q : Tendsto (fun t : ℝ => ∑ c ∈ range 2, QF kn c fun x => χ (t • x)*f x) (𝓝[≠] 0) (𝓝 (∑ c ∈ range 2, QF kn c f)) :=
    tendsto_finset_sum _ fun c h => tendsto_finset_sum _ fun a ha => tendsto_finset_sum _ fun i hi => tendsto_finset_sum _ fun j hj => ((Y (mr h) (ix1 ha) (mr hi) _).mul_const _).mul (Y (mr h) (ix1 ha) (mr hj) _)
  rw [(F.hen N N).e]; simp only [← sq]
  --> ⊢ 0 ≤ ((0.99994 * ∑ x, 1 / 2 * ∫ (x_1 : Space), (fderiv ℝ f x_1) (ee x) ^ 2) + ∫ (x : Space), (kap 0 + kap 1 - UU x) * f x ^ 2) + ∑ c ∈ range 2, QF kn c f
  refine ge_of_tendsto ((((tendsto_finset_sum _ fun k _ => (K k).2.const_mul _).const_mul _).add P).add Q) (eventually_nhdsWithin_of_forall fun t (ht : t ≠ 0) => ?_)
  --> t : ℝ;  ht : t ≠ 0
  --> ⊢ 0 ≤ (0.99994 * ∑ c, 1 / 2 * ∫ (x : Space), (fderiv ℝ (fun x => ↑χ (t • x) * f x) x) (ee c) ^ 2 ∂volume + ∫ (x : Space), (kap 0 + kap 1 - UU x) * (↑χ (t • x) * f x) ^ 2) + ∑ c ∈ range 2, QF kn c fun x => ↑χ (t • x) * f x
  have T : Test fun x => χ (t • x)*f x := ⟨(χ.contDiff.comp (by fun_prop)).mul N.c, (s.comp_smul ht).mul_right⟩
  have a := F.base1 (c := 0) (by omega) T
  --> a : 0 ≤ ((2 * th 0 * kin fun x => ↑χ (t • x) * f x) + pot (fun x => kap 0 - Uc 0 (‖x - RC 0‖ ^ 2)) fun x => ↑χ (t • x) * f x) + QF kn 0 fun x => ↑χ (t • x) * f x
  have b := F.base1 (c := 1) (by omega) T
  --> b : 0 ≤ ((2 * th 1 * kin fun x => ↑χ (t • x) * f x) + pot (fun x => kap 1 - Uc 1 (‖x - RC 1‖ ^ 2)) fun x => ↑χ (t • x) * f x) + QF kn 1 fun x => ↑χ (t • x) * f x
  have p (c) := T.hpot (g := fun x => kap c-Uc c (‖x-RC c‖^2)) (by fun_prop)
  --> p : ∀ (c : ℕ), HI volume (fun x => (kap c - Uc c (‖x - RC c‖ ^ 2)) * (↑χ (t • x) * f x) ^ 2) (pot (fun x => kap c - Uc c (‖x - RC c‖ ^ 2)) fun x => ↑χ (t • x) * f x)
  beta_reduce
  rw [(((p 0).add (p 1)).c (fun x => by rw [F.UU_eq]; ring) rfl).e (f := fun x => (kap 0+kap 1-UU x)*(χ (t • x)*f x)^2),
    ← ((HI.sum univ fun k _ => (HI.of ((K k).1 t)).mul (1/2)).c (g := gr fun x => χ (t • x)*f x) (fun x => by unfold gr; scr) rfl).e, ← kin, sum_range_succ, sum_range_one]
  --> ⊢ 0 ≤ (0.99994 * kin fun x => ↑χ (t • x) * f x) + ((pot (fun x => kap 0 - Uc 0 (‖x - RC 0‖ ^ 2)) fun x => ↑χ (t • x) * f x) + pot (fun x => kap 1 - Uc 1 (‖x - RC 1‖ ^ 2)) fun x => ↑χ (t • x) * f x) + ((QF kn 0 fun x => ↑χ (t • x) * f x) + QF kn 1 fun x => ↑χ (t • x) * f x)
  simp only [th, if_true, one_ne_zero, if_false] at a b; /-> a : 0 ≤ ((2 * 0.35 * kin fun x => ↑χ (t • x) * f x) + …) + QF kn 0 fun x => ↑χ (t • x) * f x;  b : 0 ≤ ((2 * 0.14997 * kin fun x => ↑χ (t • x) * f x) + …) + QF kn 1 fun x => ↑χ (t • x) * f x -/ linarith
lemma flat (K) (f) : ∑ c ∈ range 2, QF K c f = ∑ m ∈ range 33, qf (sz ((m+1)/2)) (fun i j => if ic i=ic j ∧ il i=il j then K (ic i) (il i) (ir i) (ir j) else 0) fun i => ip (bs m i) f := by
  have A {m} (hm : m<33) (G : ℕ → ℕ → ℕ → ℝ) : ∑ i ∈ ZS m, G (ic i) (il i) (ir i) = ∑ c ∈ range 2, ∑ l ∈ (range 17).filter (m<2*·+1), ∑ n ∈ range (nb c l), G c l n := by
    simp only [sum_sigma']
    --> ⊢ ∑ i ∈ ZS m, G (ic i) (il i) (ir i) = ∑ x ∈ (range 2).sigma fun a => {x ∈ range 17 | m < 2 * x + 1}.sigma fun a_1 => range (nb a a_1), G x.fst x.snd.fst x.snd.snd
    have X := F.f_ix ((m+1)/2) (by omega)
    --> X : ∀ i < sz ((m + 1) / 2), ic i < 2 ∧ il i < 17 ∧ (m + 1) / 2 ≤ il i ∧ ir i < nb (ic i) (il i) ∧ pos (ic i) (il i) (ir i) = i
    refine sum_nbij' (fun i => ⟨ic i, il i, ir i⟩) (fun a => pos a.1 a.2.1 a.2.2) (fun i hi => ?_) (fun a ha => ?_) (fun i hi => (X i (mr hi)).2.2.2.2) (fun a ha => ?_) fun _ _ => rfl
    --> i : ℕ;  hi : i ∈ ZS m  ⊢ ⟨ic i, ⟨il i, ir i⟩⟩ ∈ …
    · have := X i (mr hi); simp only [mem_sigma, mem_filter, mem_range]; /-> this : ic i < 2 ∧ il i < 17 ∧ (m + 1) / 2 ≤ il i ∧ ir i < nb (ic i) (il i) ∧ pos (ic i) (il i) (ir i) = i  ⊢ ic i < 2 ∧ (il i < 17 ∧ m < 2 * il i + 1) ∧ ir i < nb (ic i) (il i) -/ omega
    --> a : (_ : ℕ) × (_ : ℕ) × ℕ
    --> ha : a ∈ (range 2).sigma fun a => {x ∈ range 17 | m < 2 * x + 1}.sigma fun a_1 => range (nb a a_1)
    --> ⊢ pos a.fst a.snd.fst a.snd.snd ∈ ZS m
    all_goals simp only [mem_sigma, mem_filter, mem_range] at ha; obtain ⟨p, q, r, s⟩ := F.f_pos _ ha.1 _ ha.2.1.1 ((m+1)/2) (by omega) _ ha.2.2
    --> ha : a.fst < 2 ∧ (a.snd.fst < 17 ∧ m < 2 * a.snd.fst + 1) ∧ a.snd.snd < nb a.fst a.snd.fst
    --> p : pos a.fst a.snd.fst a.snd.snd < sz ((m + 1) / 2);  q : ic (pos a.fst a.snd.fst a.snd.snd) = a.fst
    --> r : il (pos a.fst a.snd.fst a.snd.snd) = a.snd.fst
    --> s : ir (pos a.fst a.snd.fst a.snd.snd) = a.snd.snd
    · exact mem_range.2 p
    --> ha : a.fst < 2 ∧ (a.snd.fst < 17 ∧ m < 2 * a.snd.fst + 1) ∧ a.snd.snd < nb a.fst a.snd.fst
    --> p : pos a.fst a.snd.fst a.snd.snd < sz ((m + 1) / 2);  q : ic (pos a.fst a.snd.fst a.snd.snd) = a.fst
    --> r : il (pos a.fst a.snd.fst a.snd.snd) = a.snd.fst
    --> s : ir (pos a.fst a.snd.fst a.snd.snd) = a.snd.snd
    --> ⊢ ⟨ic (pos a.fst a.snd.fst a.snd.snd), ⟨il (pos a.fst a.snd.fst a.snd.snd), ir (pos a.fst a.snd.fst a.snd.snd)⟩⟩ = a
    · beta_reduce; rw [q, r, s]
  trans ∑ m ∈ range 33, ∑ c ∈ range 2, ∑ l ∈ (range 17).filter (m<2*·+1), qf (nb c l) (K c l) (yy f c l m)
  --> ⊢ ∑ c ∈ range 2, QF K c f = ∑ m ∈ range 33, ∑ c ∈ range 2, ∑ l ∈ range 17 with m < 2 * l + 1, qf (nb c l) (K c l) (yy f c l m)
  · rw [sum_comm]; sc c hc; rw [QF, ixs]; /-> c : ℕ;  hc : c ∈ range 2  ⊢ ∑ l ∈ range 17, ∑ m ∈ ms l, qf (nb c ⟨l, m⟩.fst) (K c ⟨l, m⟩.fst) (yy f c ⟨l, m⟩.fst ⟨l, m⟩.snd) = ∑ x ∈ range 33, ∑ l ∈ range 17 with x < 2 * l + 1, qf (nb c l) (K c l) (yy f c l x) -/ exact sum_comm' (by intro l m; simp only [mem_filter, mem_range]; /-> l m : ℕ  ⊢ l < 17 ∧ m < 2 * l + 1 ↔ (l < 17 ∧ m < 2 * l + 1) ∧ m < 33 -/ omega)
  --> ⊢ ∑ m ∈ range 33, ∑ c ∈ range 2, ∑ l ∈ range 17 with m < 2 * l + 1, qf (nb c l) (K c l) (yy f c l m) = …
  · sc m hm
    --> m : ℕ;  hm : m ∈ range 33
    --> ⊢ ∑ c ∈ range 2, ∑ l ∈ range 17 with m < 2 * l + 1, qf (nb c l) (K c l) (yy f c l m) = qf (sz ((m + 1) / 2)) (fun i j => if ic i = ic j ∧ il i = il j then K (ic i) (il i) (ir i) (ir j) else 0) fun i => ip (bs m i) f
    have B {i} (hi : i ∈ ZS m) : ip (bs m i) f = yy f (ic i) (il i) m (ir i) := by
      obtain ⟨a, b, c, d, _⟩ := F.f_ix _ (by have := mr hm; omega) i (mr hi)
      --> a : ic i < 2;  b : il i < 17;  c : (m + 1) / 2 ≤ il i;  d : ir i < nb (ic i) (il i)
      --> right✝ : pos (ic i) (il i) (ir i) = i
      rw [bs, ie, (F.f_be _ a _ b _ d).2.2.2.1]; /-> ⊢ ip (pg (YY (il i) m) (ce (cl (ic i) (il i) (ir i))) (RC (ic i))) f = yy f (ic i) (il i) m (ir i) -/ rfl
    let G (c l n d h k) := yy f c l m n*(if c=d ∧ l=h then K c l n k else 0)*yy f d h m k
    refine Eq.trans ?_ ((A (mr hm) fun c l n => ∑ j ∈ ZS m, G c l n (ic j) (il j) (ir j)).symm.trans ?_)
    --> ⊢ … = ∑ c ∈ range 2, ∑ l ∈ range 17 with m < 2 * l + 1, ∑ n ∈ range (nb c l), ∑ j ∈ ZS m, G c l n (ic j) (il j) (ir j)
    · sc c hc; sc l hl; sc n hn
      --> c : ℕ;  hc : c ∈ range 2;  l : ℕ;  hl : l ∈ {x ∈ range 17 | m < 2 * x + 1};  n : ℕ
      --> hn : n ∈ range (nb c l)
      --> ⊢ ∑ j ∈ range (nb c l), yy f c l m n * K c l n j * yy f c l m j = ∑ j ∈ ZS m, G c l n (ic j) (il j) (ir j)
      rw [A (mr hm), sum_eq_single_of_mem c hc fun d _ e => by simp [G, e.symm], sum_eq_single_of_mem l hl fun d _ e => by simp [G, e.symm]]; /-> ⊢ ∑ j ∈ range (nb c l), yy f c l m n * K c l n j * yy f c l m j = ∑ n_1 ∈ range (nb c l), G c l n c l n_1 -/ simp [G]
    --> ⊢ ∑ i ∈ ZS m, ∑ j ∈ ZS m, G (ic i) (il i) (ir i) (ic j) (il j) (ir j) = …
    · sc i hi; sc j hj; /-> i : ℕ;  hi : i ∈ range (sz ((m + 1) / 2));  j : ℕ;  hj : j ∈ range (sz ((m + 1) / 2))  ⊢ … = (fun i => ip (bs m i) f) i * … i j * (fun i => ip (bs m i) f) j -/ simp only [G, B hi, B hj]
lemma alg {m} (hm : m<17) (y : ℕ → ℝ) : ∃ c d : ℕ → ℝ, 0 ≤ qf (sz m) (fun i j => if ic i=ic j ∧ il i=il j then cn (ic i) (il i) (ir i) (ir j) else 0) y
    +∑ k ∈ range 8, 1*(∑ i ∈ range (sz m), po m k i*y i)^2+2*∑ i ∈ range (sz m), d i*y i-qf (sz m) kk (fun j => y j-∑ k ∈ range (sz m), mS0 m j k*c k)-bf (sz m) (mL0 m) c c
    -(bf (sz m) (mR0 m) c c+bf (sz m) (mS0 m) d d-2*bf (sz m) (mL0 m) d c)/delta := by
  have R (G : ℕ → ℕ → ℕ → ℝ) {i j} (hi : i ∈ range (sz m)) (hj : j ∈ range (sz m)) : (if j<sz (rowm (off m+i)) then G (rowm (off m+i)) (rowi (off m+i)) j else 0) = G m i j := by
    have := F.f_row m hm i (mr hi); /-> this : rowm (off m + i) = m ∧ rowi (off m + i) = i -/ rw [this.1, this.2, if_pos (mr hj)]
  refine ⟨tv (sz m) (mC m) y, tv (sz m) (mD m) y, (F.f_main m hm y).trans (le_of_eq ?_)⟩
  trans qf (sz m) (mF0 m) y
  --> ⊢ ∑ i ∈ range (sz m), ∑ j ∈ range (sz m), y i * (fun i j => mF m i j) i j * y j = qf (sz m) (mF0 m) y
  · sc i hi; sc j hj; beta_reduce; /-> i : ℕ;  hi : i ∈ range (sz m);  j : ℕ;  hj : j ∈ range (sz m)  ⊢ y i * mF m i j * y j = y i * mF0 m i j * y j -/ rw [mF, mF1, R _ hi hj]
  have E {j} (hj : j ∈ range (sz m)) : tv (sz m) (mE m) y j = y j-∑ k ∈ range (sz m), mS0 m j k*tv (sz m) (mC m) y k := by
    rw [tv, sum_congr rfl fun i hi => by rw [mE, mE1, R _ hi hj, mE0, sub_mul], sum_sub_distrib, tv_pr]; congr 1
    --> ⊢ ∑ x ∈ range (sz m), (if x = j then 1 else 0) * y x = y j
    · simp [mr hj]
    --> ⊢ ∑ k ∈ range (sz m), mS m j k * tv (sz m) (mC m) y k = ∑ k ∈ range (sz m), mS0 m j k * tv (sz m) (mC m) y k
    · sc k hk; /-> k : ℕ;  hk : k ∈ range (sz m)  ⊢ mS m j k * tv (sz m) (mC m) y k = mS0 m j k * tv (sz m) (mC m) y k -/ rw [mS, mS1, R _ hj hk]
  have a : qf (sz m) (mD m) y = ∑ i ∈ range (sz m), tv (sz m) (mD m) y i*y i := by simp only [qf, tv, sum_mul]; rw [sum_comm]; /-> ⊢ ∑ y_1 ∈ range (sz m), ∑ x ∈ range (sz m), y x * mD m x y_1 * y y_1 = ∑ i ∈ range (sz m), ∑ i_1 ∈ range (sz m), mD m i_1 i * y i_1 * y i -/ scr
  have b : ∑ k ∈ range (sz m), tv (sz m) (mE m) y k*tv (sz m) (pK m) y k = qf (sz m) kk (fun j => y j-∑ k ∈ range (sz m), mS0 m j k*tv (sz m) (mC m) y k) := by
    sc j hj; simp only [mul_assoc, ← mul_sum, E hj]; congr 1
    --> j : ℕ;  hj : j ∈ range (sz m)
    --> ⊢ tv (sz m) (pK m) y j = ∑ i ∈ range (sz m), kk j i * (y i - ∑ k ∈ range (sz m), mS0 m i k * tv (sz m) (mC m) y k)
    refine Eq.trans ?_ ((tv_pr (sz m) (kk j) (mE m) y).trans ?_)
    --> ⊢ tv (sz m) (pK m) y j = ∑ i ∈ range (sz m), (∑ k ∈ range (sz m), kk j k * mE m i k) * y i
    · sc i hi; rw [pK, pK1, R _ hi hj, pK0]; /-> i : ℕ;  hi : i ∈ range (sz m)  ⊢ (∑ k ∈ range (sz m), if ic j = ic k ∧ il j = il k then kn (ic j) (il j) (ir j) (ir k) * mE m i k else 0) * y i = … -/ simp only [kk, ite_mul, zero_mul]
    --> ⊢ ∑ k ∈ range (sz m), kk j k * tv (sz m) (mE m) y k = …
    · sc k hk; /-> k : ℕ;  hk : k ∈ range (sz m)  ⊢ kk j k * tv (sz m) (mE m) y k = kk j k * (y k - ∑ k_1 ∈ range (sz m), mS0 m k k_1 * tv (sz m) (mC m) y k_1) -/ rw [E hk]
  have c : ∑ k ∈ range (sz m), tv (sz m) (mC m) y k*tv (sz m) (pC m) y k = bf (sz m) (mL0 m) (tv (sz m) (mC m) y) (tv (sz m) (mC m) y)+bf (sz m) (mR0 m) (tv (sz m) (mC m) y) (tv (sz m) (mC m) y)/delta := by
    simp only [bf, sum_div, ← sum_add_distrib]; sc j hj
    --> j : ℕ;  hj : j ∈ range (sz m)
    --> ⊢ tv (sz m) (mC m) y j * tv (sz m) (pC m) y j = ∑ x ∈ range (sz m), (tv (sz m) (mC m) y j * mL0 m j x * tv (sz m) (mC m) y x + tv (sz m) (mC m) y j * mR0 m j x * tv (sz m) (mC m) y x / delta)
    rw [tv.eq_1 _ (pC m), sum_congr rfl fun i hi => by rw [pC, pC1, R _ hi hj, pC0], tv_pr, mul_sum]; sc k hk
    --> k : ℕ;  hk : k ∈ range (sz m)
    --> ⊢ tv (sz m) (mC m) y j * (mH m j k * tv (sz m) (mC m) y k) = tv (sz m) (mC m) y j * mL0 m j k * tv (sz m) (mC m) y k + tv (sz m) (mC m) y j * mR0 m j k * tv (sz m) (mC m) y k / delta
    simp only [mH, mH1, R _ hj hk, mH0, mL, mL1, mR, mR1, (F.f_row m hm j (mr hj)).1, (F.f_row m hm j (mr hj)).2, if_pos (mr hk)]; /-> ⊢ tv (sz m) (mC m) y j * ((mL0 m j k + mR0 m j k / delta) * tv (sz m) (mC m) y k) = … -/ ring
  have d : ∑ k ∈ range (sz m), tv (sz m) (mD m) y k*tv (sz m) (pD m) y k = (bf (sz m) (mS0 m) (tv (sz m) (mD m) y) (tv (sz m) (mD m) y)-2*bf (sz m) (mL0 m) (tv (sz m) (mD m) y) (tv (sz m) (mC m) y))/delta := by
    simp only [bf, mul_sum, ← sum_sub_distrib, sum_div]; sc j hj
    --> j : ℕ;  hj : j ∈ range (sz m)
    --> ⊢ tv (sz m) (mD m) y j * tv (sz m) (pD m) y j = ∑ i ∈ range (sz m), (tv (sz m) (mD m) y j * mS0 m j i * tv (sz m) (mD m) y i - 2 * (tv (sz m) (mD m) y j * mL0 m j i * tv (sz m) (mC m) y i)) / delta
    rw [tv.eq_1 _ (pD m), sum_congr rfl fun i hi => by rw [pD, pD1, R _ hi hj, pD0, div_mul_eq_mul_div, sub_mul, mul_assoc], ← sum_div, sum_sub_distrib, ← mul_sum, tv_pr, tv_pr]
    --> ⊢ tv (sz m) (mD m) y j * ((∑ k ∈ range (sz m), mS m j k * tv (sz m) (mD m) y k - 2 * ∑ k ∈ range (sz m), mL m j k * tv (sz m) (mC m) y k) / delta) = …
    simp only [mul_sum, ← sum_sub_distrib, sum_div]; sc k hk; rw [mS, mS1, mL, mL1, R _ hj hk, R _ hj hk]; /-> k : ℕ;  hk : k ∈ range (sz m)  ⊢ tv (sz m) (mD m) y j * ((mS0 m j k * tv (sz m) (mD m) y k - 2 * (mL0 m j k * tv (sz m) (mC m) y k)) / delta) = (tv (sz m) (mD m) y j * mS0 m j k * tv (sz m) (mD m) y k - 2 * (tv (sz m) (mD m) y j * mL0 m j k * tv (sz m) (mC m) y k)) / delta -/ ring
  unfold mF0; rw [qf_sub, qf_sub, qf_sub, qf_add, qf_add, qf_gram, qf_mul, qf_pr, qf_pr, qf_pr, a, b, c, d]; ring
lemma lehmann (T : Test f) : 0 ≤ (∫ x, en f f x)+delta*nn f+∑ c ∈ range 2, QF cn c f+∑ m ∈ range 33, ∑ k ∈ range 8, ip (chi m k) f*ip (chi m k) f := by
  have ch (m k) : ip (chi m k) f = ∑ i ∈ range (sz ((m+1)/2)), po ((m+1)/2) k i*ip (bs m i) f :=
    ((HI.sum _ fun i _ => (T.hip (g := bs m i) (pg_cd _ _ _).continuous).mul _).c (fun x => by simp [chi, sum_mul, mul_assoc]) rfl).e
  simp only [ch, ← sq]
  --> ⊢ 0 ≤ … + ∑ x ∈ range 33, ∑ x_1 ∈ range 8, (∑ i ∈ range (sz ((x + 1) / 2)), po ((x + 1) / 2) x_1 i * ip (bs x i) f) ^ 2
  choose! c d H using fun m (hm : m ∈ range 33) => F.alg (m := (m+1)/2) (by grind) fun i => ip (bs m i) f
  --> c d : ℕ → ℕ → ℝ
  have H := sum_nonneg H
  have N := T.nice
  --> N : Nice f
  let S : Finset Ix := (range 33).sigma ZS
  have s1 {a} (h : a ∈ S) := mr (mem_sigma.1 h).1
  --> s1 : ∀ {a : Ix}, a ∈ S → a.fst < 33
  have s2 {a} (h : a ∈ S) := mr (mem_sigma.1 h).2
  --> s2 : ∀ {a : Ix}, a ∈ S → a.snd < sz ((a.fst + 1) / 2)
  have nb {a} (h : a ∈ S) : Nice (bs a.1 a.2) := pg_nice _ (F.cep (s1 h) (s2 h)) _
  have M {a b} (h : a ∈ S) (k : b ∈ S) := F.mats (s1 h) (s1 k) (s2 h) (s2 k)
  --> M : ∀ {a b : Ix}, a ∈ S → b ∈ S → HI volume (fun x => bs a.fst a.snd x * bs b.fst b.snd x) ((if a.fst = b.fst then 1 else 0) * mS0 ((a.fst + 1) / 2) a.snd b.snd) ∧ HI volume (fun x => bs a.fst a.snd x * Lb b.fst b.snd x) ((if a.fst = b.fst then 1 else 0) * mL0 ((a.fst + 1) / 2) a.snd b.snd) ∧ HI volume (fun x => Lb a.fst a.snd x * Lb b.fst b.snd x) ((if a.fst = b.fst then 1 else 0) * mR0 ((a.fst + 1) / 2) a.snd b.snd)
  let cb (c : ℕ → ℕ → ℝ) (B : ℕ → ℕ → F1) (x) := ∑ a ∈ S, c a.1 a.2*B a.1 a.2 x
  have B1 (c : ℕ → ℕ → ℝ) {B : ℕ → ℕ → F1} {g : F1} {v : ℕ → ℝ} {m} (hm : m<33) (h : ∀ b ∈ S, HI volume (fun x => g x*B b.1 b.2 x) ((if m=b.1 then 1 else 0)*v b.2)) :
      HI volume (fun x => g x*cb c B x) (∑ j ∈ ZS m, v j*c m j) :=
    (HI.sum S fun b hb => (h b hb).mul (c b.1 b.2)).c (fun x => by simp only [cb, mul_sum]; scr) (by rw [sum_sigma]; /-> B : ℕ → ℕ → F1;  g : F1;  v : ℕ → ℝ;  m : ℕ;  hm : m < 33;  h : ∀ b ∈ S, HI volume (fun x => g x * B b.fst b.snd x) ((if m = b.fst then 1 else 0) * v b.snd)  ⊢ ∑ j ∈ ZS m, v j * c m j = ∑ a ∈ range 33, ∑ s ∈ ZS a, c ⟨a, s⟩.fst ⟨a, s⟩.snd * ((if m = ⟨a, s⟩.fst then 1 else 0) * v ⟨a, s⟩.snd) -/ simp [hm, mul_comm])
  have B2 (c d : ℕ → ℕ → ℝ) {A B : ℕ → ℕ → F1} (v : ℕ → ℕ → ℕ → ℝ) (h : ∀ a ∈ S, ∀ b ∈ S, HI volume (fun x => A a.1 a.2 x*B b.1 b.2 x) ((if a.1=b.1 then 1 else 0)*v ((a.1+1)/2) a.2 b.2)) :
      HI volume (fun x => cb c A x*cb d B x) (∑ m ∈ range 33, bf (sz ((m+1)/2)) (v ((m+1)/2)) (c m) (d m)) :=
    (HI.sum S fun a ha => (B1 d (s1 ha) (h a ha)).mul (c a.1 a.2)).c (fun x => by simp only [← mul_assoc, ← sum_mul]; rfl) (by rw [sum_sigma]; simp only [bf, mul_sum]; /-> A B : ℕ → ℕ → F1;  v : ℕ → ℕ → ℕ → ℝ;  h : ∀ a ∈ S, ∀ b ∈ S, HI volume (fun x => A a.fst a.snd x * B b.fst b.snd x) ((if a.fst = b.fst then 1 else 0) * v ((a.fst + 1) / 2) a.snd b.snd)  ⊢ ∑ m ∈ range 33, ∑ i ∈ range (sz ((m + 1) / 2)), ∑ j ∈ range (sz ((m + 1) / 2)), c m i * v ((m + 1) / 2) i j * d m j = ∑ x ∈ range 33, ∑ x_1 ∈ ZS x, ∑ i ∈ ZS x, c x x_1 * (v ((x + 1) / 2) x_1 i * d x i) -/ scr)
  have D (x k) : fderiv ℝ (cb c bs) x (ee k) = ∑ a ∈ S, c a.1 a.2*fderiv ℝ (bs a.1 a.2) x (ee k) := by
    rw [(HasFDerivAt.fun_sum fun a h => ((nb h).D x).hasFDerivAt.const_mul (c a.1 a.2)).fderiv]; /-> ⊢ (∑ i ∈ S, c i.fst i.snd • fderiv ℝ (bs i.fst i.snd) x) (ee k) = … -/ simp
  have U : Nice (cb c bs) := ⟨ContDiff.sum fun a h => contDiff_const.mul (nb h).c, memLp_finset_sum _ fun a h => (nb h).m.const_mul _,
    fun k => by simp only [D]; /-> k : Fin 3  ⊢ MemLp (fun x => ∑ a ∈ S, c a.fst a.snd * (fderiv ℝ (bs a.fst a.snd) x) (ee k)) 2 volume -/ exact memLp_finset_sum _ fun a h => ((nb h).d k).const_mul _⟩
  have L {g} (G : Nice g) : ∃ v, HI volume (en (cb c bs) g) v ∧ HI volume (fun x => g x*cb c Lb x) v := by
    have P {a} (h : a ∈ S) := pg_lap (l := il a.2) (p := YY (il a.2) a.1) (by
      --> a : Ix;  h : a ∈ S  ⊢ Harm (il a.snd) (YY (il a.snd) a.fst)
      have := F.f_ix _ (by have := s1 h; omega) _ (s2 h); exact F.H.h _ this.2.1 _ (mem_range.2 (by omega))) (F.cep (s1 h) (s2 h)) (RC (cc (ie a.2)))
    have W {a} (h : a ∈ S) := HI.of (F.Wint (hi_ip (nb h).m G.m).i)
    --> W : ∀ {a : Ix}, a ∈ S → HI volume (fun x => (kap 0 + kap 1 - UU x) * (bs a.fst a.snd x * g x)) (∫ (x : Space), (kap 0 + kap 1 - UU x) * (bs a.fst a.snd x * g x))
    refine ⟨_, (HI.sum S fun a h => ((((P h).2 g G).mul 0.99994).add (W h)).mul (c a.1 a.2)).c (fun x => ?_) rfl,
      (HI.sum S fun a h => (((hi_ip (P h).1 G.m).mul 0.99994).add (W h)).mul (c a.1 a.2)).c (fun x => ?_) rfl⟩
    --> x : Space
    --> ⊢ en (cb c bs) g x = ∑ i ∈ S, c i.fst i.snd * (0.99994 * ∑ k, 1 / 2 * ((fderiv ℝ (pg (YY (il i.snd) i.fst) (ce (ie i.snd)) (RC (cc (ie i.snd)))) x) (ee k) * (fderiv ℝ g x) (ee k)) + (kap 0 + kap 1 - UU x) * (bs i.fst i.snd x * g x))
    · simp only [en, D, Fin.sum_univ_three]; simp only [cb, sum_mul, mul_sum, ← sum_add_distrib, bs]; scr
    --> x : Space
    --> ⊢ g x * cb c Lb x = ∑ i ∈ S, c i.fst i.snd * (0.99994 * ((ce (ie i.snd) * (2 * ↑(il i.snd) + 3) - 2 * ce (ie i.snd) ^ 2 * ‖x - RC (cc (ie i.snd))‖ ^ 2) * pg (YY (il i.snd) i.fst) (ce (ie i.snd)) (RC (cc (ie i.snd))) x * g x) + (kap 0 + kap 1 - UU x) * (bs i.fst i.snd x * g x))
    · simp only [cb, mul_sum, Lb, al, bl, bs]; scr
  obtain ⟨v, v1, v2⟩ := L N
  --> v : ℝ;  v1 : HI volume (en (cb c bs) f) v;  v2 : HI volume (fun x => f x * cb c Lb x) v
  obtain ⟨w, w1, w2⟩ := L U
  --> w : ℝ;  w1 : HI volume (en (cb c bs) (cb c bs)) w;  w2 : HI volume (fun x => cb c bs x * cb c Lb x) w
  have D2 (x k) : fderiv ℝ (f-cb c bs) x (ee k) = fderiv ℝ f x (ee k)-fderiv ℝ (cb c bs) x (ee k) := by rw [fderiv_sub (N.D x) (U.D x)]; /-> ⊢ (fderiv ℝ f x - fderiv ℝ (cb c bs) x) (ee k) = (fderiv ℝ f x) (ee k) - (fderiv ℝ (cb c bs) x) (ee k) -/ rfl
  have A := F.base2 (f := f-cb c bs) ⟨N.c.sub U.c, N.m.sub U.m, fun k => by simp only [D2]; /-> k : Fin 3  ⊢ MemLp (fun x => (fderiv ℝ f x) (ee k) - (fderiv ℝ (cb c bs) x) (ee k)) 2 volume -/ exact (N.d k).sub (U.d k)⟩
  --> A : 0 ≤ (∫ (x : Space), en (f - cb c bs) (f - cb c bs) x) + ∑ c_1 ∈ range 2, QF kn c_1 (f - cb c bs)
  rw [((((HI.of (F.hen N N).i).sub (v1.mul 2)).add w1).c (g := en (f-cb c bs) (f-cb c bs)) (fun x => by simp only [en, D2, Fin.sum_univ_three, Pi.sub_apply]; ring) rfl).e] at A
  --> A : 0 ≤ (∫ (x : Space), en f f x) - 2 * v + w + ∑ c_1 ∈ range 2, QF kn c_1 (f - cb c bs)
  have K : ∑ e ∈ range 2, QF kn e (f-cb c bs) = ∑ m ∈ range 33, qf (sz ((m+1)/2)) kk fun j => ip (bs m j) f-∑ k ∈ range (sz ((m+1)/2)), mS0 ((m+1)/2) j k*c m k := by
    rw [F.flat]; sc m hm
    --> m : ℕ;  hm : m ∈ range 33
    --> ⊢ (qf (sz ((m + 1) / 2)) (fun i j => if ic i = ic j ∧ il i = il j then kn (ic i) (il i) (ir i) (ir j) else 0) fun i => ip (bs m i) (f - cb c bs)) = …
    have e {j} (hj : j ∈ ZS m) : ip (bs m j) (f-cb c bs) = ip (bs m j) f-∑ k ∈ range (sz ((m+1)/2)), mS0 ((m+1)/2) j k*c m k :=
      have h : ⟨m, j⟩ ∈ S := mem_sigma.2 ⟨hm, hj⟩
      (((hi_ip (nb h).m N.m).sub (B1 c (mr hm) fun b k => (M h k).1)).c (fun x => mul_sub _ _ _) rfl).e
    sc i hi; sc j hj; /-> i : ℕ;  hi : i ∈ range (sz ((m + 1) / 2));  j : ℕ;  hj : j ∈ range (sz ((m + 1) / 2))  ⊢ (fun i => ip (bs m i) (f - cb c bs)) i * … i j * (fun i => ip (bs m i) (f - cb c bs)) j = (fun j => …) i * kk i j * (fun j => ip (bs m j) f - ∑ k ∈ range (sz ((m + 1) / 2)), mS0 ((m + 1) / 2) j k * c m k) j -/ simp only [e hi, e hj, kk]
  have p := F.f_fin.1
  --> p : 0 < delta
  have Y : HI volume (fun x => cb d bs x*f x) (∑ m ∈ range 33, ∑ i ∈ range (sz ((m+1)/2)), d m i*ip (bs m i) f) :=
    (HI.sum S fun a h => (hi_ip (nb h).m N.m).mul (d a.1 a.2)).c (fun x => by simp only [cb, sum_mul, mul_assoc]) (by rw [sum_sigma])
  have Z := (((T.hnn.mul delta).add ((v2.sub Y).mul 2)).add ((((B2 c c mR0 fun a h b k => (M h k).2.2).add (B2 d d mS0 fun a h b k => (M h k).1)).sub ((B2 d c mL0 fun a h b k => (M h k).2.1).mul 2)).mul delta⁻¹)).nn fun x =>
    le_trans (by positivity : 0 ≤ (delta*f x+cb c Lb x-cb d bs x)^2/delta) (le_of_eq (by field_simp; /-> x : Space  ⊢ (delta * f x + cb c Lb x - cb d bs x) ^ 2 = delta * f x * (delta * f x + 2 * (cb c Lb x - cb d bs x)) + (cb c Lb x ^ 2 + cb d bs x ^ 2 - cb c Lb x * cb d bs x * 2) -/ ring))
  --> Z : 0 ≤ delta * nn f + 2 * (v - ∑ m ∈ range 33, ∑ i ∈ range (sz ((m + 1) / 2)), d m i * ip (bs m i) f) + delta⁻¹ * (∑ m ∈ range 33, bf (sz ((m + 1) / 2)) (mR0 ((m + 1) / 2)) (c m) (c m) + ∑ m ∈ range 33, bf (sz ((m + 1) / 2)) (mS0 ((m + 1) / 2)) (d m) (d m) - 2 * ∑ m ∈ range 33, bf (sz ((m + 1) / 2)) (mL0 ((m + 1) / 2)) (d m) (c m))
  have W := w2.e.symm.trans (B2 c c mL0 fun a h b k => (M h k).2.1).e
  --> W : w = ∑ m ∈ range 33, bf (sz ((m + 1) / 2)) (mL0 ((m + 1) / 2)) (c m) (c m)
  simp only [sum_sub_distrib, sum_add_distrib, ← sum_div, ← mul_sum, one_mul] at H
  rw [inv_mul_eq_div] at Z; rw [F.flat]; /-> Z : 0 ≤ … + … / delta  ⊢ 0 ≤ (… + ∑ m ∈ range 33, qf (sz ((m + 1) / 2)) (fun i j => if ic i = ic j ∧ il i = il j then cn (ic i) (il i) (ir i) (ir j) else 0) fun i => ip (bs m i) f) + … -/ linarith
lemma chi_mem {m} (hm : m<33) (k) : chi m k ∈ N1 := sum_mem fun i hi => N1.smul_mem _ (by
  --> ⊢ bs m i ∈ N1
  obtain ⟨a, b, c, d, _⟩ := F.f_ix _ (by omega) i (mr hi)
  --> a : ic i < 2;  b : il i < 17;  c : (m + 1) / 2 ≤ il i;  d : ir i < nb (ic i) (il i)
  --> right✝ : pos (ic i) (il i) (ir i) = i
  exact (Mj.gauss (F.f_be _ a _ b _ d).1 le_rfl).dom (b := 1/100) (by norm_num) (cc (ie i)) (il i) m)
open RealInnerProductSpace in
lemma chi_le (ψ : HH) (p : Pauli 9 ψ.1) (n : ⟪ψ, ψ⟫ = 1) {m} (hm : m<33) (k) : ψ.ga (chi m k) (chi m k) ≤ 2*pn ((m+1)/2) k := by
  have I : HI volume (fun x => chi m k x*chi m k x) (pn ((m+1)/2) k) := by
    refine (HI.sum (ZS m) fun i hi => HI.sum (ZS m) fun j hj => (F.mats hm hm (mr hi) (mr hj)).1.mul (po ((m+1)/2) k i*po ((m+1)/2) k j)).c (fun x => ?_) ?_
    --> x : Space
    --> ⊢ chi m k x * chi m k x = ∑ i ∈ ZS m, ∑ i_1 ∈ ZS m, po ((m + 1) / 2) k i * po ((m + 1) / 2) k i_1 * (bs m i x * bs m i_1 x)
    · simp only [chi, Finset.sum_apply, Pi.smul_apply, smul_eq_mul, sum_mul_sum]; /-> ⊢ ∑ i ∈ range (sz ((m + 1) / 2)), ∑ j ∈ range (sz ((m + 1) / 2)), po ((m + 1) / 2) k i * bs m i x * (po ((m + 1) / 2) k j * bs m j x) = … -/ scr
    --> ⊢ pn ((m + 1) / 2) k = ∑ i ∈ ZS m, ∑ i_1 ∈ ZS m, po ((m + 1) / 2) k i * po ((m + 1) / 2) k i_1 * ((if m = m then 1 else 0) * mS0 ((m + 1) / 2) i i_1)
    · sc i hi; sc j hj
      --> i : ℕ;  hi : i ∈ ZS m;  j : ℕ;  hj : j ∈ ZS m
      --> ⊢ po ((m + 1) / 2) k i * po ((m + 1) / 2) k j * mS ((m + 1) / 2) i j = po ((m + 1) / 2) k i * po ((m + 1) / 2) k j * ((if m = m then 1 else 0) * mS0 ((m + 1) / 2) i j)
      have := F.f_row _ (by omega) i (mr hi)
      --> this : rowm (off ((m + 1) / 2) + i) = (m + 1) / 2 ∧ rowi (off ((m + 1) / 2) + i) = i
      simp only [mS, mS1, this.1, this.2, if_pos (mr hj), if_true, one_mul]
  have P := I.nn fun _ => mul_self_nonneg _
  --> P : 0 ≤ pn ((m + 1) / 2) k
  have A := ψ.pauli p (chi m k) (chi m k)
  --> A : ‖(ψ.E (chi m k)) (chi m k)‖ ^ 2 ≤ 2 * ((IP (chi m k)) (chi m k) * (ψ.ga (chi m k)) (chi m k))
  rw [IP_eq, pre (F.chi_mem hm k), ip, I.e] at A
  --> A : ‖(ψ.E (chi m k)) (chi m k)‖ ^ 2 ≤ 2 * (pn ((m + 1) / 2) k * (ψ.ga (chi m k)) (chi m k))
  have B (g) : ⟪ψ, ψ.E g g⟫ = ψ.ga g g := by rw [HH.E_eq, inner_sum, HH.ga_eq]; sc i hi; /-> i : Fin 18;  hi : i ∈ univ  ⊢ ⟪ψ, ψ.Ei i g g⟫ = ((ψ.gi i) g) g -/ exact Eo_in i (prm _) (prm _) ψ.2 ψ.2
  have C := real_inner_mul_inner_self_le ψ (ψ.E (chi m k) (chi m k))
  --> C : ⟪ψ, (ψ.E (chi m k)) (chi m k)⟫ * ⟪ψ, (ψ.E (chi m k)) (chi m k)⟫ ≤ ⟪ψ, ψ⟫ * ⟪(ψ.E (chi m k)) (chi m k), (ψ.E (chi m k)) (chi m k)⟫
  rw [B, n, real_inner_self_eq_norm_sq] at C
  --> C : (ψ.ga (chi m k)) (chi m k) * (ψ.ga (chi m k)) (chi m k) ≤ 1 * ‖(ψ.E (chi m k)) (chi m k)‖ ^ 2
  by_contra! h; /-> h : 2 * pn ((m + 1) / 2) k < (ψ.ga (chi m k)) (chi m k)  ⊢ False -/ nlinarith only [A, C, P, h]
lemma Zr_mem (h : c<2) {l n} (hl : l<17) (hn : n<nb c l) (m) : Rf c l m (Zr c l n) ∈ N1 := by
  have := (F.mje h hl hn).dom (b := 1/100) (by norm_num) c l m
  --> this : (Rf c l m) (Zr c l n + (RF c l) fun m => -zd c l n m) ∈ Dom (gs (1 / 100) 0)
  rw [map_add] at this; /-> this : (Rf c l m) (Zr c l n) + (Rf c l m) ((RF c l) fun m => -zd c l n m) ∈ Dom (gs (1 / 100) 0) -/ exact (N1.add_mem_iff_left (F.Ph_mem (a := ⟨l, m⟩) h hl _)).1 this
lemma refit (h : c<2) (T : Test f) : QF cn c f ≤ dp*nn f+(∑ a ∈ ix 17, ∑ n ∈ range (nb c a.1), ip (Rf c a.1 a.2 (Zr c a.1 n)) f*yy f c a.1 a.2 n
    -∑ s ∈ range (ns c), vn c s*∑ a ∈ ix 17, ip (Ph c a (sa c s a.1)) f*ip (Ph c a (sa c s a.1)) f) := by
  let y (a : Ix) := yy f c a.1 a.2
  have P (a : Ix) (x) : HI volume (fun z => Ph c a x z*f z) (∑ n ∈ range (nb c a.1), x n*y a n) :=
    (HI.sum _ fun n _ => (T.hip (Rf_c c a.1 a.2 (ge_c _))).mul _).c (fun z => by simp [Ph, RF_eq, sum_mul, mul_assoc]) rfl
  let E (a : Ix) := ∑ n ∈ range (nb c a.1), y a n • (Zr c a.1 n+RF c a.1 fun m => -zd c a.1 n m)
  have M {a} (ha : a ∈ ix 17) : Mj 17 0.02 200000000000000 (E a) (fun q => ∑ n ∈ range (nb c a.1), y a n*er 0 c a.1 n q) (fun q => ∑ n ∈ range (nb c a.1), |y a n| *er 1 c a.1 n q) :=
    .sum fun n hn => .smul _ (F.mje h (ix1 ha) (mr hn))
  have m {a} (ha : a ∈ ix 17) : Rf c a.1 a.2 (E a) ∈ N1 := (M ha).dom (by norm_num) _ _ _
  have A : HI volume (fun x => (∑ a ∈ ix 17, Rf c a.1 a.2 (E a) x)^2) (∑ a ∈ ix 17, 4*π*∫ r, r^(2*a.1+2)*(E a (r^2)*E a (r^2)) ∂rm) := by
    refine (HI.sum _ fun a ha => HI.sum _ fun b hb => F.orth (ix1 ha) (ix2 ha) (ix1 hb) (ix2 hb) (hi_ip (N1_lp (m ha)) (N1_lp (m hb))).i).c (fun x => by rw [sq, sum_mul_sum]) ?_
    --> ⊢ ∑ a ∈ ix 17, … = ∑ i ∈ ix 17, ∑ i_1 ∈ ix 17, if i.fst = i_1.fst ∧ i.snd = i_1.snd then 4 * π * ∫ (r : ℝ), r ^ (2 * i.fst + 2) * (E i (r ^ 2) * E i_1 (r ^ 2)) ∂rm else 0
    sc a ha; rw [sum_eq_single_of_mem a ha fun b _ e => if_neg fun k => e (Sigma.ext k.1.symm (heq_of_eq k.2.symm))]; /-> a : (_ : ℕ) × ℕ;  ha : a ∈ ix 17  ⊢ … = if a.fst = a.fst ∧ a.snd = a.snd then 4 * π * ∫ (r : ℝ), r ^ (2 * a.fst + 2) * (E a (r ^ 2) * E a (r ^ 2)) ∂rm else 0 -/ simp
  have B (a) (ha : a ∈ ix 17) : HI volume (fun x => Rf c a.1 a.2 (E a) x*f x) (∑ n ∈ range (nb c a.1), ip (Rf c a.1 a.2 (Zr c a.1 n)) f*y a n-qf (nb c a.1) (zd c a.1) (y a)) := by
    refine (HI.sum _ fun n hn => ((hi_ip (N1_lp (F.Zr_mem h (ix1 ha) (mr hn) a.2)) T.nice.m).add (P a fun m => -zd c a.1 n m)).mul (y a n)).c (fun x => ?_) ?_
    --> x : Space
    --> ⊢ (Rf c a.fst a.snd) (E a) x * f x = ∑ i ∈ range (nb c a.fst), y a i * ((Rf c a.fst a.snd) (Zr c a.fst i) x * f x + Ph c a (fun m => -zd c a.fst i m) x * f x)
    · simp only [E, Ph, map_sum, map_smul, map_add, Finset.sum_apply, Pi.smul_apply, Pi.add_apply, smul_eq_mul, sum_mul]; /-> ⊢ ∑ i ∈ range (nb c a.fst), y a i * ((Rf c a.fst a.snd) (Zr c a.fst i) x + (Rf c a.fst a.snd) ((RF c a.fst) fun m => -zd c a.fst i m) x) * f x = ∑ x_1 ∈ range (nb c a.fst), y a x_1 * ((Rf c a.fst a.snd) (Zr c a.fst x_1) x * f x + (Rf c a.fst a.snd) ((RF c a.fst) fun m => -zd c a.fst x_1 m) x * f x) -/ scr
    --> ⊢ … - qf (nb c a.fst) (zd c a.fst) (y a) = ∑ i ∈ range (nb c a.fst), y a i * (ip ((Rf c a.fst a.snd) (Zr c a.fst i)) f + ∑ n ∈ range (nb c a.fst), -zd c a.fst i n * y a n)
    · rw [qf, ← sum_sub_distrib]; sc n hn; simp only [mul_assoc, ← mul_sum, neg_mul, sum_neg_distrib]; /-> n : ℕ;  hn : n ∈ range (nb c a.fst)  ⊢ … - y a n * ∑ i ∈ range (nb c a.fst), zd c a.fst n i * y a i = y a n * (ip ((Rf c a.fst a.snd) (Zr c a.fst n)) f + -∑ x ∈ range (nb c a.fst), zd c a.fst n x * y a x) -/ ring
  have p := F.f_fin.2.1
  --> p : 0 < dp
  have Z := ((T.hnn.mul dp).add ((HI.sum _ B).add (A.mul (1/(4*dp))))).nn fun x =>
    le_trans (by positivity : 0 ≤ (2*dp*f x+∑ a ∈ ix 17, Rf c a.1 a.2 (E a) x)^2/(4*dp)) (le_of_eq (by rw [← sum_mul]; field_simp; /-> x : Space  ⊢ (2 * dp * f x + ∑ a ∈ ix 17, (Rf c a.fst a.snd) (E a) x) ^ 2 = dp ^ 2 * f x ^ 2 * 4 + (∑ a ∈ ix 17, (Rf c a.fst a.snd) (E a) x) * (dp * f x * 4 + ∑ a ∈ ix 17, (Rf c a.fst a.snd) (E a) x) -/ ring))
  --> Z : 0 ≤ dp * nn f + (∑ i ∈ ix 17, (∑ n ∈ range (nb c i.fst), ip ((Rf c i.fst i.snd) (Zr c i.fst n)) f * y i n - qf (nb c i.fst) (zd c i.fst) (y i)) + 1 / (4 * dp) * ∑ a ∈ ix 17, 4 * π * ∫ (r : ℝ), r ^ (2 * a.fst + 2) * (E a (r ^ 2) * E a (r ^ 2)) ∂rm)
  have C (a) (ha : a ∈ ix 17) : 1/(4*dp)*(4*π*∫ r, r^(2*a.1+2)*(E a (r^2)*E a (r^2)) ∂rm) ≤ π/dp*qf (nb c a.1) (eg c a.1) (y a) := by
    rw [← mul_assoc, show 1/(4*dp)*(4*π) = π/dp by field_simp]; refine mul_le_mul_of_nonneg_left ?_ (by positivity)
    --> ⊢ ∫ (r : ℝ), r ^ (2 * a.fst + 2) * (E a (r ^ 2) * E a (r ^ 2)) ∂rm ≤ qf (nb c a.fst) (eg c a.fst) (y a)
    obtain ⟨v, i, e⟩ := F.quadr (((M ha).mul (M ha)).mono le_rfl (by norm_num) (by norm_num)) (ix1 ha)
    --> v : ℝ;  i : HI rm (fun r => r ^ (2 * a.fst + 2) * (E a (r ^ 2) * E a (r ^ 2))) v
    --> e : |v - ∑ q ∈ range 1816, qp a.fst q * ((∑ n ∈ range (nb c a.fst), y a n * er 0 c a.fst n q) * ∑ n ∈ range (nb c a.fst), y a n * er 0 c a.fst n q)| ≤ tol * ∑ q ∈ range 1816, qp a.fst q * ((∑ n ∈ range (nb c a.fst), |y a n| * er 1 c a.fst n q) * ∑ n ∈ range (nb c a.fst), |y a n| * er 1 c a.fst n q)
    rw [i.e]; unfold eg; rw [qf_add, qf_gram, qf_diag]
    --> ⊢ v ≤ ∑ k ∈ range 1816, qp a.fst k * (∑ i ∈ range (nb c a.fst), er 0 c a.fst i k * y a i) ^ 2 + ∑ i ∈ range (nb c a.fst), (tol * ↑(nb c a.fst) * ∑ q ∈ range 1816, qp a.fst q * er 1 c a.fst i q ^ 2) * y a i ^ 2
    refine (sub_le_iff_le_add'.1 (le_of_abs_le e)).trans (add_le_add (by simp only [sq, mul_comm (y a _), le_rfl]) ?_)
    --> ⊢ tol * ∑ q ∈ range 1816, qp a.fst q * ((∑ n ∈ range (nb c a.fst), |y a n| * er 1 c a.fst n q) * ∑ n ∈ range (nb c a.fst), |y a n| * er 1 c a.fst n q) ≤ …
    trans tol*∑ q ∈ range 1816, qp a.1 q*((range (nb c a.1)).card*∑ n ∈ range (nb c a.1), (|y a n| *er 1 c a.1 n q)^2)
    --> ⊢ … ≤ tol * ∑ q ∈ range 1816, qp a.fst q * (↑(#(range (nb c a.fst))) * ∑ n ∈ range (nb c a.fst), (|y a n| * er 1 c a.fst n q) ^ 2)
    · exact mul_le_mul_of_nonneg_left (sum_le_sum fun q _ => mul_le_mul_of_nonneg_left (by rw [← sq]; exact sq_sum_le_card_mul_sum_sq) (qp_pos _ _).le) tol_pos.le
    --> ⊢ tol * ∑ q ∈ range 1816, qp a.fst q * (↑(#(range (nb c a.fst))) * ∑ n ∈ range (nb c a.fst), (|y a n| * er 1 c a.fst n q) ^ 2) ≤ …
    · apply le_of_eq; simp only [card_range, mul_pow, sq_abs, mul_sum, sum_mul]; rw [sum_comm]; /-> ⊢ ∑ y_1 ∈ range (nb c a.fst), ∑ x ∈ range 1816, tol * (qp a.fst x * (↑(nb c a.fst) * (y a y_1 ^ 2 * er 1 c a.fst y_1 x ^ 2))) = ∑ x ∈ range (nb c a.fst), ∑ i ∈ range 1816, tol * ↑(nb c a.fst) * (qp a.fst i * er 1 c a.fst x i ^ 2) * y a x ^ 2 -/ scr
  have C := sum_le_sum C
  --> C : ∑ i ∈ ix 17, 1 / (4 * dp) * (4 * π * ∫ (r : ℝ), r ^ (2 * i.fst + 2) * (E i (r ^ 2) * E i (r ^ 2)) ∂rm) ≤ ∑ i ∈ ix 17, π / dp * qf (nb c i.fst) (eg c i.fst) (y i)
  have P' (a x) : ip (Ph c a x) f = _ := (P a x).e
  --> P' : ∀ (a : Ix) (x : ℕ → ℝ), ip (Ph c a x) f = ∑ n ∈ range (nb c a.fst), x n * y a n
  rw [mul_sum, sum_sub_distrib] at Z
  --> Z : 0 ≤ dp * nn f + (∑ x ∈ ix 17, ∑ n ∈ range (nb c x.fst), ip ((Rf c x.fst x.snd) (Zr c x.fst n)) f * y x n - ∑ x ∈ ix 17, qf (nb c x.fst) (zd c x.fst) (y x) + ∑ i ∈ ix 17, 1 / (4 * dp) * (4 * π * ∫ (r : ℝ), r ^ (2 * i.fst + 2) * (E i (r ^ 2) * E i (r ^ 2)) ∂rm))
  unfold QF cn; simp only [qf_sub, qf_mul, qf_gram, sum_sub_distrib, P', ← sq]
  --> ⊢ ∑ x ∈ ix 17, qf (nb c x.fst) (zd c x.fst) (yy f c x.fst x.snd) - ∑ x ∈ ix 17, π / dp * qf (nb c x.fst) (eg c x.fst) (yy f c x.fst x.snd) - ∑ x ∈ ix 17, ∑ k ∈ range (ns c), vn c k * (∑ i ∈ range (nb c x.fst), sa c k x.fst i * yy f c x.fst x.snd i) ^ 2 ≤ dp * nn f + (… - ∑ x ∈ range (ns c), vn c x * ∑ x_1 ∈ ix 17, (∑ n ∈ range (nb c x_1.fst), sa c x x_1.fst n * y x_1 n) ^ 2)
  rw [sum_comm (t := range (ns c))]; simp only [← mul_sum, y] at Z C ⊢; linarith
end Facts
end
end
section
open MeasureTheory Finset Real
noncomputable section
open Numerics hiding df gf pc gv tl
lemma pot_eq (x : Cf) : states.potential x = 60/3.857+1/2*∑ i, ∑ j, 1/‖x i-x j‖-∑ c ∈ range 2, zz c*∑ i, 1/‖x i-RC c‖ := by
  have d : ‖RC 0-RC 1‖ = 3.857 := by rw [← sq_eq_sq₀ (norm_nonneg _) (by norm_num), RC, RC, ax_d]; norm_num [zc]
  have n : nuclei = [(15, RC 0), (4, RC 1)] := by simp [nuclei, RC, ax, zc]
  have e (i j : Fin 18) : 1/‖x i-x j‖ = (if j ∈ Iio i then 1/‖x i-x j‖ else 0)+(if i ∈ Iio j then 1/‖x j-x i‖ else 0) := by
    rcases lt_trichotomy i j with h | h | h
    --> h : i < j
    · simp [h, h.not_gt, norm_sub_rev]
    --> h : i = j
    · simp [h]
    --> h : j < i
    · simp [h, h.not_gt]
  rw [sum_congr rfl fun i _ => sum_congr rfl fun j _ => e i j]
  --> ⊢ states.potential x = 60 / 3.857 + 1 / 2 * ∑ i, ∑ j, ((if j ∈ Iio i then 1 / ‖x i - x j‖ else 0) + if i ∈ Iio j then 1 / ‖x j - x i‖ else 0) - …
  simp only [sum_add_distrib]; rw [sum_comm (f := fun i j => if i ∈ Iio j then _ else _)]
  --> ⊢ states.potential x = 60 / 3.857 + 1 / 2 * ((∑ x_1, ∑ x_2, if x_2 ∈ Iio x_1 then 1 / ‖x x_1 - x x_2‖ else 0) + ∑ y, ∑ x_1, if x_1 ∈ Iio y then 1 / ‖x y - x x_1‖ else 0) - …
  change coulomb nuclei x+nuclearRepulsion nuclei = _
  --> ⊢ coulomb nuclei x + nuclearRepulsion nuclei = …
  simp only [sum_ite_mem, univ_inter]
  --> ⊢ … = 60 / 3.857 + 1 / 2 * (∑ x_1, ∑ x_2 < x_1, 1 / ‖x x_1 - x x_2‖ + ∑ x_1, ∑ x_2 < x_1, 1 / ‖x x_1 - x x_2‖) - …
  simp [coulomb, n, nuclearRepulsion, d, zz, sum_range_succ, sum_add_distrib, div_eq_mul_inv, ← mul_sum]; /-> ⊢ ∑ x_1, ∑ x_2 < x_1, ‖x x_1 - x x_2‖⁻¹ - (15 * ∑ i, ‖x i - RC 0‖⁻¹ + 4 * ∑ i, ‖x i - RC 1‖⁻¹) + 15 * 4 * 3.857⁻¹ = 60 * 3.857⁻¹ + 2⁻¹ * (∑ x_1, ∑ x_2 < x_1, ‖x x_1 - x x_2‖⁻¹ + ∑ x_1, ∑ x_2 < x_1, ‖x x_1 - x x_2‖⁻¹) - (15 * ∑ i, ‖x i - RC 0‖⁻¹ + 4 * ∑ i, ‖x i - RC 1‖⁻¹) -/ ring
lemma kin_eq (ψ : Cf → ℝ) (x) : kinetic states.mass ψ x = ∑ i, ∑ k, 1/2*fderiv ℝ ψ x (Pi.single i (ee k))^2 := by
  unfold kinetic ee; simp only [show ∀ i, states.mass i = 1 from fun _ => rfl]; /-> ⊢ ∑ x_1, ∑ x_2, (fderiv ℝ ψ x) (Pi.single x_1 (EuclideanSpace.single x_2 1)) ^ 2 / (2 * 1) = ∑ i, ∑ k, 1 / 2 * (fderiv ℝ ψ x) (Pi.single i (EuclideanSpace.single k 1)) ^ 2 -/ scr
namespace Up
def GP (p : ℕ) : Space := !₂[gp p 0, gp p 1, gp p 2]
def g (p : ℕ) := gs (ga p) (GP p)
def cb (B : ℕ → F1) (i : ℕ) (x : Space) := ∑ p ∈ range ng, gu i p*B p x
def B (M : ℕ → ℕ → ℝ) (x y : ℕ → ℝ) := ∑ p ∈ range ng, ∑ q ∈ range ng, x p*y q*M p q
lemma d2e (p q) : d2 p q = ‖GP q-GP p‖^2 := by simp [d2, nsq, GP, sum_range_succ]; /-> ⊢ (gp p 0 - gp q 0) ^ 2 + (gp p 1 - gp q 1) ^ 2 + (gp p 2 - gp q 2) ^ 2 = (gp q 0 - gp p 0) ^ 2 + (gp q 1 - gp p 1) ^ 2 + (gp q 2 - gp p 2) ^ 2 -/ ring
lemma ovs (p q) : ov p q = ov q p := by rw [ov, ov, d2e, d2e, norm_sub_rev, red, red, add_comm, mul_comm (ga p)]
lemma gms (p q k) : gm p q k = gm q p k := by unfold gm; /-> ⊢ (ga p * gp p k + ga q * gp q k) / (ga p + ga q) = (ga q * gp q k + ga p * gp p k) / (ga q + ga p) -/ ring
lemma dms (p q) : dm p q = dm q p := by unfold dm; /-> ⊢ ∑ i ∈ range 9, gu i p * gu i q = ∑ i ∈ range 9, gu i q * gu i p -/ scr
def MM (p q : ℕ) := mid (ga p) (ga q) (GP p) (GP q)
lemma MMe (p q) (k : Fin 3) : MM p q k = gm p q k := by fin_cases k <;> simp [MM, mid, GP, gm] <;> ring
lemma ove (p q) : ov p q = gs (ga p*ga q/(ga p+ga q)) (GP p) (GP q)*gv (ga p+ga q) := by rw [ov, d2e]; /-> ⊢ ge (red (ga p) (ga q)) (‖GP q - GP p‖ ^ 2) * Numerics.gv (ga p + ga q) = … -/ rfl
lemma orth (F : Facts) {i j} (hi : i<9) (hj : j<9) : B ov (gu i) (gu j) = if i=j then 1 else 0 := by
  have s (x y) : B ov x y = B ov y x := by rw [B, sum_comm]; sc p hp; sc q hq; rw [ovs]; /-> p : ℕ;  hp : p ∈ range ng;  q : ℕ;  hq : q ∈ range ng  ⊢ x q * y p * ov p q = y p * x q * ov p q -/ ring
  have A (i) (hi : i<9) : ∀ j < i, B ov (gw i) (gw j) = 0 := by
    induction i using Nat.strong_induction_on with | _ i ih => ?_
    --> ih : ∀ m < i, m < 9 → ∀ j < m, B ov (gw m) (gw j) = 0
    intro j hj
    --> hj✝ : j✝ < 9;  hj : j < i
    have e : gw i = fun p => go i p-∑ k ∈ range i, B ov (go i) (gw k)/gn k*gw k p := by ext p; rw [gw]; /-> p : ℕ  ⊢ go i p - ∑ j ∈ range i, ((∑ a ∈ range ng, ∑ b ∈ range ng, go i a * gw j b * ov a b) / ∑ a ∈ range ng, ∑ b ∈ range ng, gw j a * gw j b * ov a b) * gw j p = … -/ rfl
    have l (x z c : ℕ → ℝ) : B ov (fun p => x p-∑ k ∈ range i, c k*gw k p) z = B ov x z-∑ k ∈ range i, c k*B ov (gw k) z := by
      simp only [B, sub_mul, sum_sub_distrib, sum_mul, mul_sum]; congr 1; rw [sum_comm (s := range i)]; sc p hp; rw [sum_comm]; /-> p : ℕ;  hp : p ∈ range ng  ⊢ ∑ y ∈ range i, ∑ x ∈ range ng, c y * gw y p * z x * ov p x = ∑ x ∈ range i, ∑ i ∈ range ng, c x * (gw x p * z i * ov p i) -/ scr
    have z (k) (hk : k ∈ range i) (n : k ≠ j) : B ov (gw k) (gw j) = 0 := by
      have := mr hk
      --> this : k < i
      rcases n.lt_or_gt with h | h
      --> h : k < j
      exacts [(s _ _).trans (ih j hj (by omega) k h), ih k this (by omega) j h]
    rw [e, l, sum_eq_single_of_mem j (mem_range.2 hj) fun k hk n => mul_eq_zero_of_right _ (z k hk n)]
    --> ⊢ B ov (go i) (gw j) - B ov (go i) (gw j) / gn j * B ov (gw j) (gw j) = 0
    exact sub_eq_zero.2 (div_mul_cancel₀ _ (F.f_gn j (by omega)).ne').symm
  have : B ov (gu i) (gu j) = B ov (gw i) (gw j)/(√(gn i)*√(gn j)) := by simp only [B, gu, sum_div]; /-> ⊢ ∑ p ∈ range ng, ∑ q ∈ range ng, gw i p / √(gn i) * (gw j q / √(gn j)) * ov p q = ∑ x ∈ range ng, ∑ i_1 ∈ range ng, gw i x * gw j i_1 * ov x i_1 / (√(gn i) * √(gn j)) -/ scr
  rw [this]; rcases lt_trichotomy i j with h | rfl | h
  --> h : i < j  ⊢ B ov (gw i) (gw j) / (√(gn i) * √(gn j)) = if i = j then 1 else 0
  · simp [s (gw i), A j hj i h, h.ne]
  --> hj : i < 9;  this : B ov (gu i) (gu i) = B ov (gw i) (gw i) / (√(gn i) * √(gn i))
  --> ⊢ B ov (gw i) (gw i) / (√(gn i) * √(gn i)) = if i = i then 1 else 0
  · rw [mul_self_sqrt (F.f_gn i hi).le, if_pos rfl]; /-> ⊢ B ov (gw i) (gw i) / gn i = 1 -/ exact div_self (F.f_gn i hi).ne'
  --> h : j < i  ⊢ B ov (gw i) (gw j) / (√(gn i) * √(gn j)) = if i = j then 1 else 0
  · simp [A i hi j h, h.ne']
lemma hB {X} [MeasurableSpace X] {μ : Measure X} {V : X → ℝ} (e : X → Space) {G : ℕ → F1} {M} (h : ∀ p<ng, ∀ q<ng, HI μ (fun x => V x*(G p (e x)*G q (e x))) (M p q)) (i j) :
    HI μ (fun x => V x*(cb G i (e x)*cb G j (e x))) (B M (gu i) (gu j)) :=
  (HI.sum _ fun p hp => HI.sum _ fun q hq => (h p (mr hp) q (mr hq)).mul (gu i p*gu j q)).c (fun x => by rw [cb, cb, sum_mul_sum]; simp only [mul_sum]; scr) rfl
lemma trB (M) : ∑ i ∈ range 9, B M (gu i) (gu i) = ∑ p ∈ range ng, ∑ q ∈ range ng, dm p q*M p q := by
  simp only [B, dm, sum_mul]; rw [sum_comm]; sc p hp; /-> p : ℕ;  hp : p ∈ range ng  ⊢ ∑ x ∈ range 9, ∑ q ∈ range ng, gu x p * gu x q * M p q = ∑ q ∈ range ng, ∑ i ∈ range 9, gu i p * gu i q * M p q -/ rw [sum_comm]
def W (a b c d : ℕ) := B (fun p q => B (eri p q) (gu c) (gu d)) (gu a) (gu b)
lemma hW (F : Facts) (a b c d) : HI volume (fun x : Space × Space => 1/‖x.1-x.2‖*(cb g a x.1*cb g b x.1*(cb g c x.2*cb g d x.2))) (W a b c d) := by
  have P {p q} (hp : p<ng) (hq : q<ng) := add_pos (F.f_ga.1 p hp) (F.f_ga.1 q hq)
  --> P : ∀ {p q : ℕ}, p < ng → q < ng → 0 < ga p + ga q
  refine (hB (G := g) (V := fun x : Space × Space => 1/‖x.1-x.2‖*(cb g c x.2*cb g d x.2)) Prod.fst (fun p hp q hq => ?_) a b).c (fun x => by ring) rfl
  --> p : ℕ;  hp : p < ng;  q : ℕ;  hq : q < ng
  --> ⊢ HI volume (fun x => 1 / ‖x.1 - x.2‖ * (cb g c x.2 * cb g d x.2) * (g p x.1 * g q x.1)) (B (eri p q) (gu c) (gu d))
  refine (hB (G := g) (V := fun x : Space × Space => 1/‖x.1-x.2‖*(g p x.1*g q x.1)) Prod.snd (fun r hr s hs => ?_) c d).c (fun x => by ring) rfl
  --> r : ℕ;  hr : r < ng;  s : ℕ;  hs : s < ng
  --> ⊢ HI volume (fun x => 1 / ‖x.1 - x.2‖ * (g p x.1 * g q x.1) * (g r x.2 * g s x.2)) (eri p q r s)
  refine ((hi_eri (P hp hq) (P hr hs) (MM p q) (MM r s)).mul (gs (ga p*ga q/(ga p+ga q)) (GP p) (GP q)*gs (ga r*ga s/(ga r+ga s)) (GP r) (GP s))).c (fun x => ?_) ?_
  --> x : Space × Space
  --> ⊢ … = gs (ga p * ga q / (ga p + ga q)) (GP p) (GP q) * gs (ga r * ga s / (ga r + ga s)) (GP r) (GP s) * (gs (ga p + ga q) (MM p q) x.1 * gs (ga r + ga s) (MM r s) x.2 / ‖x.1 - x.2‖)
  · unfold g MM; rw [gs_mul (P hp hq), gs_mul (P hr hs)]; /-> ⊢ 1 / ‖x.1 - x.2‖ * (… * gs (ga p + ga q) (mid (ga p) (ga q) (GP p) (GP q)) x.1) * (… * gs (ga r + ga s) (mid (ga r) (ga s) (GP r) (GP s)) x.2) = gs (ga p * ga q / (ga p + ga q)) (GP p) (GP q) * gs (ga r * ga s / (ga r + ga s)) (GP r) (GP s) * (gs (ga p + ga q) (mid (ga p) (ga q) (GP p) (GP q)) x.1 * gs (ga r + ga s) (mid (ga r) (ga s) (GP r) (GP s)) x.2 / ‖x.1 - x.2‖) -/ ring
  --> ⊢ eri p q r s = gs (ga p * ga q / (ga p + ga q)) (GP p) (GP q) * gs (ga r * ga s / (ga r + ga s)) (GP r) (GP s) * (gv (ga p + ga q) * gv (ga r + ga s) * cou (red (ga p + ga q) (ga r + ga s)) (‖MM p q - MM r s‖ ^ 2))
  · simp [eri, ove, nsq, MMe, sum_range_succ]; ring
lemma sumW : ∑ a ∈ range 9, ∑ b ∈ range 9, (2*W a a b b-W a b b a) = ∑ p ∈ range ng, (e2 p p+2*∑ q ∈ range p, e2 p q) := by
  have s1 (p q r s) : eri p q r s = eri q p r s := by simp only [eri, ovs p q, gms p q, add_comm (ga p)]
  have s2 (p q r s) : eri p q r s = eri p q s r := by simp only [eri, ovs r s, gms r s, add_comm (ga r)]
  have E (p q) : e2 p q = _ := sum_tri ng (e4 p q) fun r s => by simp only [e4, s2 p q r s, dms r s]; /-> p q r s : ℕ  ⊢ (2 * dm p q * dm s r - (dm p r * dm q s + dm p s * dm q r) / 2) * eri p q s r = (2 * dm p q * dm s r - (dm p s * dm q r + dm p r * dm q s) / 2) * eri p q s r -/ ring
  --> E : ∀ (p q : ℕ), e2 p q = ∑ i ∈ range ng, ∑ j ∈ range ng, e4 p q i j
  rw [sum_tri _ _ fun p q => by rw [E, E]; sc r hr; sc s hs; simp only [e4, s1 p q, dms p q]; /-> p q r : ℕ;  hr : r ∈ range ng;  s : ℕ;  hs : s ∈ range ng  ⊢ (2 * dm q p * dm r s - (dm p r * dm q s + dm p s * dm q r) / 2) * eri q p r s = (2 * dm q p * dm r s - (dm q r * dm p s + dm q s * dm p r) / 2) * eri q p r s -/ ring]
  --> ⊢ ∑ a ∈ range 9, ∑ b ∈ range 9, (2 * W a a b b - W a b b a) = ∑ i ∈ range ng, ∑ j ∈ range ng, e2 i j
  have R (f : ℕ → ℕ → ℕ → ℕ → ℝ) : ∑ a ∈ range 9, ∑ b ∈ range 9, ∑ p ∈ range ng, ∑ q ∈ range ng, f a b p q = ∑ p ∈ range ng, ∑ q ∈ range ng, ∑ a ∈ range 9, ∑ b ∈ range 9, f a b p q := by
    simp only [sum_comm (s := range 9) (t := range ng)]
  simp only [W, B, mul_sum, ← sum_sub_distrib]; rw [R]; sc p hp; sc q hq; rw [R, E]
  --> p : ℕ;  hp : p ∈ range ng;  q : ℕ;  hq : q ∈ range ng
  --> ⊢ ∑ p_1 ∈ range ng, ∑ q_1 ∈ range ng, ∑ a ∈ range 9, ∑ b ∈ range 9, (2 * (gu a p * gu a q * (gu b p_1 * gu b q_1 * eri p q p_1 q_1)) - gu a p * gu b q * (gu b p_1 * gu a q_1 * eri p q p_1 q_1)) = ∑ i ∈ range ng, ∑ j ∈ range ng, e4 p q i j
  let f (r s) := (2*(dm p q*dm r s)-dm p s*dm q r)*eri p q r s
  trans ∑ r ∈ range ng, ∑ s ∈ range ng, f r s
  --> ⊢ … = ∑ r ∈ range ng, ∑ s ∈ range ng, f r s
  · sc r hr; sc s hs; simp only [f, dm, sum_mul_sum]; simp only [mul_sum, ← sum_sub_distrib, sum_mul]; /-> r : ℕ;  hr : r ∈ range ng;  s : ℕ;  hs : s ∈ range ng  ⊢ ∑ a ∈ range 9, ∑ b ∈ range 9, (2 * (gu a p * gu a q * (gu b r * gu b s * eri p q r s)) - gu a p * gu b q * (gu b r * gu a s * eri p q r s)) = ∑ x ∈ range 9, ∑ i ∈ range 9, (2 * (gu x p * gu x q * (gu i r * gu i s)) - gu x p * gu x s * (gu i q * gu i r)) * eri p q r s -/ scr
  --> ⊢ ∑ r ∈ range ng, ∑ s ∈ range ng, f r s = ∑ i ∈ range ng, ∑ j ∈ range ng, e4 p q i j
  have this (r s) : e4 p q r s = (f r s+f s r)/2 := by simp only [e4, f, s2 p q s r, dms s r]; /-> ⊢ (2 * dm p q * dm r s - (dm p r * dm q s + dm p s * dm q r) / 2) * eri p q r s = ((2 * (dm p q * dm r s) - dm p s * dm q r) * eri p q r s + (2 * (dm p q * dm r s) - dm p r * dm q s) * eri p q r s) / 2 -/ ring
  simp only [this, ← sum_div, sum_add_distrib]; rw [sum_comm (f := fun r s => f s r)]; /-> ⊢ … = (∑ x ∈ range ng, ∑ x_1 ∈ range ng, f x x_1 + ∑ y ∈ range ng, ∑ x ∈ range ng, f y x) / 2 -/ ring
lemma e6_eq : ∑ p ∈ range ng, (e6 p p+2*∑ q ∈ range p, e6 p q) = ∑ p ∈ range ng, (e2 p p+2*∑ q ∈ range p, e2 p q) := by
  have s (p q r s) : e4 p q r s = e4 r s p q := by
    have a (x y) : red x y = red y x := by unfold red; /-> ⊢ x * y / (x + y) = y * x / (y + x) -/ ring
    have b (k) : (gm p q k-gm r s k)^2 = (gm r s k-gm p q k)^2 := by ring
    rw [e4, e4, eri, eri, a (ga p+ga q), dms r p, dms r q, dms s p, dms s q]; simp only [b]; /-> ⊢ (2 * dm p q * dm r s - (dm p r * dm q s + dm p s * dm q r) / 2) * (ov p q * ov r s * cou (red (ga r + ga s) (ga p + ga q)) (∑ x ∈ range 3, (gm r s x - gm p q x) ^ 2)) = (2 * dm r s * dm p q - (dm p r * dm q s + dm q r * dm p s) / 2) * (ov r s * ov p q * cou (red (ga r + ga s) (ga p + ga q)) (∑ x ∈ range 3, (gm r s x - gm p q x) ^ 2)) -/ ring
  trans ∑ p ∈ range ng, (e3 p p+2*∑ q ∈ range p, e3 p q)
  --> ⊢ ∑ p ∈ range ng, (e6 p p + 2 * ∑ q ∈ range p, e6 p q) = ∑ p ∈ range ng, (e3 p p + 2 * ∑ q ∈ range p, e3 p q)
  · sc p hp; rw [e6, if_pos le_rfl]; congr 2; sc q hq; /-> p : ℕ;  hp : p ∈ range ng;  q : ℕ;  hq : q ∈ range p  ⊢ e6 p q = e3 p q -/ rw [e6, if_pos (mr hq).le]
  --> ⊢ ∑ p ∈ range ng, (e3 p p + 2 * ∑ q ∈ range p, e3 p q) = ∑ p ∈ range ng, (e2 p p + 2 * ∑ q ∈ range p, e2 p q)
  rw [sum_tri _ _ fun p r => by
    --> p r : ℕ  ⊢ e3 p r = e3 r p
    simp only [e3, e5, sum_add_distrib, ← mul_sum, fun q t => s r t p q]; rw [sum_comm (s := range r)]; /-> ⊢ e4 p p r r + 2 * ∑ s ∈ range r, e4 p p r s + 2 * (∑ x ∈ range p, e4 p x r r + 2 * ∑ i ∈ range p, ∑ s ∈ range r, e4 p i r s) = e4 p p r r + 2 * ∑ x ∈ range p, e4 p x r r + 2 * (∑ s ∈ range r, e4 p p r s + 2 * ∑ y ∈ range p, ∑ x ∈ range r, e4 p y r x) -/ ring]
  --> ⊢ ∑ i ∈ range ng, ∑ j ∈ range ng, e3 i j = ∑ p ∈ range ng, (e2 p p + 2 * ∑ q ∈ range p, e2 p q)
  sc p hp; simp only [e3]; rw [sum_add_distrib, ← mul_sum, sum_comm]; /-> p : ℕ;  hp : p ∈ range ng  ⊢ ∑ x ∈ range ng, e5 p p x + 2 * ∑ y ∈ range p, ∑ x ∈ range ng, e5 p y x = e2 p p + 2 * ∑ q ∈ range p, e2 p q -/ rfl
open Equiv
abbrev I := Fin 18
local instance (priority := high) fpI : Fintype (Perm I) := Fintype.ofFinite _
def dl (a b : I) : ℝ := if (a.1<9 ↔ b.1<9) then 1 else 0
def co (σ : Perm I) : ℝ := (σ.sign:ℤ)*∏ i, dl (σ i) i
def ph (a : I) := cb g (a.1%9)
def row (i : I) (y : Space) (a : I) := dl a i*ph a y
lemma exD (n : ℕ) : ∃ D : (Fin n → ℝ) [⋀^Fin n]→ₗ[ℝ] ℝ, ∀ M, D M = (Matrix.of M).det := ⟨Matrix.detRowAlternating, fun _ => rfl⟩
def DT := (exD 18).choose
lemma DT_eq (M : I → I → ℝ) : DT M = (Matrix.of M).det := (exD 18).choose_spec M
def Psi (x : Cf) : ℝ := DT fun i => row i (x i)
lemma Psi_eq (x) : Psi x = ∑ σ, co σ*∏ i, ph (σ i) (x i) := by
  rw [Psi, DT_eq, ← Matrix.det_transpose]
  --> ⊢ (Matrix.of fun i => row i (x i)).transpose.det = ∑ σ, co σ * ∏ i, ph (σ i) (x i)
  rw [Matrix.det_apply']; refine sum_congr (congrArg (@univ _) (Subsingleton.elim _ _)) fun σ h => ?_; /-> σ : Perm I;  h : σ ∈ univ  ⊢ ↑↑(Perm.sign σ) * ∏ i, (Matrix.of fun i => row i (x i)).transpose (σ i) i = co σ * ∏ i, ph (σ i) (x i) -/ simp only [Matrix.transpose_apply, Matrix.of_apply, row, co, prod_mul_distrib, mul_assoc]
lemma Psi_pauli : Pauli 9 Psi := by
  intro i j n h x
  --> i j : Fin 18;  n : i ≠ j;  h : ↑i < 9 ↔ ↑j < 9;  x : Fin 18 → Space  ⊢ Psi (x ∘ ⇑(swap i j)) = -Psi x
  rw [Psi, Psi, ← AlternatingMap.map_swap _ _ n]; congr 1; ext k a
  --> k : Fin 18;  a : I  ⊢ row k ((x ∘ ⇑(swap i j)) k) a = ((fun i => row i (x i)) ∘ ⇑(swap i j)) k a
  have : (swap i j k).1<9 ↔ k.1<9 := by rw [swap_apply_def]; /-> ⊢ ↑(if k = i then j else if k = j then i else k) < 9 ↔ ↑k < 9 -/ grind
  simp only [Function.comp, row, dl, this]
lemma tr0 {n} (M : Fin n → Fin n → ℝ) (L : Matrix (Fin n) (Fin n) ℝ) (h : L.trace = 0) : ∑ i, (Matrix.of (Function.update M i (Matrix.vecMul (M i) L))).det = 0 := by
  suffices ∀ M : Matrix (Fin n) (Fin n) ℝ, ∑ i, (M.updateRow i ((M*L) i)).det = 0 from this (.of M)
  intro M
  --> M : Matrix (Fin n) (Fin n) ℝ
  have : (M*L*M.adjugate).trace = 0 := by rw [Matrix.trace_mul_cycle, Matrix.adjugate_mul]; /-> ⊢ (M.det • 1 * L).trace = 0 -/ simp [h]
  rw [← this]; sc i hi
  --> i : Fin n;  hi : i ∈ univ  ⊢ (M.updateRow i ((M * L) i)).det = (M * L * M.adjugate).diag i
  rw [← Matrix.cramer_transpose_apply, Matrix.cramer_eq_adjugate_mulVec, ← Matrix.adjugate_transpose, Matrix.mulVec_transpose]; /-> ⊢ Matrix.vecMul ((M * L) i) M.adjugate i = (M * L * M.adjugate).diag i -/ rfl
open Function in
lemma Psi_spin : PureSpin 9 Psi := by
  intro j hj x
  --> j : Fin 18;  hj : 9 ≤ ↑j;  x : Fin 18 → Space  ⊢ Psi x = ∑ i with ↑i < 9, Psi (x ∘ ⇑(Equiv.swap i j))
  let M := update (fun i => row i (x i)) j (row 0 (x j))
  let L : Matrix I I ℝ := .of fun b a => if b=a-9 then if a.1<9 then 0 else 1 else 0
  have l (i y) : Matrix.vecMul (row i y) L = if i.1<9 then row j y else 0 := by
    ext a; have : ¬j.1<9 := by omega
    --> a : I  ⊢ Matrix.vecMul (row i y) L a = (if ↑i < 9 then row j y else 0) a
    have k := (by decide : ∀ a : I, (a-9).1%9 = a.1%9 ∧ ((a-9).1<9 ↔ ¬a.1<9)) a
    --> k : ↑(a - 9) % 9 = ↑a % 9 ∧ (↑(a - 9) < 9 ↔ ¬↑a < 9)
    simp only [Matrix.vecMul, dotProduct, L, Matrix.of_apply, mul_ite, mul_zero, sum_ite_eq', mem_univ, if_true]
    --> ⊢ (if ↑a < 9 then 0 else row i y (a - 9) * 1) = (if ↑i < 9 then row j y else 0) a
    by_cases p : i.1<9 <;> by_cases q : a.1<9 <;> simp [row, dl, ph, k.1, k.2, p, q, this]
  have T : ∑ i, DT (update M i (Matrix.vecMul (M i) L)) = 0 := by simp only [DT_eq]; /-> ⊢ ∑ x, (Matrix.of (update M x (Matrix.vecMul (M x) L))).det = 0 -/ exact tr0 M L (sum_eq_zero fun a _ => if_neg ((by decide : ∀ a : I, a ≠ a-9) a))
  have e (i) : DT (update M i (Matrix.vecMul (M i) L)) = (if i=j then Psi x else 0)-(if i.1<9 then Psi (x ∘ Equiv.swap i j) else 0) := by
    by_cases n : i=j
    --> n : i = j
    · rw [n, if_pos rfl, if_neg (by omega), sub_zero, Psi]; congr 1; /-> ⊢ update M j (Matrix.vecMul (M j) L) = fun i => row i (x i) -/ simp [M, l]
    --> n : ¬i = j
    rw [if_neg n, zero_sub, show M i = row i (x i) from update_of_ne n _ _, l]
    --> ⊢ DT (update M i (if ↑i < 9 then row j (x i) else 0)) = -if ↑i < 9 then Psi (x ∘ ⇑(Equiv.swap i j)) else 0
    split_ifs with p
    --> p : ↑i < 9  ⊢ DT (update M i (row j (x i))) = -Psi (x ∘ ⇑(Equiv.swap i j))
    · rw [Psi, ← AlternatingMap.map_swap _ _ n]; congr 1; funext k
      --> k : Fin 18
      --> ⊢ update M i (row j (x i)) k = ((fun i_1 => row i_1 ((x ∘ ⇑(Equiv.swap i j)) i_1)) ∘ ⇑(Equiv.swap i j)) k
      have : row 0 = row i := by ext y a; /-> y : Space;  a : I  ⊢ row 0 y a = row i y a -/ simp [row, dl, p]
      simp only [M, this, comp, swap_apply_self, update_apply]; rw [swap_apply_def]; /-> ⊢ (if k = i then row j (x i) else if k = j then row i (x j) else row k (x k)) = row (if k = i then j else if k = j then i else k) (x k) -/ grind
    --> p : ¬↑i < 9  ⊢ DT (update M i 0) = -0
    · rw [AlternatingMap.map_update_zero, neg_zero]
  simp only [e, sum_sub_distrib, sum_ite_eq', mem_univ, if_true] at T
  --> T : (Psi x - ∑ x_1, if ↑x_1 < 9 then Psi (x ∘ ⇑(Equiv.swap x_1 j)) else 0) = 0
  rw [sum_filter]; /-> ⊢ Psi x = ∑ a, if ↑a < 9 then Psi (x ∘ ⇑(Equiv.swap a j)) else 0 -/ exact sub_eq_zero.1 T
lemma co_sp {σ} (h : co σ ≠ 0) (i) : (σ i).1<9 ↔ i.1<9 := by
  by_contra n; /-> n : ¬(↑(σ i) < 9 ↔ ↑i < 9)  ⊢ False -/ exact prod_ne_zero_iff.1 (right_ne_zero_of_mul h) i (mem_univ _) (if_neg n)
def oo (a b : I) : ℝ := if a.1%9=b.1%9 then 1 else 0
lemma hoo (F : Facts) (a b) : HI volume (fun x => ph a x*ph b x) (oo a b) :=
  (hB (V := fun _ => 1) id (G := g) (M := ov) (fun p hp q hq => (hi_gg (add_pos (F.f_ga.1 p hp) (F.f_ga.1 q hq)) (GP p) (GP q)).c (fun x => one_mul _) (ove p q)) _ _).c (fun x => (one_mul _).symm) (orth F (by omega) (by omega)).symm
lemma agree {σ τ v} {s : Finset I} (h : co σ*co τ*(v*∏ k ∈ s, oo (σ k) (τ k)) ≠ 0) (k) (hk : k ∈ s) : σ k = τ k := by
  simp only [mul_ne_zero_iff, prod_ne_zero_iff] at h
  --> h : (co σ ≠ 0 ∧ co τ ≠ 0) ∧ v ≠ 0 ∧ ∀ a ∈ s, oo (σ a) (τ a) ≠ 0
  have a := co_sp h.1.1 k; have b := co_sp h.1.2 k
  --> a : ↑(σ k) < 9 ↔ ↑k < 9;  b : ↑(τ k) < 9 ↔ ↑k < 9
  have c : (σ k).1%9=(τ k).1%9 := by by_contra n; /-> n : ¬↑(σ k) % 9 = ↑(τ k) % 9  ⊢ False -/ exact h.2.2 k hk (if_neg n)
  have := (σ k).2; have := (τ k).2
  --> this✝ : ↑(σ k) < 18;  this : ↑(τ k) < 18
  apply Fin.ext; generalize (σ k).1 = x at *; generalize (τ k).1 = y at *; clear h; /-> x : ℕ;  a : x < 9 ↔ ↑k < 9;  this✝ : x < 18;  y : ℕ;  b : y < 9 ↔ ↑k < 9;  this : y < 18;  c : x % 9 = y % 9  ⊢ x = y -/ grind
lemma ext1 {σ τ : Perm I} (i) (h : ∀ k, k ≠ i → σ k = τ k) : τ = σ := Equiv.ext fun k => by
  --> ⊢ τ k = σ k
  obtain ⟨j, e⟩ := σ.surjective (τ i)
  --> j : I;  e : σ j = τ i
  have := τ.injective; /-> this : Function.Injective ⇑τ -/ grind
def P1 (i : I) (G : ℕ → F1) (x : Cf) := ∑ σ, co σ*(cb G ((σ i).1%9) (x i)*∏ k ∈ univ.erase i, ph (σ k) (x k))
lemma P1g (i x) : P1 i g x = Psi x := by rw [Psi_eq]; sc σ h; rw [← mul_prod_erase univ _ (mem_univ i)]; /-> σ : Perm I;  h : σ ∈ univ  ⊢ co σ * (cb g (↑(σ i) % 9) (x i) * ∏ k ∈ univ.erase i, ph (σ k) (x k)) = co σ * (ph (σ i) (x i) * ∏ x_1 ∈ univ.erase i, ph (σ x_1) (x x_1)) -/ rfl
def NZ := ∑ σ, co σ^2
lemma NZ_pos : 0<NZ := by rw [NZ]; /-> ⊢ 0 < ∑ σ, co σ ^ 2 -/ exact sum_pos' (fun _ _ => sq_nonneg _) ⟨1, mem_univ _, by simp [co, dl]⟩
lemma one (F : Facts) {V : F1} {G : ℕ → F1} {M} (h : ∀ p<ng, ∀ q<ng, HI volume (fun x => V x*(G p x*G q x)) (M p q)) (i) :
    HI volume (fun x => V (x i)*P1 i G x^2) (∑ σ, co σ^2*B M (gu ((σ i).1%9)) (gu ((σ i).1%9))) := by
  have A (σ τ : Perm I) := HI.pi (f := fun k y => if k=i then V y*(cb G ((σ i).1%9) y*cb G ((τ i).1%9) y) else ph (σ k) y*ph (τ k) y)
    (a := fun k => if k=i then B M (gu ((σ i).1%9)) (gu ((τ i).1%9)) else oo (σ k) (τ k)) fun k => by split_ifs; /-> σ τ : Perm I;  k : I;  h✝ : k = i  ⊢ HI volume (fun y => V y * (cb G (↑(σ i) % 9) y * cb G (↑(τ i) % 9) y)) (B M (gu (↑(σ i) % 9)) (gu (↑(τ i) % 9))) -/ exacts [hB id h _ _, hoo F _ _]
  --> A : ∀ (σ τ : Perm I), HI volume (fun x => ∏ i_1, if i_1 = i then V (x i_1) * (cb G (↑(σ i) % 9) (x i_1) * cb G (↑(τ i) % 9) (x i_1)) else ph (σ i_1) (x i_1) * ph (τ i_1) (x i_1)) (∏ i_1, if i_1 = i then B M (gu (↑(σ i) % 9)) (gu (↑(τ i) % 9)) else oo (σ i_1) (τ i_1))
  simp only [prod_ite, filter_eq', filter_ne', mem_univ, if_true, prod_singleton] at A
  --> A : ∀ (σ τ : Perm I), HI volume (fun x => V (x i) * (cb G (↑(σ i) % 9) (x i) * cb G (↑(τ i) % 9) (x i)) * ∏ x_1 ∈ univ.erase i, ph (σ x_1) (x x_1) * ph (τ x_1) (x x_1)) (… * ∏ x ∈ univ.erase i, oo (σ x) (τ x))
  refine (HI.sum univ fun σ _ => HI.sum univ fun τ _ => (A σ τ).mul (co σ*co τ)).c (fun x => ?_) ?_
  --> x : I → Space
  --> ⊢ V (x i) * P1 i G x ^ 2 = ∑ i_1, ∑ i_2, co i_1 * co i_2 * (V (x i) * (cb G (↑(i_1 i) % 9) (x i) * cb G (↑(i_2 i) % 9) (x i)) * ∏ x_1 ∈ univ.erase i, ph (i_1 x_1) (x x_1) * ph (i_2 x_1) (x x_1))
  · rw [sq, P1, sum_mul_sum]; simp only [mul_sum, prod_mul_distrib]; sc σ a; sc τ b; /-> σ : Perm I;  a : σ ∈ univ;  τ : Perm I;  b : τ ∈ univ  ⊢ V (x i) * (co σ * (cb G (↑(σ i) % 9) (x i) * ∏ k ∈ univ.erase i, ph (σ k) (x k)) * (co τ * (cb G (↑(τ i) % 9) (x i) * ∏ k ∈ univ.erase i, ph (τ k) (x k)))) = co σ * co τ * (V (x i) * (cb G (↑(σ i) % 9) (x i) * cb G (↑(τ i) % 9) (x i)) * ((∏ x_1 ∈ univ.erase i, ph (σ x_1) (x x_1)) * ∏ x_1 ∈ univ.erase i, ph (τ x_1) (x x_1))) -/ ring
  --> ⊢ ∑ σ, … = ∑ i_1, ∑ i_2, co i_1 * co i_2 * (B M (gu (↑(i_1 i) % 9)) (gu (↑(i_2 i) % 9)) * ∏ x ∈ univ.erase i, oo (i_1 x) (i_2 x))
  · sc σ a; rw [Fintype.sum_eq_single σ fun τ n => by by_contra z; exact n (ext1 i fun k e => agree z k (by simpa))]; /-> σ : Perm I;  a : σ ∈ univ  ⊢ … = co σ * co σ * (B M (gu (↑(σ i) % 9)) (gu (↑(σ i) % 9)) * ∏ x ∈ univ.erase i, oo (σ x) (σ x)) -/ simp [oo, sq]
lemma sum1 (M) : ∑ i, ∑ σ, co σ^2*B M (gu ((σ i).1%9)) (gu ((σ i).1%9)) = NZ*(2*∑ p ∈ range ng, ∑ q ∈ range ng, dm p q*M p q) := by
  rw [sum_comm, NZ, sum_mul, ← trB]; sc σ h; rw [← mul_sum, Equiv.sum_comp σ fun a : I => B M (gu (a.1%9)) (gu (a.1%9))]
  --> σ : Perm I;  h : σ ∈ univ
  --> ⊢ co σ ^ 2 * ∑ i, B M (gu (↑i % 9)) (gu (↑i % 9)) = co σ ^ 2 * (2 * ∑ i ∈ range 9, B M (gu i) (gu i))
  congr 1; simp [Fin.sum_univ_succ, sum_range_succ]; ring
def X2 (a b : ℕ) := W (a%9) (a%9) (b%9) (b%9)-(if (a<9 ↔ b<9) then 1 else 0)*W (a%9) (b%9) (b%9) (a%9)
lemma two (F : Facts) (i j) : HI volume (fun x => 1/‖x i-x j‖*Psi x^2) (∑ σ, co σ^2*X2 (σ i) (σ j)) := by
  by_cases n : j=i; /-> n : j = i -/ exact ⟨by simp [n], by simp [n, X2]⟩
  --> n : ¬j = i
  have A (σ τ : Perm I) := hi_pair (K := fun x => 1/‖x.1-x.2‖) n (fun k => hoo F (σ k) (τ k)) (hW F _ _ _ _)
  --> A : ∀ (σ τ : Perm I), HI volume (fun x => 1 / ‖(x i, x j).1 - (x i, x j).2‖ * ∏ k, ph (σ k) (x k) * ph (τ k) (x k)) (W (↑(σ i) % 9) (↑(τ i) % 9) (↑(σ j) % 9) (↑(τ j) % 9) * ∏ k ∈ (univ.erase i).erase j, oo (σ k) (τ k))
  refine (HI.sum univ fun σ _ => HI.sum univ fun τ _ => (A σ τ).mul (co σ*co τ)).c (fun x => ?_) ?_
  --> x : Cf
  --> ⊢ 1 / ‖x i - x j‖ * Psi x ^ 2 = ∑ i_1, ∑ i_2, co i_1 * co i_2 * (1 / ‖(x i, x j).1 - (x i, x j).2‖ * ∏ k, ph (i_1 k) (x k) * ph (i_2 k) (x k))
  · rw [sq, Psi_eq, sum_mul_sum]; simp only [mul_sum, prod_mul_distrib]; sc σ a; sc τ b; /-> σ : Perm I;  a : σ ∈ univ;  τ : Perm I;  b : τ ∈ univ  ⊢ 1 / ‖x i - x j‖ * ((co σ * ∏ i, ph (σ i) (x i)) * (co τ * ∏ i, ph (τ i) (x i))) = co σ * co τ * (1 / ‖x i - x j‖ * ((∏ x_1, ph (σ x_1) (x x_1)) * ∏ x_1, ph (τ x_1) (x x_1))) -/ ring
  --> ⊢ ∑ σ, co σ ^ 2 * X2 ↑(σ i) ↑(σ j) = ∑ i_1, ∑ i_2, co i_1 * co i_2 * (W (↑(i_1 i) % 9) (↑(i_2 i) % 9) (↑(i_1 j) % 9) (↑(i_2 j) % 9) * ∏ k ∈ (univ.erase i).erase j, oo (i_1 k) (i_2 k))
  sc σ a
  --> σ : Perm I;  a : σ ∈ univ
  --> ⊢ co σ ^ 2 * X2 ↑(σ i) ↑(σ j) = ∑ i_1, co σ * co i_1 * (W (↑(σ i) % 9) (↑(i_1 i) % 9) (↑(σ j) % 9) (↑(i_1 j) % 9) * ∏ k ∈ (univ.erase i).erase j, oo (σ k) (i_1 k))
  by_cases z : co σ=0; /-> z : co σ = 0 -/ simp [z]
  --> z : ¬co σ = 0
  have sp := co_sp z
  --> sp : ∀ (i : I), ↑(σ i) < 9 ↔ ↑i < 9
  rw [Fintype.sum_eq_add σ (σ*swap i j) (by simp [Ne.symm n]) fun τ ne => ?_]
  --> ⊢ co σ ^ 2 * X2 ↑(σ i) ↑(σ j) = co σ * co σ * (W (↑(σ i) % 9) (↑(σ i) % 9) (↑(σ j) % 9) (↑(σ j) % 9) * ∏ k ∈ (univ.erase i).erase j, oo (σ k) (σ k)) + co σ * co (σ * swap i j) * (W (↑(σ i) % 9) (↑((σ * swap i j) i) % 9) (↑(σ j) % 9) (↑((σ * swap i j) j) % 9) * ∏ k ∈ (univ.erase i).erase j, oo (σ k) ((σ * swap i j) k))
  · have p : ∏ k ∈ (univ.erase i).erase j, oo (σ k) ((σ*swap i j) k) = 1 := prod_eq_one fun k hk => by
      --> k : Fin 18;  hk : k ∈ (univ.erase i).erase j  ⊢ oo (σ k) ((σ * swap i j) k) = 1
      simp only [mem_erase] at hk; /-> hk : k ≠ j ∧ k ≠ i ∧ k ∈ univ -/ simp [oo, swap_apply_of_ne_of_ne hk.2.1 hk.1]
    have c : co (σ*swap i j) = -(if (i.1<9 ↔ j.1<9) then 1 else 0)*co σ := by
      unfold co; split_ifs with e
      --> e : ↑i < 9 ↔ ↑j < 9
      --> ⊢ ↑↑(Perm.sign (σ * swap i j)) * ∏ i_1, dl ((σ * swap i j) i_1) i_1 = -1 * (↑↑(Perm.sign σ) * ∏ i, dl (σ i) i)
      · have this (k) : (swap i j k).1<9 ↔ k.1<9 := by rw [swap_apply_def]; split_ifs <;> subst_vars <;> simp [e]
        simp [dl, sp, this, Ne.symm n]
      --> e : ¬(↑i < 9 ↔ ↑j < 9)
      --> ⊢ ↑↑(Perm.sign (σ * swap i j)) * ∏ i_1, dl ((σ * swap i j) i_1) i_1 = -0 * (↑↑(Perm.sign σ) * ∏ i, dl (σ i) i)
      · rw [prod_eq_zero (mem_univ j) (by simp [dl, sp, e])]; /-> ⊢ ↑↑(Perm.sign (σ * swap i j)) * 0 = -0 * (↑↑(Perm.sign σ) * ∏ i, dl (σ i) i) -/ simp
    rw [p, c]; simp only [X2, sp, oo, if_true, prod_const_one, Perm.mul_apply, swap_apply_left, swap_apply_right]; /-> ⊢ co σ ^ 2 * (… - (if ↑i < 9 ↔ ↑j < 9 then 1 else 0) * W (↑(σ i) % 9) (↑(σ j) % 9) (↑(σ j) % 9) (↑(σ i) % 9)) = co σ * co σ * (W (↑(σ i) % 9) (↑(σ i) % 9) (↑(σ j) % 9) (↑(σ j) % 9) * 1) + co σ * ((-if ↑i < 9 ↔ ↑j < 9 then 1 else 0) * co σ) * (W (↑(σ i) % 9) (↑(σ j) % 9) (↑(σ j) % 9) (↑(σ i) % 9) * 1) -/ ring
  --> τ : Perm I;  ne : τ ≠ σ ∧ τ ≠ σ * swap i j
  --> ⊢ co σ * co τ * (W (↑(σ i) % 9) (↑(τ i) % 9) (↑(σ j) % 9) (↑(τ j) % 9) * ∏ k ∈ (univ.erase i).erase j, oo (σ k) (τ k)) = 0
  · by_contra z
    --> z : ¬co σ * co τ * (W (↑(σ i) % 9) (↑(τ i) % 9) (↑(σ j) % 9) (↑(τ j) % 9) * ∏ k ∈ (univ.erase i).erase j, oo (σ k) (τ k)) = 0
    --> ⊢ False
    have ag (k) (a : k ≠ i) (b : k ≠ j) := agree z k (by simp [a, b])
    --> ag : ∀ (k : Fin 18), k ≠ i → k ≠ j → σ k = τ k
    obtain ⟨k, e⟩ := σ.surjective (τ j)
    --> k : I;  e : σ k = τ j
    have := τ.injective
    --> this : Function.Injective ⇑τ
    clear z sp A
    --> z : ¬co σ = 0
    rcases (by grind : k=j ∨ k=i) with h | h
    --> h : k = j
    · exact ne.1 (ext1 i (by grind))
    --> h : k = i
    · exact ne.2 (ext1 i fun m _ => by rw [Perm.mul_apply, swap_apply_def]; /-> m : I;  x✝ : m ≠ i  ⊢ σ (if m = i then j else if m = j then i else m) = τ m -/ grind)
lemma sum2 : ∑ i, ∑ j, ∑ σ, co σ^2*X2 (σ i) (σ j) = NZ*(2*∑ p ∈ range ng, (e2 p p+2*∑ q ∈ range p, e2 p q)) := by
  simp only [sum_comm (s := (univ : Finset I)) (t := (univ : Finset (Perm I)))]
  --> ⊢ ∑ y, ∑ x, ∑ x_1, co y ^ 2 * X2 ↑(y x) ↑(y x_1) = …
  rw [NZ, sum_mul, ← sumW]; sc σ h; simp only [← mul_sum]; congr 1
  --> σ : Perm I;  h : σ ∈ univ
  --> ⊢ ∑ i, ∑ i_1, X2 ↑(σ i) ↑(σ i_1) = 2 * ∑ a ∈ range 9, ∑ b ∈ range 9, (2 * W a a b b - W a b b a)
  trans ∑ a : I, ∑ b : I, X2 a b
  --> ⊢ ∑ i, ∑ i_1, X2 ↑(σ i) ↑(σ i_1) = ∑ a, ∑ b, X2 ↑a ↑b
  · exact Fintype.sum_equiv σ _ _ fun i => Fintype.sum_equiv σ _ _ fun j => rfl
  --> ⊢ ∑ a, ∑ b, X2 ↑a ↑b = 2 * ∑ a ∈ range 9, ∑ b ∈ range 9, (2 * W a a b b - W a b b a)
  trans ∑ a ∈ range (9+9), ∑ b ∈ range (9+9), X2 a b
  --> ⊢ ∑ a, ∑ b, X2 ↑a ↑b = ∑ a ∈ range (9 + 9), ∑ b ∈ range (9 + 9), X2 a b
  · simp only [Finset.sum_range]
  --> ⊢ ∑ a ∈ range (9 + 9), ∑ b ∈ range (9 + 9), X2 a b = …
  simp only [sum_range_add, ← sum_add_distrib, mul_sum]; sc a ha; sc b hb
  --> a : ℕ;  ha : a ∈ range 9;  b : ℕ;  hb : b ∈ range 9
  --> ⊢ X2 a b + X2 a (9 + b) + (X2 (9 + a) b + X2 (9 + a) (9 + b)) = 2 * (2 * W a a b b - W a b b a)
  simp [X2, mr ha, mr hb, Nat.mod_eq_of_lt (mr ha), Nat.mod_eq_of_lt (mr hb)]; /-> ⊢ W a a b b - W a b b a + W a a b b + (W a a b b + (W a a b b - W a b b a)) = 2 * (2 * W a a b b - W a b b a) -/ ring
def dg (k : Fin 3) (p : ℕ) (x : Space) := -2*ga p*(x k-GP p k)*g p x
lemma g_cd (p) {n} : ContDiff ℝ n (g p) := (contDiff_const.mul ((contDiff_id.sub contDiff_const).norm_sq ℝ)).exp
lemma Psi_cd {n} : ContDiff ℝ n Psi := by
  rw [funext Psi_eq]; /-> ⊢ ContDiff ℝ n fun x => ∑ σ, co σ * ∏ i, ph (σ i) (x i) -/ exact ContDiff.sum fun σ _ => contDiff_const.mul (contDiff_prod fun i _ => by unfold ph cb; /-> σ : Perm I;  x✝¹ : σ ∈ univ;  i : I;  x✝ : i ∈ univ  ⊢ ContDiff ℝ n fun x => ∑ p ∈ range ng, gu (↑(σ i) % 9) p * g p (x i) -/ exact ContDiff.sum fun p _ => contDiff_const.mul ((g_cd p).comp (contDiff_apply ℝ Space i)))
lemma Psi_d (i k x) : fderiv ℝ Psi x (Pi.single i (ee k)) = P1 i (dg k) x := by
  have d (p y) : fderiv ℝ (g p) y (ee k) = dg k p y := by
    rw [show g p = pg 1 (ga p) (GP p) by ext; simp [g, pg], pg_d]; /-> ⊢ pg (pDer (ga p) k 1) (ga p) (GP p) y = dg k p y -/ simp [pg, pDer, dg, g]
  have D (a y) : HasFDerivAt (ph a) _ y := HasFDerivAt.fun_sum (u := range ng) fun p _ => ((g_cd p).differentiable one_ne_zero y).hasFDerivAt.const_mul (gu (a.1%9) p)
  --> D : ∀ (a : I) (y : Space), HasFDerivAt (ph a) (∑ i ∈ range ng, gu (↑a % 9) i • fderiv ℝ (g i) y) y
  have := HasFDerivAt.fun_sum (u := univ) fun (σ : Perm I) _ => (HasFDerivAt.finset_prod (u := univ) fun j _ => (D (σ j) _).comp x (hasFDerivAt_apply (𝕜 := ℝ) j x)).const_mul (co σ)
  --> this : HasFDerivAt (fun y => ∑ i, co i * ∏ i_1, (ph (i i_1) ∘ fun f => f i_1) y) (∑ i, co i • ∑ i_1, (∏ j ∈ univ.erase i_1, (ph (i j) ∘ fun f => f j) x) • (∑ i_2 ∈ range ng, gu (↑(i i_1) % 9) i_2 • fderiv ℝ (g i_2) (x i_1)) ∘SL ContinuousLinearMap.proj i_1) x
  rw [(this.congr_of_eventuallyEq (.of_forall Psi_eq)).fderiv, ContinuousLinearMap.sum_apply]; sc σ h
  --> σ : Perm I;  h : σ ∈ univ
  --> ⊢ (co σ • ∑ i, (∏ j ∈ univ.erase i, (ph (σ j) ∘ fun f => f j) x) • (∑ i_1 ∈ range ng, gu (↑(σ i) % 9) i_1 • fderiv ℝ (g i_1) (x i)) ∘SL ContinuousLinearMap.proj i) (Pi.single i (ee k)) = co σ * (cb (dg k) (↑(σ i) % 9) (x i) * ∏ k ∈ univ.erase i, ph (σ k) (x k))
  rw [ContinuousLinearMap.smul_apply, ContinuousLinearMap.sum_apply, Fintype.sum_eq_single i fun j n => by simp [n]]
  --> ⊢ co σ • (… • …) (Pi.single i (ee k)) = …
  simp [d, cb, mul_comm]
def hk (k : Fin 3) (p q : ℕ) := ov p q*(2*red (ga p) (ga q)*(1-2*red (ga p) (ga q)*(GP q k-GP p k)^2))
open MvPolynomial in
lemma hdg (F : Facts) (k) (p) (hp : p<ng) (q) (hq : q<ng) : HI volume (fun x => 1*(dg k p x*dg k q x)) (hk k p q) := by
  have P := add_pos (F.f_ga.1 p hp) (F.f_ga.1 q hq)
  --> P : 0 < ga p + ga q
  refine ((hi_po P (MM p q) (X k*(X k*C 1)+X k*C (-GP p k-GP q k)+C (GP p k*GP q k))).mul (4*ga p*ga q*gs (ga p*ga q/(ga p+ga q)) (GP p) (GP q))).c (fun x => ?_) ?_
  --> x : Space
  --> ⊢ 1 * (dg k p x * dg k q x) = 4 * ga p * ga q * gs (ga p * ga q / (ga p + ga q)) (GP p) (GP q) * ((ev x) (X k * (X k * C 1) + X k * C (-(GP p).ofLp k - (GP q).ofLp k) + C ((GP p).ofLp k * (GP q).ofLp k)) * gs (ga p + ga q) (MM p q) x)
  · rw [dg, dg, mul_mul_mul_comm, g, g, gs_mul P]; simp [MM]; /-> ⊢ 2 * ga p * (x.ofLp k - (GP p).ofLp k) * (2 * ga q * (x.ofLp k - (GP q).ofLp k)) * (… * gs (ga p + ga q) (mid (ga p) (ga q) (GP p) (GP q)) x) = 4 * ga p * ga q * gs (ga p * ga q / (ga p + ga q)) (GP p) (GP q) * ((x.ofLp k * x.ofLp k + x.ofLp k * (-(GP p).ofLp k - (GP q).ofLp k) + (GP p).ofLp k * (GP q).ofLp k) * gs (ga p + ga q) (mid (ga p) (ga q) (GP p) (GP q)) x) -/ ring
  --> ⊢ hk k p q = 4 * ga p * ga q * gs (ga p * ga q / (ga p + ga q)) (GP p) (GP q) * ((Gs (MM p q) (1 / (2 * (ga p + ga q)))) (X k * (X k * C 1) + X k * C (-(GP p).ofLp k - (GP q).ofLp k) + C ((GP p).ofLp k * (GP q).ofLp k)) * gv (ga p + ga q))
  · simp only [LinearMap.map_add, Gs_X, Gs_C, pderiv_mul, pderiv_C, pderiv_X_self, one_mul, mul_zero, map_zero, hk, ove]
    --> ⊢ … * gv (ga p + ga q) * (2 * red (ga p) (ga q) * (1 - 2 * red (ga p) (ga q) * ((GP q).ofLp k - (GP p).ofLp k) ^ 2)) = 4 * ga p * ga q * gs (ga p * ga q / (ga p + ga q)) (GP p) (GP q) * (((MM p q).ofLp k * ((MM p q).ofLp k * 1 + 0) + 1 / (2 * (ga p + ga q)) * (1 + 0) + ((MM p q).ofLp k * (-(GP p).ofLp k - (GP q).ofLp k) + 0) + (GP p).ofLp k * (GP q).ofLp k) * gv (ga p + ga q))
    generalize gs _ _ _ = z; simp [MM, mid, red]; field_simp; /-> z : ℝ  ⊢ z * ga p * ga q * gv (ga p + ga q) * 2 ^ 2 * (ga p + ga q - ga p * ga q * 2 * ((GP q).ofLp k - (GP p).ofLp k) ^ 2) = z * ga p * ga q * gv (ga p + ga q) * 4 * (2 * (ga p * (GP p).ofLp k + ga q * (GP q).ofLp k) ^ 2 + (ga p + ga q) + (ga p + ga q) * 2 * (ga p * (GP p).ofLp k + ga q * (GP q).ofLp k) * (-(GP p).ofLp k - (GP q).ofLp k) + (ga p + ga q) ^ 2 * 2 * (GP q).ofLp k * (GP p).ofLp k) -/ ring
end Up
end
end
section
open MeasureTheory Finset Real
noncomputable section
open Numerics hiding df gf pc gv tl
namespace Up
open Equiv
attribute [local instance high] fpI
attribute [local irreducible] Psi P1 co
open Filter Topology in
lemma upper (F : Facts) {U : ℝ} (hU : 60/3.857+2*∑ p ∈ range ng, ∑ q ∈ range ng, dm p q*h1 p q-2*∑ c ∈ range 2, zz c*∑ p ∈ range ng, ∑ q ∈ range ng, dm p q*h2 c p q
    +∑ p ∈ range ng, (e2 p p+2*∑ q ∈ range p, e2 p q) < U) : ∃ ψ, states.IsState ψ ∧ states.energy ψ < U := by
  have P {p q} (hp : p<ng) (hq : q<ng) := add_pos (F.f_ga.1 p hp) (F.f_ga.1 q hq)
  --> P : ∀ {p q : ℕ}, p < ng → q < ng → 0 < ga p + ga q
  have np : 0<NZ := NZ_pos
  have N : HI volume (fun x => 1*Psi x^2) NZ := (one F (V := fun _ => 1) (G := g) (M := ov) (fun p hp q hq => (hi_gg (P hp hq) (GP p) (GP q)).c (fun x => one_mul _) (ove p q)) 0).c (fun x => by rw [P1g])
    (by rw [NZ]; sc σ h; /-> σ : Perm I;  h : σ ∈ univ  ⊢ co σ ^ 2 = co σ ^ 2 * B ov (gu (↑(σ 0) % 9)) (gu (↑(σ 0) % 9)) -/ rw [orth F (by omega) (by omega), if_pos rfl, mul_one])
  have C (c i) := one F (V := fun x => 1/‖x-RC c‖) (G := g) (M := h2 c) (fun p hp q hq => ((hi_nuc (P hp hq) (MM p q) (RC c)).mul (gs (ga p*ga q/(ga p+ga q)) (GP p) (GP q))).c
    (fun x => by rw [g, g, gs_mul (P hp hq), MM]; ring) (by simp [h2, ove, RC, ax_sq, MMe, mul_assoc])) i
  --> C : ∀ (c : ℕ) (i : I), HI volume (fun x => 1 / ‖x i - RC c‖ * P1 i g x ^ 2) (∑ σ, co σ ^ 2 * B (h2 c) (gu (↑(σ i) % 9)) (gu (↑(σ i) % 9)))
  have V := (((N.mul (60/3.857)).add ((HI.sum univ fun i _ => HI.sum univ fun j _ => two F i j).mul (1/2))).sub (HI.sum (range 2) fun c _ => (HI.sum univ fun i _ => C c i).mul (zz c))).c
    (g := fun x => states.potential x*Psi x^2) (fun x => by simp only [pot_eq, P1g, ← sum_mul, ← mul_assoc]; ring) rfl
  --> V : HI volume (fun x => states.potential x * Psi x ^ 2) (60 / 3.857 * NZ + 1 / 2 * ∑ i, ∑ i_1, ∑ σ, co σ ^ 2 * X2 ↑(σ i) ↑(σ i_1) - ∑ i ∈ range 2, zz i * ∑ i_1, ∑ σ, co σ ^ 2 * B (h2 i) (gu (↑(σ i_1) % 9)) (gu (↑(σ i_1) % 9)))
  simp only [sum1, sum2] at V
  --> V : HI volume … (60 / 3.857 * NZ + 1 / 2 * (NZ * (2 * ∑ p ∈ range ng, (e2 p p + 2 * ∑ q ∈ range p, e2 p q))) - ∑ x ∈ range 2, zz x * (NZ * (2 * ∑ p ∈ range ng, ∑ q ∈ range ng, dm p q * h2 x p q)))
  have K (i k) := one F (V := fun _ => 1) (hdg F k) i
  --> K : ∀ (i : I) (k : Fin 3), HI volume (fun x => 1 * P1 i (dg k) x ^ 2) (∑ σ, co σ ^ 2 * B (hk k) (gu (↑(σ i) % 9)) (gu (↑(σ i) % 9)))
  simp only [← Psi_d, one_mul] at K
  --> K : ∀ (i : I) (k : Fin 3), HI volume (fun x => (fderiv ℝ Psi x) (Pi.single i (ee k)) ^ 2) …
  have Pc : ContDiff ℝ (⊤:ℕ∞) Psi := Psi_cd
  have c1 : ContDiff ℝ 1 Psi := Psi_cd
  have Pp := Psi_pauli; have Ps := Psi_spin
  --> Pp : Pauli 9 Psi;  Ps : PureSpin 9 Psi
  have KS (k) : ∑ i, ∫ x, fderiv ℝ Psi x (Pi.single i (ee k))^2 = NZ*(2*∑ p ∈ range ng, ∑ q ∈ range ng, dm p q*hk k p q) := (sum_congr rfl fun i _ => (K i k).e).trans (sum1 (hk k))
  replace K (i k) := (K i k).i
  --> K : ∀ (i : I) (k : Fin 3), Integrable (fun x => (fderiv ℝ Psi x) (Pi.single i (ee k)) ^ 2) volume
  clear C
  generalize NZ = NZ' at *
  --> NZ' : ℝ;  np : 0 < NZ';  N : HI volume (fun x => 1 * Psi x ^ 2) NZ'
  --> V : HI volume … (60 / 3.857 * NZ' + 1 / 2 * (NZ' * …) - ∑ x ∈ range 2, zz x * (NZ' * …))
  --> KS : ∀ (k : Fin 3), … = NZ' * …
  generalize Psi = Psi at *
  --> Psi : Cf → ℝ
  let b : ContDiffBump (0:Space) := default
  obtain ⟨χ, cd, s, o, sy⟩ : ∃ χ : Cf → ℝ, ContDiff ℝ (⊤:ℕ∞) χ ∧ HasCompactSupport χ ∧ χ 0 = 1 ∧ ∀ (t : ℝ) (x : Cf) (σ : Perm I), χ (t • (x ∘ σ)) = χ (t • x) :=
    ⟨fun x => ∏ i, b (x i), contDiff_prod fun i _ => b.contDiff.comp (contDiff_apply ℝ Space i), .intro (isCompact_univ_pi fun _ => b.hasCompactSupport) fun x h => by
      --> x : Cf;  h : x ∉ Set.univ.pi fun x => tsupport ↑b  ⊢ ∏ i, ↑b (x i) = 0
      obtain ⟨i, h⟩ := not_forall.1 (mt Set.mem_univ_pi.2 h); /-> i : Fin 18;  h : x i ∉ tsupport ↑b -/ exact prod_eq_zero (mem_univ i) (image_eq_zero_of_notMem_tsupport h),
      prod_eq_one fun _ _ => b.one_of_mem_closedBall (by simpa using b.rIn_pos.le), fun t x σ => Equiv.prod_comp σ fun i => b (t • x i)⟩
  have mm {f : Cf → ℝ} (c : Continuous f) (i : Integrable (fun x => f x^2) volume) : MemLp f 2 volume := (memLp_two_iff_integrable_sq c.aestronglyMeasurable).2 i
  have m1 : MemLp Psi 2 volume := mm c1.continuous (N.c (g := fun x => Psi x^2) (fun x => (one_mul _).symm) rfl).i
  have m2 (i : I) (k : Fin 3) : MemLp (fun x => fderiv ℝ Psi x (Pi.single i (ee k))) 2 volume := mm ((c1.continuous_fderiv one_ne_zero).clm_apply continuous_const) (K i k)
  have cd1 : ContDiff ℝ 1 χ := cd.of_le (by simp)
  have LK (i : I) (k : Fin 3) := lim_kin (E := Cf) (μ := volume) (χ := χ) (f := Psi) (Pi.single i (ee k)) cd1 s o (c1.differentiable one_ne_zero) m1 (m2 i k)
  --> LK : ∀ (i : I) (k : Fin 3), (∀ (t : ℝ), Integrable (fun x => (fderiv ℝ (fun x => χ (t • x) * Psi x) x) (Pi.single i (ee k)) ^ 2) volume) ∧ Tendsto (fun t => ∫ (x : Cf), (fderiv ℝ (fun x => χ (t • x) * Psi x) x) (Pi.single i (ee k)) ^ 2) (𝓝[≠] 0) (𝓝 (∫ (x : Cf), (fderiv ℝ Psi x) (Pi.single i (ee k)) ^ 2))
  have LV := lim_pot cd.continuous s o V
  --> LV : (∀ (t : ℝ), Integrable (fun x => states.potential x * (χ (t • x) * Psi x) ^ 2) volume) ∧ Tendsto (fun t => ∫ (x : Cf), states.potential x * (χ (t • x) * Psi x) ^ 2) (𝓝[≠] 0) (𝓝 (60 / 3.857 * NZ' + 1 / 2 * (NZ' * (2 * ∑ p ∈ range ng, (e2 p p + 2 * ∑ q ∈ range p, e2 p q))) - ∑ x ∈ range 2, zz x * (NZ' * (2 * ∑ p ∈ range ng, ∑ q ∈ range ng, dm p q * h2 x p q))))
  have LN := (lim_pot cd.continuous s o N).2
  --> LN : Tendsto (fun t => ∫ (x : Cf), 1 * (χ (t • x) * Psi x) ^ 2) (𝓝[≠] 0) (𝓝 NZ')
  have L := ((tendsto_finset_sum univ fun i _ => tendsto_finset_sum univ fun k _ => (LK i k).2.const_mul (1/2)).add LV.2).div LN np.ne'
  obtain ⟨t, lt, ps, t0⟩ := ((L.eventually_lt_const (u := U) (lt_of_eq_of_lt (by
    have e : ∑ p ∈ range ng, ∑ q ∈ range ng, dm p q*h1 p q = 1/2*∑ k, ∑ p ∈ range ng, ∑ q ∈ range ng, dm p q*hk k p q := by
      simp only [Fin.sum_univ_three, ← sum_add_distrib, mul_sum, h1, hk, d2e, nsq, PiLp.sub_apply]; scr
    rw [div_eq_iff np.ne', e, sum_comm]; simp only [← mul_sum, KS]; simp only [Fin.sum_univ_three, sum_range_succ _ 1, sum_range_one]; ring) hU)).and ((LN.eventually_const_lt np).and self_mem_nhdsWithin)).exists
  --> t : ℝ
  --> lt : ((fun x => (∑ c, ∑ c_1, 1 / 2 * ∫ (x_1 : Cf), (fderiv ℝ (fun x_2 => χ (x • x_2) * Psi x_2) x_1) (Pi.single c (ee c_1)) ^ 2) + ∫ (x_1 : Cf), states.potential x_1 * (χ (x • x_1) * Psi x_1) ^ 2) / fun t => ∫ (x : Cf), 1 * (χ (t • x) * Psi x) ^ 2) t < U
  --> ps : 0 < ∫ (x : Cf), 1 * (χ (t • x) * Psi x) ^ 2;  t0 : t ∉ {0}
  simp only [Pi.div_apply, one_mul] at lt ps
  --> lt : ((∑ c, ∑ c_1, 1 / 2 * ∫ (x : Cf), (fderiv ℝ (fun x => χ (t • x) * Psi x) x) (Pi.single c (ee c_1)) ^ 2) + ∫ (x : Cf), states.potential x * (χ (t • x) * Psi x) ^ 2) / ∫ (x : Cf), (χ (t • x) * Psi x) ^ 2 < U
  --> ps : 0 < ∫ (x : Cf), (χ (t • x) * Psi x) ^ 2
  set n := ∫ x, (χ (t • x)*Psi x)^2
  have q : (√n)⁻¹^2 = n⁻¹ := by rw [inv_pow, sq_sqrt ps.le]
  have D : ContDiff ℝ (⊤:ℕ∞) fun x => χ (t • x)*Psi x := (cd.comp (by fun_prop)).mul Pc
  refine ⟨fun x => (√n)⁻¹*(χ (t • x)*Psi x), ⟨contDiff_const.mul D, (s.comp_smul t0).mul_right.mul_left, ⟨fun i j a b x => ?_, fun j h x => ?_⟩, ?_⟩, lt_of_eq_of_lt ?_ lt⟩
  --> i j : Fin 18;  a : i ≠ j;  b : ↑i < 9 ↔ ↑j < 9;  x : Fin 18 → Space
  --> ⊢ (fun x => (√n)⁻¹ * (χ (t • x) * Psi x)) (x ∘ ⇑(swap i j)) = -(fun x => (√n)⁻¹ * (χ (t • x) * Psi x)) x
  · simp only [sy, Pp i j a b x, mul_neg]
  --> j : Fin 18;  h : 9 ≤ ↑j;  x : Fin 18 → Space
  --> ⊢ (fun x => (√n)⁻¹ * (χ (t • x) * Psi x)) x = ∑ i with ↑i < 9, (fun x => (√n)⁻¹ * (χ (t • x) * Psi x)) (x ∘ ⇑(swap i j))
  · simp only [sy, ← mul_sum]; /-> ⊢ (√n)⁻¹ * (χ (t • x) * Psi x) = (√n)⁻¹ * (χ (t • x) * ∑ i with ↑i < 9, Psi (x ∘ ⇑(swap i j))) -/ rw [← Ps j h x]
  --> ⊢ ∫ (x : Fin 18 → Space), (fun x => (√n)⁻¹ * (χ (t • x) * Psi x)) x ^ 2 = 1
  · simp only [mul_pow (√n)⁻¹, integral_const_mul, q]; /-> ⊢ n⁻¹ * ∫ (a : Fin 18 → Space), (χ (t • a) * Psi a) ^ 2 = 1 -/ exact inv_mul_cancel₀ ps.ne'
  --> ⊢ (states.energy fun x => (√n)⁻¹ * (χ (t • x) * Psi x)) = ((∑ c, ∑ c_1, 1 / 2 * ∫ (x : Cf), (fderiv ℝ (fun x => χ (t • x) * Psi x) x) (Pi.single c (ee c_1)) ^ 2) + ∫ (x : Cf), states.potential x * (χ (t • x) * Psi x) ^ 2) / n
  · refine ((((HI.sum univ fun i _ => HI.sum univ fun k _ => (HI.of ((LK i k).1 t)).mul (1/2)).add (.of (LV.1 t))).mul n⁻¹).c (fun x => ?_) (inv_mul_eq_div _ _).symm).e
    --> x : Cf
    --> ⊢ kinetic states.mass (fun x => (√n)⁻¹ * (χ (t • x) * Psi x)) x + states.potential x * (fun x => (√n)⁻¹ * (χ (t • x) * Psi x)) x ^ 2 = n⁻¹ * (∑ i, ∑ i_1, 1 / 2 * … (Pi.single i (ee i_1)) ^ 2 + …)
    rw [kin_eq, fderiv_const_mul (D.differentiable (by simp) x)]
    --> ⊢ ∑ i, ∑ k, 1 / 2 * ((√n)⁻¹ • fderiv ℝ (fun x => χ (t • x) * Psi x) x) (Pi.single i (ee k)) ^ 2 + … = …
    simp only [ContinuousLinearMap.smul_apply, smul_eq_mul, mul_pow (√n)⁻¹, q, ← mul_sum]; /-> ⊢ 1 / 2 * (n⁻¹ * ∑ i, ∑ i_1, …) + states.potential x * (n⁻¹ * (χ (t • x) * Psi x) ^ 2) = n⁻¹ * (1 / 2 * ∑ i, ∑ i_1, (fderiv ℝ (fun x => χ (t • x) * Psi x) x) (Pi.single i (ee i_1)) ^ 2 + …) -/ ring
end Up
end
end
section
open MeasureTheory Finset Real
noncomputable section
open Numerics hiding df gf pc gv tl
open HS (ix)
open RealInnerProductSpace
def TH (c t : ℕ) (z : Space) := cw t*Th c t (‖z-RC c‖^2)
lemma TH_eq (c t z) : TH c t z = ∑ j ∈ range 9, cw t*thc c t j*gs (the c t j) (RC c) z := by simp only [TH, Th, mul_sum, mul_assoc, gs_ge]
def mf (c t : ℕ) (z : Space) := ∑ d ∈ range 2, ∑ n ∈ range 12, mc c t d n*gs (me c t n) (RC d) z
def hf (c t : ℕ) (a : Ix) (k : ℕ) (z : Space) := ∑ n ∈ range 12, hc c t a.1 k n*Rf c a.1 a.2 (ge (he c t n)) z
def Vm (c t : ℕ) (x : Space) := ∑ d ∈ range 2, ∑ n ∈ range 12, ∑ j ∈ range 9, vc c t d n j*ge (ve c t n j) (‖x-RC d‖^2)
def Vs (c t : ℕ) (x : Space) := ∑ j ∈ range 9, wc c t j*ge (we c t j) (‖x-RC c‖^2)
def VV (x : Space) := ∑ c ∈ range 2, Vc c (‖x-RC c‖^2)
def kx (c t : ℕ) (a : Ix) (k : ℕ) := ∫ z, TH c t z*mf c t z*hf c t a k z
lemma ae_dist : ∀ᵐ x : Cf, ∀ i j, i ≠ j → x i ≠ x j := …  -- left out, as it's proved elsewhere
namespace Facts
variable (F : Facts) {c t : ℕ}
include F
lemma ker (h : c<2) (ht : t<nt) (x : Cf) (p : ℝ) (X : Ix → ℕ → ℝ) : ∃ f, HI volume f
    (p^2*(2*∑ i, (Vm c t (x i)+Vs c t (x i))-Numerics.em c t)+∑ a ∈ ix 17, ∑ k ∈ range 24, (2*p*X a k*(∑ i, Rf c a.1 a.2 (∑ n ∈ range 12, hc c t a.1 k n • ∑ j ∈ range 9, gc c t a.1 n j • ge (gx c t n j)) (x i)-kx c t a k)
      -∑ q ∈ range 24, X a k*X a q*∑ n ∈ range 12, ∑ m ∈ range 12, hc c t a.1 k n*hc c t a.1 q m*jp c t a.1 n m)) ∧
    ∀ z, f z ≤ p^2*TH c t z*((∑ i, gs (tb t) (x i) z)^2-∑ i, gs (tb t) (x i) z^2) := by
  have b := (F.f_t t ht).1
  --> b : 0 < tb t
  have τ {j} (k : j ∈ range 9) := F.f_the c h t ht j (mr k)
  --> τ : ∀ {j : ℕ}, j ∈ range 9 → 0 ≤ the c t j
  have e1 {n} (k : n ∈ range 12) := (F.f_he c h t ht n (mr k)).1
  --> e1 : ∀ {n : ℕ}, n ∈ range 12 → 0 < he c t n
  have e2 {n} (k : n ∈ range 12) := (F.f_he c h t ht n (mr k)).2.1
  --> e2 : ∀ {n : ℕ}, n ∈ range 12 → 0 < me c t n
  have tm (z) : TH c t z*mf c t z = ∑ d ∈ range 2, ∑ n ∈ range 12, ∑ j ∈ range 9, cw t*thc c t j*mc c t d n*gs (the c t j+me c t n) (RC d) z := by
    simp only [mf, mul_sum]; sc d hd; sc n hn; rw [TH_eq, sum_mul]; sc j hj; rw [gs_add]
    --> d : ℕ;  hd : d ∈ range 2;  n : ℕ;  hn : n ∈ range 12;  j : ℕ;  hj : j ∈ range 9
    --> ⊢ cw t * thc c t j * gs (the c t j) (RC c) z * (mc c t d n * gs (me c t n) (RC d) z) = cw t * thc c t j * mc c t d n * (gs (the c t j) (RC d) z * gs (me c t n) (RC d) z)
    rcases F.f_mc c h t ht d (mr hd) n (mr hn) j (mr hj) with e | e | e <;> rw [e]
    --> e : d = c
    --> ⊢ … * (mc c t c n * gs (me c t n) (RC c) z) = cw t * thc c t j * mc c t c n * (gs (the c t j) (RC c) z * gs (me c t n) (RC c) z)
    · ring
    --> e : the c t j = 0
    --> ⊢ cw t * thc c t j * gs 0 (RC c) z * … = cw t * thc c t j * mc c t d n * (gs 0 (RC d) z * gs (me c t n) (RC d) z)
    · simp [gs, mul_assoc]
    --> e : mc c t d n = 0  ⊢ … * (0 * gs (me c t n) (RC d) z) = cw t * thc c t j * 0 * …
    · ring
  have mg {b} (hb : 0<b) (y) : HI volume (fun z => TH c t z*mf c t z*gs b y z) (∑ d ∈ range 2, ∑ n ∈ range 12, ∑ j ∈ range 9, cw t*thc c t j*mc c t d n*(ge (red (the c t j+me c t n) b) (‖y-RC d‖^2)*gv (the c t j+me c t n+b))) :=
    (HI.sum _ fun d _ => HI.sum _ fun n hn => HI.sum _ fun j hj => (hi_gg (a := the c t j+me c t n) (b := b) (by linarith [τ hj, e2 hn]) (RC d) y).mul _).c (fun z => by rw [tm]; simp only [sum_mul, mul_assoc]) rfl
  have A (y) : HI volume (fun z => TH c t z*mf c t z*gs (tb t) y z) (Vm c t y) := (mg b y).c (fun _ => rfl) (by simp only [Vm, vc, ve, Ngv]; /-> y : Space  ⊢ ∑ d ∈ range 2, ∑ n ∈ range 12, ∑ j ∈ range 9, cw t * thc c t j * mc c t d n * gv (the c t j + me c t n + tb t) * ge (red (the c t j + me c t n) (tb t)) (‖y - RC d‖ ^ 2) = ∑ d ∈ range 2, ∑ n ∈ range 12, ∑ j ∈ range 9, cw t * thc c t j * mc c t d n * (ge (red (the c t j + me c t n) (tb t)) (‖y - RC d‖ ^ 2) * gv (the c t j + me c t n + tb t)) -/ scr)
  have B : HI volume (fun z => TH c t z*mf c t z*mf c t z) (Numerics.em c t) := by
    refine (HI.sum (range 2) fun d _ => HI.sum (range 12) fun n hn => HI.sum (range 9) fun j hj => (HI.sum (range 2) fun f _ => HI.sum (range 12) fun m hm =>
      (hi_gg (a := the c t j+me c t n) (b := me c t m) (by linarith [τ hj, e2 hn, e2 hm]) (RC d) (RC f)).mul (mc c t f m)).mul (cw t*thc c t j*mc c t d n)).c (fun z => ?_) ?_
    --> z : Space
    --> ⊢ TH c t z * mf c t z * mf c t z = ∑ i ∈ range 2, ∑ i_1 ∈ range 12, ∑ i_2 ∈ range 9, cw t * thc c t i_2 * mc c t i i_1 * ∑ i_3 ∈ range 2, ∑ i_4 ∈ range 12, mc c t i_3 i_4 * (gs (the c t i_2 + me c t i_1) (RC i) z * gs (me c t i_4) (RC i_3) z)
    · rw [tm]; simp only [sum_mul]; simp only [mf, mul_sum]; /-> ⊢ ∑ x ∈ range 2, ∑ x_1 ∈ range 12, ∑ i ∈ range 9, ∑ x_2 ∈ range 2, ∑ i_1 ∈ range 12, cw t * thc c t i * mc c t x x_1 * gs (the c t i + me c t x_1) (RC x) z * (mc c t x_2 i_1 * gs (me c t i_1) (RC x_2) z) = ∑ x ∈ range 2, ∑ x_1 ∈ range 12, ∑ x_2 ∈ range 9, ∑ x_3 ∈ range 2, ∑ i ∈ range 12, cw t * thc c t x_2 * mc c t x x_1 * (mc c t x_3 i * (gs (the c t x_2 + me c t x_1) (RC x) z * gs (me c t i) (RC x_3) z)) -/ scr
    --> ⊢ Numerics.em c t = ∑ i ∈ range 2, ∑ i_1 ∈ range 12, ∑ i_2 ∈ range 9, cw t * thc c t i_2 * mc c t i i_1 * ∑ i_3 ∈ range 2, ∑ i_4 ∈ range 12, mc c t i_3 i_4 * (gs ((the c t i_2 + me c t i_1) * me c t i_4 / (the c t i_2 + me c t i_1 + me c t i_4)) (RC i) (RC i_3) * gv (the c t i_2 + me c t i_1 + me c t i_4))
    · simp only [Numerics.em, show ∀ a d f, gs a (RC d) (RC f) = ge a ((zc d-zc f)^2) from fun a d f => by rw [gs_comm, gs_ge, RC, RC, ax_d], red, Ngv]
  have S (y) : HI volume (fun z => TH c t z*gs (tb t) y z^2) (-2*Vs c t y) :=
    (HI.sum (range 9) fun j hj => (hi_gg (a := the c t j) (b := tb t+tb t) (by linarith [τ hj]) (RC c) y).mul (cw t*thc c t j)).c (fun z => by simp only [TH_eq, sum_mul, gs_add]; scr) (by simp only [Vs, mul_sum, wc, we, red, gs_ge, Ngv]; /-> y : Space  ⊢ ∑ i ∈ range 9, -2 * (-(cw t * thc c t i * gv (the c t i + (tb t + tb t))) / 2 * ge (the c t i * (tb t + tb t) / (the c t i + (tb t + tb t))) (‖y - RC c‖ ^ 2)) = ∑ i ∈ range 9, cw t * thc c t i * (ge (the c t i * (tb t + tb t) / (the c t i + (tb t + tb t))) (‖y - RC c‖ ^ 2) * gv (the c t i + (tb t + tb t))) -/ scr)
  have G {a} (ha : a ∈ ix 17) (k y) : HI volume (fun z => TH c t z*hf c t a k z*gs (tb t) y z) (Rf c a.1 a.2 (∑ n ∈ range 12, hc c t a.1 k n • ∑ j ∈ range 9, gc c t a.1 n j • ge (gx c t n j)) y) := by
    refine (HI.sum (range 12) fun n hn => HI.sum (range 9) fun j hj => (Harm.conv (p := YY a.1 a.2) (F.H.h _ (ix1 ha) _ (ix2 ha)) (a := the c t j+he c t n) (b := tb t) (by linarith [τ hj, e1 hn]) (RC c) y).mul (hc c t a.1 k n*(cw t*thc c t j))).c (fun z => ?_) ?_
    --> z : Space
    --> ⊢ … = ∑ i ∈ range 12, ∑ i_1 ∈ range 9, hc c t a.fst k i * (cw t * thc c t i_1) * ((ev (z - RC c)) (YY a.fst a.snd) * gs (the c t i_1 + he c t i) (RC c) z * gs (tb t) y z)
    · rw [hf, mul_sum]; simp only [TH_eq, sum_mul, Rf_ap, gs_ge, ge_add]; /-> ⊢ ∑ x ∈ range 12, ∑ i ∈ range 9, cw t * thc c t i * ge (the c t i) (‖z - RC c‖ ^ 2) * (hc c t a.fst k x * ((ev (z - RC c)) (YY a.fst a.snd) * ge (he c t x) (‖z - RC c‖ ^ 2))) * ge (tb t) (‖z - y‖ ^ 2) = ∑ x ∈ range 12, ∑ x_1 ∈ range 9, hc c t a.fst k x * (cw t * thc c t x_1) * ((ev (z - RC c)) (YY a.fst a.snd) * (ge (the c t x_1) (‖z - RC c‖ ^ 2) * ge (he c t x) (‖z - RC c‖ ^ 2)) * ge (tb t) (‖z - y‖ ^ 2)) -/ scr
    --> ⊢ (Rf c a.fst a.snd) … y = ∑ i ∈ range 12, ∑ i_1 ∈ range 9, hc c t a.fst k i * (cw t * thc c t i_1) * ((ev (y - RC c)) (YY a.fst a.snd) * ((tb t / (the c t i_1 + he c t i + tb t)) ^ a.fst * gv (the c t i_1 + he c t i + tb t) * gs ((the c t i_1 + he c t i) * tb t / (the c t i_1 + he c t i + tb t)) (RC c) y))
    · simp only [Rf_ap, Finset.sum_apply, Pi.smul_apply, smul_eq_mul, mul_sum, gc, gx, red, gs_ge, Ngv]; /-> ⊢ ∑ x ∈ range 12, ∑ i ∈ range 9, (ev (y - RC c)) (YY a.fst a.snd) * (hc c t a.fst k x * (cw t * thc c t i * ((tb t / (the c t i + he c t x + tb t)) ^ a.fst * gv (the c t i + he c t x + tb t)) * ge ((the c t i + he c t x) * tb t / (the c t i + he c t x + tb t)) (‖y - RC c‖ ^ 2))) = ∑ i ∈ range 12, ∑ i_1 ∈ range 9, … * ((ev (y - RC c)) (YY a.fst a.snd) * (… * ge … (‖y - RC c‖ ^ 2))) -/ scr
  have K (a k) : HI volume (fun z => TH c t z*mf c t z*hf c t a k z) (kx c t a k) := by
    have i : Integrable fun z => TH c t z*mf c t z := by
      simp only [tm]; /-> ⊢ Integrable (fun z => ∑ d ∈ range 2, ∑ n ∈ range 12, ∑ j ∈ range 9, cw t * thc c t j * mc c t d n * gs (the c t j + me c t n) (RC d) z) volume -/ exact (HI.sum _ fun d _ => HI.sum _ fun n hn => HI.sum _ fun j hj => (hi_gs (by linarith [τ hj, e2 hn]) _).mul _).i
    refine .of ?_; simp only [hf, mul_sum, mul_left_comm _ (hc _ _ _ _ _)]
    --> ⊢ Integrable (fun z => ∑ x ∈ range 12, hc c t a.fst k x * (TH c t z * mf c t z * (Rf c a.fst a.snd) (ge (he c t x)) z)) volume
    refine integrable_finset_sum _ fun n hn => .const_mul ?_ _
    --> n : ℕ;  hn : n ∈ range 12
    --> ⊢ Integrable (fun z => TH c t z * mf c t z * (Rf c a.fst a.snd) (ge (he c t n)) z) volume
    obtain ⟨m, C, _, k⟩ := (Mj.gauss le_rfl le_rfl).bd (e1 hn) c a.1 a.2
    --> m : Measurable ((Rf c a.fst a.snd) (ge (he c t n)));  C : ℝ;  left✝ : 0 ≤ C
    --> k : ∀ (x : Space), |(Rf c a.fst a.snd) (ge (he c t n)) x| ≤ C * (fun x => 1) x
    exact i.mul_bdd m.aestronglyMeasurable (.of_forall k)
  have J {a d} (ha : a ∈ ix 17) (hd : d ∈ ix 17) (k q) : HI volume (fun z => TH c t z*(hf c t a k z*hf c t d q z)) (if a=d then ∑ n ∈ range 12, ∑ m ∈ range 12, hc c t a.1 k n*hc c t a.1 q m*jp c t a.1 n m else 0) := by
    refine (HI.sum (range 12) fun n hn => HI.sum (range 12) fun m hm => HI.sum (range 9) fun j hj => (F.orthg (ix1 ha) (ix2 ha) (ix1 hd) (ix2 hd) c (a := the c t j+he c t n) (b := he c t m) (by linarith [τ hj, e1 hn, e1 hm])).mul (hc c t a.1 k n*hc c t d.1 q m*(cw t*thc c t j))).c (fun z => ?_) ?_
    --> z : Space
    --> ⊢ … = ∑ i ∈ range 12, ∑ i_1 ∈ range 12, ∑ i_2 ∈ range 9, hc c t a.fst k i * hc c t d.fst q i_1 * (cw t * thc c t i_2) * ((Rf c a.fst a.snd) (ge (the c t i_2 + he c t i)) z * (Rf c d.fst d.snd) (ge (he c t i_1)) z)
    · rw [hf, hf, sum_mul_sum]; simp only [mul_sum]; simp only [TH_eq, sum_mul, Rf_ap, gs_ge, ge_add]; scr
    --> ⊢ … = ∑ i ∈ range 12, ∑ i_1 ∈ range 12, ∑ i_2 ∈ range 9, hc c t a.fst k i * hc c t d.fst q i_1 * (cw t * thc c t i_2) * if a.fst = d.fst ∧ a.snd = d.snd then 4 * π * Numerics.tl (2 * a.fst + 2) (the c t i_2 + he c t i + he c t i_1) 0 else 0
    · by_cases e : a=d
      --> e : a = d
      · simp only [e, and_self, if_true, jp, mul_sum]; /-> ⊢ ∑ x ∈ range 12, ∑ x_1 ∈ range 12, ∑ i ∈ range 9, hc c t d.fst k x * hc c t d.fst q x_1 * (cw t * thc c t i * (4 * π * Numerics.tl (2 * d.fst + 2) (the c t i + he c t x + he c t x_1) 0)) = ∑ x ∈ range 12, ∑ x_1 ∈ range 12, ∑ x_2 ∈ range 9, hc c t d.fst k x * hc c t d.fst q x_1 * (cw t * thc c t x_2) * (4 * π * Numerics.tl (2 * d.fst + 2) (the c t x_2 + he c t x + he c t x_1) 0) -/ scr
      --> e : ¬a = d
      have : ¬(a.1=d.1 ∧ a.2=d.2) := fun k => e (Sigma.ext k.1 (heq_of_eq k.2))
      simp only [if_neg e, if_neg this, mul_zero, sum_const_zero]
  refine ⟨_, ((((((HI.sum univ fun i _ => A (x i)).mul 2).sub (HI.sum univ fun i _ => S (x i))).sub B).mul (p^2)).add (HI.sum (ix 17) fun a ha => HI.sum (range 24) fun k _ =>
    (((HI.sum univ fun i _ => G ha k (x i)).sub (K a k)).mul (2*p*X a k)).sub (HI.sum (ix 17) fun d hd => HI.sum (range 24) fun q _ => (J ha hd k q).mul (X a k*X d q)))).c (fun _ => rfl) ?_, fun z => ?_⟩
  · refine congrArg₂ _ (by simp only [sum_add_distrib, ← mul_sum]; ring) ?_
    --> ⊢ … = ∑ i ∈ ix 17, ∑ i_1 ∈ range 24, (2 * p * X i i_1 * (∑ i_2, (Rf c i.fst i.snd) (∑ n ∈ range 12, hc c t i.fst i_1 n • ∑ j ∈ range 9, gc c t i.fst n j • ge (gx c t n j)) (x i_2) - kx c t i i_1) - ∑ i_2 ∈ ix 17, ∑ i_3 ∈ range 24, X i i_1 * X i_2 i_3 * if i = i_2 then ∑ n ∈ range 12, ∑ m ∈ range 12, hc c t i.fst i_1 n * hc c t i.fst i_3 m * jp c t i.fst n m else 0)
    sc a ha; sc k hk; rw [sum_eq_single_of_mem a ha fun d _ e => by simp [e.symm]]; /-> a : (_ : ℕ) × ℕ;  ha : a ∈ ix 17;  k : ℕ;  hk : k ∈ range 24  ⊢ … - … = 2 * p * X a k * (∑ i, (Rf c a.fst a.snd) (∑ n ∈ range 12, hc c t a.fst k n • ∑ j ∈ range 9, gc c t a.fst n j • ge (gx c t n j)) (x i) - kx c t a k) - ∑ i ∈ range 24, X a k * X a i * if a = a then ∑ n ∈ range 12, ∑ m ∈ range 12, hc c t a.fst k n * hc c t a.fst i m * jp c t a.fst n m else 0 -/ simp only [if_true]
  --> z : Space
  --> ⊢ p ^ 2 * (2 * ∑ i, TH c t z * mf c t z * gs (tb t) (x i) z - ∑ i, TH c t z * gs (tb t) (x i) z ^ 2 - TH c t z * mf c t z * mf c t z) + ∑ i ∈ ix 17, ∑ i_1 ∈ range 24, (2 * p * X i i_1 * (∑ i_2, TH c t z * hf c t i i_1 z * gs (tb t) (x i_2) z - TH c t z * mf c t z * hf c t i i_1 z) - ∑ i_2 ∈ ix 17, ∑ i_3 ∈ range 24, X i i_1 * X i_2 i_3 * (TH c t z * (hf c t i i_1 z * hf c t i_2 i_3 z))) ≤ …
  · have P : 0 ≤ TH c t z := mul_nonneg (F.f_t t ht).2 (F.Th_nn h ht (norm_nonneg _))
    simp only [← mul_sum]
    --> ⊢ p ^ 2 * (2 * (TH c t z * mf c t z * ∑ i, gs (tb t) (x i) z) - TH c t z * ∑ i, gs (tb t) (x i) z ^ 2 - TH c t z * mf c t z * mf c t z) + ∑ x_1 ∈ ix 17, ∑ x_2 ∈ range 24, (2 * p * X x_1 x_2 * (TH c t z * hf c t x_1 x_2 z * ∑ i, gs (tb t) (x i) z - TH c t z * mf c t z * hf c t x_1 x_2 z) - ∑ i ∈ ix 17, ∑ i_1 ∈ range 24, X x_1 x_2 * X i i_1 * (TH c t z * (hf c t x_1 x_2 z * hf c t i i_1 z))) ≤ …
    generalize TH c t z = θ at P ⊢; generalize ∑ i, gs (tb t) (x i) z = g
    --> θ : ℝ;  P : 0 ≤ θ;  g : ℝ
    --> ⊢ p ^ 2 * (2 * (θ * mf c t z * g) - θ * ∑ i, gs (tb t) (x i) z ^ 2 - θ * mf c t z * mf c t z) + ∑ x ∈ ix 17, ∑ x_1 ∈ range 24, (2 * p * X x x_1 * (θ * hf c t x x_1 z * g - θ * mf c t z * hf c t x x_1 z) - ∑ i ∈ ix 17, ∑ i_1 ∈ range 24, X x x_1 * X i i_1 * (θ * (hf c t x x_1 z * hf c t i i_1 z))) ≤ p ^ 2 * θ * (g ^ 2 - ∑ i, gs (tb t) (x i) z ^ 2)
    have e (a k d q) : X a k*X d q*(θ*(hf c t a k z*hf c t d q z)) = θ*(X a k*hf c t a k z)*(X d q*hf c t d q z) := by ring
    have f (a k) : 2*p*X a k*(θ*hf c t a k z*g-θ*mf c t z*hf c t a k z) = 2*p*θ*(g-mf c t z)*(X a k*hf c t a k z) := by ring
    simp only [e, f, sum_sub_distrib, ← mul_sum, ← sum_mul]
    --> ⊢ … + (2 * p * θ * (g - mf c t z) * ∑ i ∈ ix 17, ∑ i_1 ∈ range 24, X i i_1 * hf c t i i_1 z - (θ * ∑ i ∈ ix 17, ∑ i_1 ∈ range 24, X i i_1 * hf c t i i_1 z) * ∑ i ∈ ix 17, ∑ i_1 ∈ range 24, X i i_1 * hf c t i i_1 z) ≤ …
    linarith [mul_nonneg P (sq_nonneg (p*(g-mf c t z)-∑ a ∈ ix 17, ∑ k ∈ range 24, X a k*hf c t a k z))]
lemma onsager (x : Cf) (hx : ∀ i j, i ≠ j → x i ≠ x j) (p : ℝ) (X : ℕ → Ix → ℕ → ℝ) :
    (∑ i, VV (x i))*p^2-(∑ c ∈ range 2, ∑ t ∈ range nt, Numerics.em c t)/2*p^2+∑ c ∈ range 2, (∑ a ∈ ix 17, ∑ k ∈ range 24, ((∑ i, Rf c a.1 a.2 (Gk c a.1 k) (x i))*p*X c a k-1/2*(X c a k*X c a k))
      -∑ a ∈ ix 17, ∑ k ∈ range 24, (∑ t ∈ range nt, kx c t a k)*(p*X c a k)) ≤ 1/2*(∑ i, ∑ j, 1/‖x i-x j‖)*p^2 := by
  choose! f I L using fun c (h : c ∈ range 2) t (ht : t ∈ range nt) => F.ker (mr h) (mr ht) x p (X c)
  --> f : ℕ → ℕ → Space → ℝ
  --> L : ∀ c ∈ range 2, ∀ t ∈ range nt, ∀ (z : Space), f c t z ≤ p ^ 2 * TH c t z * ((∑ i, gs (tb t) (x i) z) ^ 2 - ∑ i, gs (tb t) (x i) z ^ 2)
  have A := (HI.sum _ fun c h => HI.sum _ (I c h)).le ((HI.sum univ fun i _ => HI.sum (univ.erase i) fun j _ => HI.sum (range nt) fun t ht =>
    (hi_gg (add_pos (F.f_t t (mr ht)).1 (F.f_t t (mr ht)).1) (x j) (x i)).mul (cw t)).mul (p^2)) fun z => by
      --> z : Space
      --> ⊢ ∑ i ∈ range 2, ∑ i_1 ∈ range nt, f i i_1 z ≤ p ^ 2 * ∑ i, ∑ i_1 ∈ univ.erase i, ∑ i_2 ∈ range nt, cw i_2 * (gs (tb i_2) (x i_1) z * gs (tb i_2) (x i) z)
      rw [sum_comm]; simp only [sum_comm (s := univ.erase _)]; rw [sum_comm (s := univ), mul_sum]; refine sum_le_sum fun t ht => ?_
      --> t : ℕ;  ht : t ∈ range nt
      --> ⊢ ∑ x ∈ range 2, f x t z ≤ p ^ 2 * ∑ x_1, ∑ x_2 ∈ univ.erase x_1, cw t * (gs (tb t) (x x_2) z * gs (tb t) (x x_1) z)
      have e : ∑ i, ∑ j ∈ univ.erase i, gs (tb t) (x j) z*gs (tb t) (x i) z = (∑ i, gs (tb t) (x i) z)^2-∑ i, gs (tb t) (x i) z^2 := by simp [sq, ← sum_mul, ← mul_sum, sub_mul]
      have n : 0 ≤ ∑ i, ∑ j ∈ univ.erase i, gs (tb t) (x j) z*gs (tb t) (x i) z := by unfold gs; /-> ⊢ 0 ≤ ∑ i, ∑ j ∈ univ.erase i, rexp (-tb t * ‖z - x j‖ ^ 2) * rexp (-tb t * ‖z - x i‖ ^ 2) -/ positivity
      have a := L 0 (by simp) t ht z; have b := L 1 (by simp) t ht z
      --> a : f 0 t z ≤ p ^ 2 * TH 0 t z * ((∑ i, gs (tb t) (x i) z) ^ 2 - ∑ i, gs (tb t) (x i) z ^ 2)
      --> b : f 1 t z ≤ p ^ 2 * TH 1 t z * ((∑ i, gs (tb t) (x i) z) ^ 2 - ∑ i, gs (tb t) (x i) z ^ 2)
      rw [← e, TH] at a b; simp only [← mul_sum]; rw [sum_range_succ, sum_range_one]
      --> a : f 0 t z ≤ p ^ 2 * (cw t * Th 0 t (‖z - RC 0‖ ^ 2)) * ∑ i, ∑ j ∈ univ.erase i, gs (tb t) (x j) z * gs (tb t) (x i) z
      --> b : f 1 t z ≤ p ^ 2 * (cw t * Th 1 t (‖z - RC 1‖ ^ 2)) * ∑ i, ∑ j ∈ univ.erase i, gs (tb t) (x j) z * gs (tb t) (x i) z
      --> ⊢ f 0 t z + f 1 t z ≤ p ^ 2 * (cw t * ∑ i, ∑ i_1 ∈ univ.erase i, gs (tb t) (x i_1) z * gs (tb t) (x i) z)
      linarith only [a, b, mul_le_mul_of_nonneg_left (F.Th_le (mr ht) z) (mul_nonneg (F.f_t t (mr ht)).2 (mul_nonneg n (sq_nonneg p)))]
  have A := A.trans (mul_le_mul_of_nonneg_left (sum_le_sum fun i _ => (sum_le_sum fun j hj => le_trans (le_of_eq (by simp only [gs_ge, red]; /-> i : Fin 18;  x✝ : i ∈ univ;  j : Fin 18;  hj : j ∈ univ.erase i  ⊢ ∑ i_1 ∈ range nt, cw i_1 * (ge (tb i_1 * tb i_1 / (tb i_1 + tb i_1)) (‖x i - x j‖ ^ 2) * gv (tb i_1 + tb i_1)) = ∑ t ∈ range nt, cw t * gv (tb t + tb t) * ge (tb t * tb t / (tb t + tb t)) (‖x i - x j‖ ^ 2) -/ scr))
    (F.coul (r := ‖x i-x j‖) (norm_sub_pos_iff.2 (hx i j (ne_of_mem_erase hj).symm)))).trans (sum_le_univ_sum_of_nonneg fun j => by positivity)) (sq_nonneg p))
  rw [mul_assoc, mul_comm (∑ i, ∑ j, _)]
  --> ⊢ … ≤ 1 / 2 * (p ^ 2 * ∑ i, ∑ j, 1 / ‖x i - x j‖)
  refine le_trans ?_ (mul_le_mul_of_nonneg_left A (by norm_num))
  clear * - F
  conv_rhs => simp only [sum_add_distrib]; rw [mul_add]
  refine add_le_add (le_of_eq ?_) ?_
  --> ⊢ … = 1 / 2 * ∑ x_1 ∈ range 2, ∑ x_2 ∈ range nt, p ^ 2 * (2 * (∑ x_3, Vm x_1 x_2 (x x_3) + ∑ x_3, Vs x_1 x_2 (x x_3)) - Numerics.em x_1 x_2)
  · have v (y) : VV y = ∑ c ∈ range 2, ∑ t ∈ range nt, (Vm c t y+Vs c t y) := by
      simp only [VV, Vc, Vm, Vs, sum_add_distrib]; rw [rot3]
    simp only [v]; rw [rot3]; simp only [← mul_sum, sum_add_distrib, sum_sub_distrib]; /-> ⊢ (∑ x_1 ∈ range 2, ∑ x_2 ∈ range nt, ∑ x_3, Vm x_1 x_2 (x x_3) + ∑ x_1 ∈ range 2, ∑ x_2 ∈ range nt, ∑ x_3, Vs x_1 x_2 (x x_3)) * p ^ 2 - … = 1 / 2 * (p ^ 2 * (2 * (∑ x_1 ∈ range 2, ∑ x_2 ∈ range nt, ∑ x_3, Vm x_1 x_2 (x x_3) + ∑ x_1 ∈ range 2, ∑ x_2 ∈ range nt, ∑ x_3, Vs x_1 x_2 (x x_3)) - ∑ x ∈ range 2, ∑ x_1 ∈ range nt, Numerics.em x x_1)) -/ ring
  --> ⊢ … ≤ 1 / 2 * ∑ x_1 ∈ range 2, ∑ x_2 ∈ range nt, ∑ a ∈ ix 17, ∑ k ∈ range 24, (2 * p * X x_1 a k * (∑ i, (Rf x_1 a.fst a.snd) (∑ n ∈ range 12, hc x_1 x_2 a.fst k n • ∑ j ∈ range 9, gc x_1 x_2 a.fst n j • ge (gx x_1 x_2 n j)) (x i) - kx x_1 x_2 a k) - ∑ q ∈ range 24, X x_1 a k * X x_1 a q * ∑ n ∈ range 12, ∑ m ∈ range 12, hc x_1 x_2 a.fst k n * hc x_1 x_2 a.fst q m * jp x_1 x_2 a.fst n m)
  rw [mul_sum]; refine sum_le_sum fun c h => ?_
  --> c : ℕ;  h : c ∈ range 2
  --> ⊢ … - … ≤ 1 / 2 * ∑ x_1 ∈ range nt, ∑ a ∈ ix 17, ∑ k ∈ range 24, (2 * p * X c a k * (∑ i, (Rf c a.fst a.snd) (∑ n ∈ range 12, hc c x_1 a.fst k n • ∑ j ∈ range 9, gc c x_1 a.fst n j • ge (gx c x_1 n j)) (x i) - kx c x_1 a k) - ∑ q ∈ range 24, X c a k * X c a q * ∑ n ∈ range 12, ∑ m ∈ range 12, hc c x_1 a.fst k n * hc c x_1 a.fst q m * jp c x_1 a.fst n m)
  rw [rot3 (range nt), mul_sum, ← sum_sub_distrib]; refine sum_le_sum fun a ha => ?_
  --> a : (_ : ℕ) × ℕ;  ha : a ∈ ix 17
  --> ⊢ … - … ≤ 1 / 2 * ∑ c_1 ∈ range 24, ∑ a_1 ∈ range nt, (2 * p * X c a c_1 * (∑ i, (Rf c a.fst a.snd) (∑ n ∈ range 12, hc c a_1 a.fst c_1 n • ∑ j ∈ range 9, gc c a_1 a.fst n j • ge (gx c a_1 n j)) (x i) - kx c a_1 a c_1) - ∑ q ∈ range 24, X c a c_1 * X c a q * ∑ n ∈ range 12, ∑ m ∈ range 12, hc c a_1 a.fst c_1 n * hc c a_1 a.fst q m * jp c a_1 a.fst n m)
  have J : 0 ≤ qf _ _ _ := F.f_jj c (mr h) a.1 (ix1 ha) (X c a)
  --> J : 0 ≤ qf 24 (fun k h => (if k = h then 1 else 0) - jj c a.fst k h) (X c a)
  rw [qf_sub, qf_diag] at J
  --> J : 0 ≤ ∑ i ∈ range 24, 1 * X c a i ^ 2 - qf 24 (jj c a.fst) (X c a)
  refine (le_add_of_nonneg_right (mul_nonneg (by norm_num : (0:ℝ) ≤ 1/2) J)).trans (le_of_eq ?_)
  --> ⊢ … + 1 / 2 * (∑ i ∈ range 24, 1 * X c a i ^ 2 - qf 24 (jj c a.fst) (X c a)) = …
  rw [qf, ← sum_sub_distrib, ← sum_sub_distrib, mul_sum, mul_sum, ← sum_add_distrib]; sc k hk
  --> k : ℕ;  hk : k ∈ range 24
  --> ⊢ … - 1 / 2 * (X c a k * X c a k) - … + 1 / 2 * (1 * X c a k ^ 2 - ∑ j ∈ range 24, X c a k * jj c a.fst k j * X c a j) = 1 / 2 * ∑ a_1 ∈ range nt, (2 * p * X c a k * (∑ i, (Rf c a.fst a.snd) (∑ n ∈ range 12, hc c a_1 a.fst k n • …) (x i) - kx c a_1 a k) - ∑ q ∈ range 24, X c a k * X c a q * ∑ n ∈ range 12, ∑ m ∈ range 12, hc c a_1 a.fst k n * hc c a_1 a.fst q m * jp c a_1 a.fst n m)
  rw [sum_sub_distrib, ← mul_sum, sum_sub_distrib, sum_comm (t := univ), sum_comm (t := range 24), Gk, map_sum (Rf c a.1 a.2) _ (range nt)]
  simp only [Finset.sum_apply, ← mul_sum, mul_right_comm _ (jj _ _ _ _)]; simp only [jj]; ring
end Facts
def Slc (ψ : HH) (q : F1 → ℝ) (v : ℝ) := HI volume (fun r => ∑ i, q fun y => ψ.1 (ins i y r)) v
namespace Slc
variable {ψ : HH} {p q : F1 → ℝ} {a b : ℝ}
lemma add (h : Slc ψ p a) (k : Slc ψ q b) : Slc ψ (fun f => p f+q f) (a+b) := (HI.add h k).c (fun _ => sum_add_distrib) rfl
lemma sub (h : Slc ψ p a) (k : Slc ψ q b) : Slc ψ (fun f => p f-q f) (a-b) := (HI.sub h k).c (fun _ => sum_sub_distrib _ _) rfl
lemma mul (h : Slc ψ p a) (c) : Slc ψ (fun f => c*p f) (c*a) := (HI.mul h c).c (fun _ => (mul_sum _ _ _).symm) rfl
lemma sum {ι} (s : Finset ι) {p : ι → F1 → ℝ} {a : ι → ℝ} (h : ∀ i ∈ s, Slc ψ (p i) (a i)) : Slc ψ (fun f => ∑ i ∈ s, p i f) (∑ i ∈ s, a i) := (HI.sum s h).c (fun _ => sum_comm) rfl
lemma ga {g h} (a : g ∈ N1) (b : h ∈ N1) : Slc ψ (fun f => ip g f*ip h f) (ψ.ga g h) :=
  (HI.sum univ fun i _ => .of (nn_int (an_mem i a ψ.2) (an_mem i b ψ.2))).c (fun _ => rfl) (by simp only [HH.ga_eq, HH.gi_eq, pre a, pre b])
lemma po {g : F1} (h : ∀ i, Integrable fun x => g (x i)*ψ.1 x^2) : ∃ v, Slc ψ (pot g) v ∧ HI volume (fun x => (∑ i, g (x i))*ψ.1 x^2) v :=
  ⟨_, (HI.sum univ fun i _ => (HI.of (h i)).fub i).c (fun r => by simp only [ins_at, pot]) rfl, (HI.sum univ fun i _ => HI.of (h i)).c (fun x => sum_mul _ _ _) rfl⟩
end Slc
lemma sing_int {X} [MeasurableSpace X] {μ : Measure X} {V w f : X → ℝ} (m : Measurable V) (h : f ∈ Dom w) (i : Integrable (fun x => V x*w x) μ) : Integrable (fun x => V x*f x) μ := by
  obtain ⟨n, C, _, k⟩ := h
  --> n : Measurable f;  C : ℝ;  left✝ : 0 ≤ C;  k : ∀ (x : X), |f x| ≤ C * w x
  refine (i.const_mul C).mono (m.mul n).aestronglyMeasurable (.of_forall fun x => ?_)
  --> x : X  ⊢ ‖V x * f x‖ ≤ ‖C * (V x * w x)‖
  rw [mul_left_comm, norm_mul, norm_mul]; /-> ⊢ ‖V x‖ * ‖f x‖ ≤ ‖V x‖ * ‖C * w x‖ -/ exact mul_le_mul_of_nonneg_left ((k x).trans (le_abs_self _)) (norm_nonneg _)
lemma nuc_int (R : Space) : Integrable fun x => 1/‖x-R‖*w1 x := ((hi_nuc (a := 1/100) (by norm_num) 0 R).c (fun x => by rw [w1]; ring) rfl).i
lemma Facts.lower (F : Facts) {φ} (S : states.IsState φ) : 60/3.857-(∑ c ∈ range 2, ∑ t ∈ range nt, Numerics.em c t)/2-18*(k0 0+k0 1+kap 0+kap 1+delta+2*dp)-∑ m ∈ range 33, ∑ k ∈ range 8, 2*pn ((m+1)/2) k ≤ states.energy φ := by
  obtain ⟨cd, s, ⟨p, -⟩, n⟩ := S
  --> cd : ContDiff ℝ (↑⊤) φ;  s : HasCompactSupport φ;  n : ∫ (x : Fin 18 → Space), φ x ^ 2 = 1
  --> p : (molecule 18 9 nuclei).Allowed φ
  have c1 : ContDiff ℝ 1 φ := cd.of_le (by simp)
  obtain ⟨ψ, rfl⟩ : ∃ ψ : HH, ψ.1 = φ := ⟨⟨φ, dom_cc c1.continuous s (by unfold wn w1; fun_prop) wnp⟩, rfl⟩
  --> ⊢ … ≤ states.energy ↑ψ
  have m2 : (fun x => ψ.1 x^2) ∈ NN 18 := by simpa only [sq] using dom_mul (dom_mono ψ.2 wnl) ψ.2
  have N : HI volume (fun x => ψ.1 x^2) 1 := ⟨dom_int m2 wni, n⟩
  have up (i y r) : ins i y r = Function.update (ins i 0 r) i y := by rw [← ins_rem, rem_ins]
  have T (i r) : Test fun y => ψ.1 (ins i y r) := by
    rw [funext fun y => congrArg ψ.1 (up i y r)]
    --> ⊢ Test fun y => ↑ψ (Function.update (ins i 0 r) i y)
    exact ⟨c1.comp (contDiff_update 1 _ i), s.comp_isClosedEmbedding (isClosedEmbedding_update _ i)⟩
  have D (i r y k) : fderiv ℝ (fun y => ψ.1 (ins i y r)) y (ee k) = fderiv ℝ ψ.1 (ins i y r) (Pi.single i (ee k)) := by
    rw [funext fun y => congrArg ψ.1 (up i y r), up i y]
    --> ⊢ (fderiv ℝ (fun y => ↑ψ (Function.update (ins i 0 r) i y)) y) (ee k) = (fderiv ℝ (↑ψ) (Function.update (ins i 0 r) i y)) (Pi.single i (ee k))
    refine (congrArg (· (ee k)) ((c1.differentiable one_ne_zero _).hasFDerivAt.comp y (hasFDerivAt_update (𝕜 := ℝ) (ins i 0 r) (i := i) y)).fderiv).trans ?_
    --> ⊢ (fderiv ℝ (↑ψ) (Function.update (ins i 0 r) i y) ∘SL ContinuousLinearMap.pi (Pi.single i (ContinuousLinearMap.id ℝ Space))) (ee k) = …
    simp only [ContinuousLinearMap.comp_apply]; congr 1; funext j; /-> j : Fin 18  ⊢ (ContinuousLinearMap.pi (Pi.single i (ContinuousLinearMap.id ℝ Space))) (ee k) j = Pi.single i (ee k) j -/ by_cases e : j=i <;> simp [e]
  have ki (i) : Integrable fun x => ∑ k, 1/2*fderiv ℝ ψ.1 x (Pi.single i (ee k))^2 := integrable_finset_sum _ fun k _ =>
    (((c1.continuous_fderiv one_ne_zero).clm_apply continuous_const).memLp_of_hasCompactSupport (s.fderiv_apply ℝ _)).integrable_sq.const_mul _
  have RK : Slc ψ kin _ := (HI.sum univ fun i _ => (HI.of (ki i)).fub i).c (fun r => by simp only [kin, gr, D, one_div, inv_mul_eq_div]) rfl
  --> RK : Slc ψ kin (∑ i, ∫ (x : Fin 18 → Space), ∑ k, 1 / 2 * (fderiv ℝ (↑ψ) x) (Pi.single i (ee k)) ^ 2)
  have RN : Slc ψ nn 18 := (HI.sum univ fun i _ => N.fub i).c (fun _ => rfl) (by simp)
  have cV : Continuous VV := by unfold VV; /-> ⊢ Continuous fun x => ∑ c ∈ range 2, Vc c (‖x - RC c‖ ^ 2) -/ fun_prop
  obtain ⟨v, RV, IV⟩ := Slc.po (ψ := ψ) (g := VV) fun i => by simp only [sq]; /-> i : Fin 18  ⊢ Integrable (fun x => VV (x i) * (↑ψ x * ↑ψ x)) volume -/ exact ((cV.comp (continuous_apply i)).mul (c1.continuous.mul c1.continuous)).integrable_of_hasCompactSupport s.mul_left.mul_left
  --> v : ℝ;  RV : Slc ψ (pot VV) v;  IV : HI volume (fun x => (∑ i, VV (x i)) * ↑ψ x ^ 2) v
  choose w RW IW using fun c => Slc.po (ψ := ψ) (g := fun x => 1/‖x-RC c‖) fun i => sing_int (by fun_prop) m2
    ((Integrable.fintype_prod (f := fun k x => (if k=i then 1/‖x-RC c‖ else 1)*w1 x) fun k => by split_ifs; exacts [nuc_int _, w1i.const_mul _]).congr (.of_forall fun x => by simp only [prod_mul_distrib]; /-> c : ℕ;  i : Fin 18;  x : Fin 18 → Space  ⊢ (∏ x_1, if x_1 = i then 1 / ‖x x_1 - RC c‖ else 1) * ∏ x_1, w1 (x x_1) = 1 / ‖x i - RC c‖ * wn x -/ simp [wn]))
  --> w : ℕ → ℝ;  RW : ∀ (c : ℕ), Slc ψ (pot fun x => 1 / ‖x - RC c‖) (w c)
  --> IW : ∀ (c : ℕ), HI volume (fun x => (∑ i, 1 / ‖x i - RC c‖) * ↑ψ x ^ 2) (w c)
  have EE (i j) : Integrable fun x => 1/‖x i-x j‖*ψ.1 x^2 := by
    by_cases e : j=i; /-> e : j = i -/ simp [e]
    --> e : ¬j = i
    exact sing_int (by fun_prop) m2 (hi_pair (K := fun x => 1/‖x.1-x.2‖) e (fun _ => .of w1i) ((hi_eri (a := 1/100) (b := 1/100) (by norm_num) (by norm_num) 0 0).c (fun x => by simp only [w1]; ring) rfl)).i
  choose! u U IU using fun c (h : c ∈ range 2) => F.fluct ψ (mr h) p
  --> u : ℕ → ℝ;  U : ∀ c ∈ range 2, NL ψ c ≤ u c
  --> IU : ∀ c ∈ range 2, HI volume (fun x => ∑ q ∈ ix 17, ∑ k ∈ range 24, ((∑ i, (Rf c q.fst q.snd) (Gk c q.fst k) (x i)) * ↑ψ x * (HH.at x) (F.XX ψ c q.fst q.snd k) - 1 / 2 * ((HH.at x) (F.XX ψ c q.fst q.snd k) * (HH.at x) (F.XX ψ c q.fst q.snd k)))) (u c)
  have X0 (c) (h : c ∈ range 2) (l m k) : HI volume (fun x => ψ.1 x*HH.at x (F.XX ψ c l m k)) 0 := (HH.hi ψ _).c (fun _ => rfl) (by
    --> c : ℕ;  h : c ∈ range 2;  l m k : ℕ  ⊢ 0 = ⟪ψ, F.XX ψ c l m k⟫
    have this (f h) : ⟪ψ, ψ.E.flip f h⟫ = ⟪ψ, ψ.E f h⟫ := by
      simp only [LinearMap.flip_apply, HH.E_eq, inner_sum]; sc i hi; rw [real_inner_comm]; /-> i : Fin 18;  hi : i ∈ univ  ⊢ ⟪ψ.Ei i h f, ψ⟫ = ⟪ψ, ψ.Ei i f h⟫ -/ exact Eo_adj i (prm _) (prm _) ψ.2 ψ.2
    simp only [Facts.XX, Facts.Top, inner_sub_right, inner_sum, real_inner_smul_right, this, sub_self])
  have A := ((IV.sub (N.mul _)).add (HI.sum (range 2) fun c h => (IU c h).sub (HI.sum (ix 17) fun a _ => HI.sum (range 24) fun k _ => (X0 c h a.1 a.2 k).mul (∑ t ∈ range nt, kx c t a k)))).ale
    (((HI.sum univ fun i _ => HI.sum univ fun j _ => HI.of (EE i j)).mul (1/2)).c (g := fun x => 1/2*(∑ i, ∑ j, 1/‖x i-x j‖)*ψ.1 x^2) (fun x => by simp only [mul_assoc, sum_mul]) rfl)
    (ae_dist.mono fun x h => F.onsager x h (ψ.1 x) fun c a k => HH.at x (F.XX ψ c a.1 a.2 k))
  --> A : v - (∑ c ∈ range 2, ∑ t ∈ range nt, Numerics.em c t) / 2 * 1 + ∑ i ∈ range 2, (u i - ∑ i_1 ∈ ix 17, ∑ i_2 ∈ range 24, (∑ t ∈ range nt, kx i t i_1 i_2) * 0) ≤ 1 / 2 * ∑ i, ∑ i_1, ∫ (x : Fin 18 → Space), 1 / ‖x i - x i_1‖ * ↑ψ x ^ 2
  have E : states.energy ψ.1 = _ := (((((HI.sum univ fun i _ => HI.of (ki i)).add (N.mul (60/3.857))).add ((HI.sum univ fun i _ => HI.sum univ fun j _ => HI.of (EE i j)).mul (1/2))).sub (HI.sum (range 2) fun c _ => (IW c).mul (zz c))).c
    (fun x => by rw [kin_eq, pot_eq]; simp only [← sum_mul, ← mul_assoc]; ring) rfl).e
  --> E : states.energy ↑ψ = ((∑ i, ∫ (x : Fin 18 → Space), ∑ k, 1 / 2 * (fderiv ℝ (↑ψ) x) (Pi.single i (ee k)) ^ 2) + 60 / 3.857 * 1 + 1 / 2 * ∑ i, ∑ i_1, ∫ (x : Fin 18 → Space), 1 / ‖x i - x i_1‖ * ↑ψ x ^ 2) - ∑ i ∈ range 2, zz i * w i
  have RL := Slc.sum (ψ := ψ) (range 2) fun c h => (Slc.sum (ix 17) fun a ha => Slc.sum (range (nb c a.1)) fun n hn => Slc.ga (F.Zr_mem (mr h) (ix1 ha) (mr hn) a.2)
    ((Mj.gauss (F.f_be c (mr h) _ (ix1 ha) n (mr hn)).1 le_rfl).dom (by norm_num) c a.1 a.2)).sub
    (Slc.sum (range (ns c)) fun s _ => (Slc.sum (ix 17) fun a ha => Slc.ga (F.Ph_mem (mr h) (ix1 ha) (sa c s a.1)) (F.Ph_mem (mr h) (ix1 ha) (sa c s a.1))).mul (vn c s))
  have RP := Slc.sum (ψ := ψ) (range 33) fun m hm => Slc.sum (range 8) fun k _ => Slc.ga (F.chi_mem (mr hm) k) (F.chi_mem (mr hm) k)
  --> RP : Slc ψ (fun f => ∑ i ∈ range 33, ∑ i_1 ∈ range 8, ip (chi i i_1) f * ip (chi i i_1) f) (∑ i ∈ range 33, ∑ i_1 ∈ range 8, (ψ.ga (chi i i_1)) (chi i i_1))
  have PL := sum_le_sum (s := range 33) fun m hm => sum_le_sum (s := range 8) fun k _ => F.chi_le ψ p (N.c (fun x => (sq (ψ.1 x)).symm) rfl).e (mr hm) k
  --> PL : ∑ i ∈ range 33, ∑ i_1 ∈ range 8, (ψ.ga (chi i i_1)) (chi i i_1) ≤ ∑ i ∈ range 33, ∑ i_1 ∈ range 8, 2 * pn ((i + 1) / 2) i_1
  have B := HI.nn ((((RK.add RV).add (RN.mul (k0 0+k0 1+kap 0+kap 1+delta+2*dp))).sub (Slc.sum (range 2) fun c _ => (RW c).mul (zz c))).add (RL.add RP)) fun r => sum_nonneg fun i _ => by
    --> r : Cr;  i : Fin 18;  x✝ : i ∈ univ  ⊢ (long)
    have T := T i r
    --> T : Test fun y => ↑ψ (ins i y r)  ⊢ (long)
    generalize (fun y => ψ.1 (ins i y r)) = f at T ⊢
    --> f : Space → ℝ;  T : Test f  ⊢ (long)
    clear * - F T cV
    have C (c) : HI volume (fun x => 1/‖x-RC c‖*f x^2) (pot (fun x => 1/‖x-RC c‖) f) := .of (sing_int (by fun_prop) (by simp only [sq]; exact dom_cc (T.c.mul T.c) T.s.mul_left (gs_c _ _) w1p) (nuc_int _))
    have P (c) := T.hpot (g := fun x => Uc c (‖x-RC c‖^2)+Vc c (‖x-RC c‖^2)) (by fun_prop)
    --> P : ∀ (c : ℕ), HI volume (fun x => (Uc c (‖x - RC c‖ ^ 2) + Vc c (‖x - RC c‖ ^ 2)) * f x ^ 2) (pot (fun x => Uc c (‖x - RC c‖ ^ 2) + Vc c (‖x - RC c‖ ^ 2)) f)
    --> ⊢ (long)
    have H (c) (h : c<2) := hardy T (RC c) (by norm_num) ((((C c).mul (zz c)).sub ((T.hnn.mul (k0 c)).add (P c))).c (fun x => by ring) rfl) fun x n => F.nucl h (norm_sub_pos_iff.2 n)
    --> H : ∀ c < 2, zz c * pot (fun x => 1 / ‖x - RC c‖) f - (k0 c * nn f + pot (fun x => Uc c (‖x - RC c‖ ^ 2) + Vc c (‖x - RC c‖ ^ 2)) f) ≤ 3e-5 * kin f
    --> ⊢ (long)
    have L := F.lehmann T
    --> L : 0 ≤ (∫ (x : Space), en f f x) + delta * nn f + ∑ c ∈ range 2, QF cn c f + ∑ m ∈ range 33, ∑ k ∈ range 8, ip (chi m k) f * ip (chi m k) f
    --> ⊢ (long)
    rw [(((((T.hkin.mul 0.99994).add (T.hnn.mul (kap 0+kap 1))).add (T.hpot cV)).sub ((P 0).add (P 1))).c (g := en f f) (fun x => by simp only [en, gr, F.UU_eq, VV, Fin.sum_univ_three, sum_range_succ _ 1, sum_range_one]; ring) rfl).e] at L
    --> L : 0 ≤ 0.99994 * kin f + (kap 0 + kap 1) * nn f + pot VV f - (pot (fun x => Uc 0 (‖x - RC 0‖ ^ 2) + Vc 0 (‖x - RC 0‖ ^ 2)) f + pot (fun x => Uc 1 (‖x - RC 1‖ ^ 2) + Vc 1 (‖x - RC 1‖ ^ 2)) f) + delta * nn f + ∑ c ∈ range 2, QF cn c f + …
    --> ⊢ (long)
    have a := F.refit (c := 0) (by omega) T; have b := F.refit (c := 1) (by omega) T
    --> a : QF cn 0 f ≤ dp * nn f + (∑ a ∈ ix 17, ∑ n ∈ range (nb 0 a.fst), ip ((Rf 0 a.fst a.snd) (Zr 0 a.fst n)) f * yy f 0 a.fst a.snd n - ∑ s ∈ range (ns 0), vn 0 s * ∑ a ∈ ix 17, ip (Ph 0 a (sa 0 s a.fst)) f * ip (Ph 0 a (sa 0 s a.fst)) f)
    --> b : QF cn 1 f ≤ dp * nn f + (∑ a ∈ ix 17, ∑ n ∈ range (nb 1 a.fst), ip ((Rf 1 a.fst a.snd) (Zr 1 a.fst n)) f * yy f 1 a.fst a.snd n - ∑ s ∈ range (ns 1), vn 1 s * ∑ a ∈ ix 17, ip (Ph 1 a (sa 1 s a.fst)) f * ip (Ph 1 a (sa 1 s a.fst)) f)
    --> ⊢ (long)
    simp only [sum_range_succ _ 1, sum_range_one, yy] at L a b ⊢
    --> a : QF cn 0 f ≤ dp * nn f + (∑ a ∈ ix 17, ∑ n ∈ range (nb 0 a.fst), … * ip ((Rf 0 a.fst a.snd) (ge (be 0 a.fst n))) f - …)
    --> b : QF cn 1 f ≤ dp * nn f + (∑ a ∈ ix 17, ∑ n ∈ range (nb 1 a.fst), … * ip ((Rf 1 a.fst a.snd) (ge (be 1 a.fst n))) f - …)
    --> L : 0 ≤ … + (QF cn 0 f + QF cn 1 f) + …  ⊢ (long)
    linarith [H 0 (by omega), H 1 (by omega)]
  have nl (c) : ∑ a ∈ ix 17, ∑ n ∈ range (nb c a.1), ψ.ga (Rf c a.1 a.2 (Zr c a.1 n)) (Rf c a.1 a.2 (ge (be c a.1 n))) = ∑ l ∈ range 17, ∑ n ∈ range (nb c l), Rr ψ c l (Zr c l n) (ge (be c l n)) := by
    simp only [ixs, Rr_eq]; sc l hl; /-> l : ℕ;  hl : l ∈ range 17  ⊢ ∑ x ∈ ms l, ∑ x_1 ∈ range (nb c l), (ψ.ga ((Rf c l x) (Zr c l x_1))) ((Rf c l x) (ge (be c l x_1))) = ∑ x ∈ range (nb c l), ∑ m ∈ ms l, (ψ.ga ((Rf c l m) (Zr c l x))) ((Rf c l m) (ge (be c l x))) -/ exact sum_comm
  have U := sum_le_sum U
  --> U : ∑ i ∈ range 2, NL ψ i ≤ ∑ i ∈ range 2, u i
  simp only [nl] at B; simp only [NL] at U; simp only [mul_zero, sum_const_zero, sub_zero] at A
  --> U : ∑ i ∈ range 2, (∑ l ∈ range 17, ∑ n ∈ range (nb i l), ((Rr ψ i l) (Zr i l n)) (ge (be i l n)) - ∑ s ∈ range (ns i), vn i s * ∑ a ∈ ix 17, (ψ.ga (Ph i a (sa i s a.fst))) (Ph i a (sa i s a.fst))) ≤ ∑ i ∈ range 2, u i
  --> A : … + ∑ x ∈ range 2, u x ≤ …
  linarith only [A, B, U, E, PL]
end
end
theorem main : Facts → Claim (-360.63) ∧ ¬Claim (-354.97263) := by
  intro F
  --> F : Facts
  obtain ⟨ψ, s, e⟩ := Up.upper F (U := -354.97263) (by rw [← Up.e6_eq]; /-> ⊢ 60 / 3.857 + 2 * ∑ p ∈ Finset.range Numerics.ng, ∑ q ∈ Finset.range Numerics.ng, Numerics.dm p q * Numerics.h1 p q - 2 * ∑ c ∈ Finset.range 2, Numerics.zz c * ∑ p ∈ Finset.range Numerics.ng, ∑ q ∈ Finset.range Numerics.ng, Numerics.dm p q * Numerics.h2 c p q + ∑ p ∈ Finset.range Numerics.ng, (Numerics.e6 p p + 2 * ∑ q ∈ Finset.range p, Numerics.e6 p q) < -354.97263 -/ exact F.f_up)
  --> ψ : (Fin 18 → Space) → ℝ;  s : states.IsState ψ;  e : states.energy ψ < -354.97263
  have L : ∀ v ∈ states.energy '' {ψ | states.IsState ψ}, (-360.63 : ℝ) ≤ v := by
    rintro _ ⟨φ, h, rfl⟩; /-> φ : (Fin 18 → Space) → ℝ;  h : φ ∈ {ψ | states.IsState ψ}  ⊢ -360.63 ≤ states.energy φ -/ exact F.f_fin.2.2.trans (F.lower h)
  exact ⟨le_csInf ⟨_, ψ, s, rfl⟩ L, not_le.2 ((csInf_le ⟨_, L⟩ ⟨ψ, s, rfl⟩).trans_lt e)⟩
```
